# H₄O²⁺: mean of 4 levels: bounds proved in Lean

## Problem

I want rigorous lower and upper bounds on the mean of the 4 lowest energy levels, in hartree, of the cluster H₄O²⁺ with one O–H bond stretched to about 1.5 times its length, among states with total spin 0 and a wave function that is even under (x, y, z) → (x, z, y). Levels are counted with their spatial degeneracy, and each spin multiplet counts once. The Hamiltonian is the nonrelativistic Coulomb one, with fixed point nuclei, and the energy includes their repulsion. The Lean file below gives their positions in bohr.

## Result

The exact value is between -76.619 and -76.17. The bounds differ by 0.59% of the size of the lower one.

## The claim in Lean 4

```lean
import Mathlib

open MeasureTheory

abbrev Space := EuclideanSpace ℝ (Fin 3)

/-- `N` quantum particles: their masses, their potential energy, and a condition on their wave function. -/
structure Particles (N : ℕ) where
  mass : Fin N → ℝ
  potential : (Fin N → Space) → ℝ
  Allowed : ((Fin N → Space) → ℝ) → Prop

def Particles.IsState {N : ℕ} (S : Particles N) (ψ : (Fin N → Space) → ℝ) : Prop :=
  ContDiff ℝ (⊤ : ℕ∞) ψ ∧ HasCompactSupport ψ ∧ S.Allowed ψ ∧ ∫ x, ψ x ^ 2 = 1

noncomputable def kinetic {N : ℕ} (mass : Fin N → ℝ) (ψ : (Fin N → Space) → ℝ)
    (x : Fin N → Space) : ℝ :=
  ∑ i, ∑ k, fderiv ℝ ψ x (Pi.single i (EuclideanSpace.single k 1)) ^ 2 / (2 * mass i)

noncomputable def Particles.energy {N : ℕ} (S : Particles N) (ψ : (Fin N → Space) → ℝ) : ℝ :=
  ∫ x, (kinetic S.mass ψ x + S.potential x * ψ x ^ 2)

noncomputable def Particles.groundEnergy {N : ℕ} (S : Particles N) : ℝ :=
  sInf (S.energy '' {ψ | S.IsState ψ})

/-- The Pauli principle for electrons, of which the first `up` have spin up and the rest spin down. -/
def Pauli {N : ℕ} (up : ℕ) (ψ : (Fin N → Space) → ℝ) : Prop :=
  ∀ i j : Fin N, i ≠ j → (i.val < up ↔ j.val < up) → ∀ x, ψ (x ∘ Equiv.swap i j) = -ψ x

/-- The Coulomb energy of electrons at `x`, among nuclei given as (charge, position). -/
noncomputable def coulomb {N : ℕ} (nuclei : List (ℝ × Space)) (x : Fin N → Space) : ℝ :=
  ∑ i, ((∑ j ∈ Finset.Iio i, 1 / ‖x i - x j‖) - (nuclei.map fun n => n.1 / ‖x i - n.2‖).sum)

/-- The Coulomb repulsion of the nuclei, with each pair counted once. -/
noncomputable def nuclearRepulsion : List (ℝ × Space) → ℝ
  | [] => 0
  | n :: rest => (rest.map fun m => n.1 * m.1 / ‖n.2 - m.2‖).sum + nuclearRepulsion rest

/-- `N` electrons, `up` of them with spin up, among fixed nuclei. -/
noncomputable def molecule (N up : ℕ) (nuclei : List (ℝ × Space)) : Particles N where
  mass _ := 1
  potential x := coulomb nuclei x + nuclearRepulsion nuclei
  Allowed := Pauli up

/-- The same particles, with a further condition on their wave function. -/
def Particles.restrict {N : ℕ} (S : Particles N) (P : ((Fin N → Space) → ℝ) → Prop) : Particles N :=
  { S with Allowed := fun ψ => S.Allowed ψ ∧ P ψ }

/-- The same particles, with `V` added to their potential energy. -/
def Particles.perturb {N : ℕ} (S : Particles N) (V : (Fin N → Space) → ℝ) : Particles N :=
  { S with potential := fun x => S.potential x + V x }

/-- The energy levels, by the min-max principle. They are counted from 0, with multiplicity. -/
noncomputable def Particles.level {N : ℕ} (S : Particles N) (k : ℕ) : ℝ :=
  sInf {E | ∃ ψ : Fin (k + 1) → (Fin N → Space) → ℝ, ∀ c : Fin (k + 1) → ℝ, ∑ a, c a ^ 2 = 1 →
    S.IsState (∑ a, c a • ψ a) ∧ S.energy (∑ a, c a • ψ a) ≤ E}

noncomputable def mean {N : ℕ} (f ψ : (Fin N → Space) → ℝ) : ℝ :=
  ∫ x, f x * ψ x ^ 2

/-- The value of `A` in the ground state, or its least value if there are several: the lower limit of
`A ψ` as the energy of `ψ` tends to the lowest. -/
noncomputable def Particles.groundValue {N : ℕ} (S : Particles N) (A : ((Fin N → Space) → ℝ) → ℝ) : ℝ :=
  sSup {a | ∃ ε > 0, ∀ ψ, S.IsState ψ → S.energy ψ ≤ S.groundEnergy + ε → a ≤ A ψ}

/-- Fock's condition that the spin can't be raised. With `Pauli up`, it makes the total spin exactly `up - N / 2`. -/
def PureSpin {N : ℕ} (up : ℕ) (ψ : (Fin N → Space) → ℝ) : Prop :=
  ∀ j : Fin N, up ≤ j.val → ∀ x, ψ x = ∑ i : Fin N with i.val < up, ψ (x ∘ Equiv.swap i j)

/-- Applying `g` to all the positions at once multiplies `ψ` by `s`. -/
def HasSign {N : ℕ} (g : Space → Space) (s : ℝ) (ψ : (Fin N → Space) → ℝ) : Prop :=
  ∀ x, ψ (g ∘ x) = s * ψ x

noncomputable def nuclei : List (ℝ × Space) :=
  [(8, !₂[-0.048, -0.048, -0.048]), (1, !₂[-1.2, 1.104, -1.2]), (1, !₂[1.104, -1.2, -1.2]),
   (1, !₂[1.68, 1.68, 1.68]), (1, !₂[-1.2, -1.2, 1.104])]

noncomputable def states : Particles 10 :=
  (molecule 10 5 nuclei).restrict fun ψ =>
    PureSpin 5 ψ ∧
    HasSign (fun r => !₂[r 0, r 2, r 1]) 1 ψ

noncomputable def quantity : ℝ :=
  (∑ k ∈ Finset.range 4, states.level k) / 4

def Claim (bound : ℝ) : Prop :=
  bound ≤ quantity
```

## Numerical facts

These assertions were checked in ball arithmetic. The proof assumes them, as the proposition `Facts` about exact real numbers, with their definitions in the namespace `Numerics`. A body of `...` stands for an array in the certificate.

```python
# Left out here: 67 repetitive lines, which define qm_gauss_derivative, qm_gauss_coefficient, qm_boys_down, qm_hermite_coulomb, qm_expansion, qm_product, qm_overlap, qm_slopes, qm_triple, qm_oscillator.

def rnd(k: Nat, x: Real, lo: Nat) -> Nat:
    return lo if k == 0 else rnd(k - 1, x, lo if x < lo + 2 ** (k - 1) else lo + 2 ** (k - 1))
def p32(x: Real) -> Real:
    return x * sqrt(x)
def cC(w: Real, d: Real) -> Real:
    return erf(sqrt(d / w)) / sqrt(d) if 0.0000000000000000000003 < d else 2 / sqrt(w) / sqrt(pi) * boys(0, d / w)
def cG(b: Real, w: Real, d: Real) -> Real:
    return p32(1 / (1 + b * w)) * exp(-(b / (1 + b * w)) * d)
def cR(w: Real, d: Real) -> Real:
    return (d + w / 2) * cC(w, d) + sqrt(w) / sqrt(pi) * exp(-(d / w))

def gz(i0: Nat) -> Nat: ...
def gc(i0: Nat) -> Nat: ...
def gw(i0: Nat, i1: Nat) -> Nat: ...
def gs(i0: Nat, i1: Nat) -> Nat: ...
def gr(i0: Nat, i1: Nat) -> Nat: ...
def pm(i0: Nat, i1: Nat, i2: Nat) -> Nat: ...
def gwd(i0: Nat, i1: Nat) -> Real: ...
def GQ(i0: Nat, i1: Nat) -> Real: ...
def GX(i0: Nat, i1: Nat, i2: Nat) -> Real: ...
def nB() -> Nat: ...
def kc(i0: Nat) -> Real: ...
def kg(i0: Nat) -> Real: ...
def kn() -> Nat: ...
m = gz(0)
n = nB()
nq = gz(1)
nl = gz(2)
nu = gz(3)
@table(4, nl)
def GW(s: Nat, i: Nat) -> Real:
    return max(gwd(s, i), 0.0000000000001)
def P3(o: Nat, k: Nat) -> Nat:
    return (36 if o == 0 else 24 if o == 1 else 33 if o == 2 else 9 if o == 3 else 18 if o == 4 else 6) // 4 ** k % 4
def iv(o: Nat) -> Nat:
    return 4 if o == 3 else 3 if o == 4 else o
def pn(o: Nat, A: Nat) -> Nat:
    k = P3(iv(o), 1 if A == 1 else 0 if A == 2 else 2)
    return A if A == 0 or A == 3 else 2 if k == 0 else 1 if k == 1 else 4
def NZ(A: Nat) -> Real:
    return real(8) if A == 0 else real(1)
@table(6, 3)
def NX(A: Nat, k: Nat) -> Real:
    return -0.048 if A == 0 else 1.68 if A == 3 else -0.03 if A == 5 else 1.104 if k == (1 if A == 1 else 0 if A == 2 else 2) else -1.2
assert all(pm(s, o, a) < gz(s) and pm(s, iv(o), pm(s, o, a)) == a and gw(s, pm(s, o, a)) == gw(s, a) and gwd(s, pm(s, o, a)) == gwd(s, a) and GQ(s, pm(s, o, a)) == GQ(s, a) and all(GX(s, pm(s, o, a), k) == GX(s, a, P3(o, k)) for k in range(3)) for s in range(4) for o in range(6) for a in range(gz(s)))
assert all(gs(s, a) < 6 and gr(s, gw(s, a)) == pm(s, gs(s, a), a) for s in range(4) for a in range(gz(s)))
assert n <= m and all(pm(0, o, a) < n for o in range(6) for a in range(n))
def dd(s: Nat, a: Nat, t: Nat, b: Nat) -> Real:
    return sum((GX(s, a, k) - GX(t, b, k)) ** 2 for k in range(3))
rpi = p32(1 / pi)
def oS(s: Nat, a: Nat, t: Nat, b: Nat) -> Real:
    w = 1 / (GW(s, a) + GW(t, b))
    return GQ(s, a) * GQ(t, b) * (rpi * p32(w) * exp(-w * dd(s, a, t, b)))
def oT(s: Nat, a: Nat, t: Nat, b: Nat) -> Real:
    w = GW(s, a) + GW(t, b)
    return (3 / w - 2 / w ** 2 * dd(s, a, t, b)) * oS(s, a, t, b)
def oG(s: Nat, a: Nat, t: Nat, b: Nat) -> Real:
    return GQ(s, a) * GQ(t, b) * (cC(GW(s, a) + GW(t, b), dd(s, a, t, b)) / (2 * pi))
def pw(s: Nat, a: Nat, t: Nat, b: Nat) -> Real:
    return GW(s, a) * GW(t, b) / (GW(s, a) + GW(t, b))
def px(s: Nat, a: Nat, t: Nat, b: Nat, k: Nat) -> Real:
    return (GW(t, b) * GX(s, a, k) + GW(s, a) * GX(t, b, k)) / (GW(s, a) + GW(t, b))
def dn(s: Nat, a: Nat, b: Nat, A: Nat) -> Real:
    return sum((px(s, a, s, b, k) - NX(A, k)) ** 2 for k in range(3))
def oV(s: Nat, a: Nat, b: Nat, A: Nat) -> Real:
    return oS(s, a, s, b) * cC(pw(s, a, s, b), dn(s, a, b, A))
def cF(w: Real, d: Real) -> Real:
    def one(k: Nat) -> Real:
        t = 1 / (1 + abs(kg(k)) * w)
        return kc(k) * (p32(t) * exp(-(abs(kg(k)) * t * d)))
    return kc(kn()) + sum(one(k) for k in range(kn()))
def vc(k: Nat) -> Real:
    return 0.115 if k == 0 else 0.055
def vb(k: Nat) -> Real:
    return 0.011 if k == 0 else 0.0018
@table(2)
def phc(k: Nat) -> Real:
    return 10 * vc(k) * p32(1 / (1 + vb(k) * 1.1))
@table(2)
def phb(k: Nat) -> Real:
    return vb(k) / (1 + vb(k) * 1.1)
enuc = sum(NZ(a) * NZ(b) / sqrt(sum((NX(a, k) - NX(b, k)) ** 2 for k in range(3))) for a in range(5) for b in range(a))
def tix(a: Nat, b: Nat) -> Nat:
    return max(a, b) * (max(a, b) + 1) // 2 + min(a, b)
def zig(v: Nat) -> Real:
    return real(v // 2) if v % 2 == 0 else -real((v + 1) // 2)

def th(i0: Nat) -> Real: ...
def xlo(i0: Nat, i1: Nat) -> Nat: ...
def xhi(i0: Nat, i1: Nat) -> Nat: ...
def par(i0: Nat) -> Real: ...
def gam(A: Nat) -> Real:
    return 0.12 if A == 0 else 0.15
@table(nl)
def la(z: Nat) -> Real:
    return 1 / GW(2, z)
def co(X: Nat) -> Real:
    return real(X) / 262144 - 32
lfar = sum(th(z) * exp(-12) for z in range(nl))
def far(z: Nat, H: Nat, X: Nat, Y: Nat, Z: Nat) -> Nat:
    return 1 if X + H <= xlo(z, 0) or xhi(z, 0) <= X or Z + H <= xlo(z, 2) or xhi(z, 2) <= Z or Y + H <= xlo(z, 1) or xhi(z, 1) <= Y else 0
def boxtest(H: Nat, X: Nat, Y: Nat, Z: Nat) -> Nat:
    h = real(H) / 524288
    @table(3)
    def c(k: Nat) -> Real:
        return co(X if k == 0 else Y if k == 1 else Z) + h
    @table(nl)
    def f(z: Nat) -> Nat:
        return far(z, H, X, Y, Z)
    @table(nl)
    def g(z: Nat) -> Real:
        return th(z) * exp(-la(z) * sum((c(k) - GX(2, z, k)) ** 2 for k in range(3))) if f(z) == 0 else 0
    up = sum(g(z) * (exp(2 * la(z) * h * sum(abs(c(k) - GX(2, z, k)) for k in range(3))) - 2 * la(z) * h * sum(abs(c(k) - GX(2, z, k)) for k in range(3))) if f(z) == 0 else 0 for z in range(nl))
    def slope(o: Nat) -> Real:
        return 2 * h * sum(abs(sum(g(z) * la(z) * (c(k) - GX(2, z, k)) if f(z) == 0 else 0 for z in range(nl))) for k in range(3))
    @table(5)
    def r0(A: Nat) -> Real:
        return sqrt(sum((c(k) - NX(A, k)) ** 2 for k in range(3)))
    @table(5)
    def cg(A: Nat) -> Real:
        return NZ(A) * (1 + gam(A)) * (1 / (2 * r0(A) ** 3) if 5 * h + 0.0005 < r0(A) else 0)
    def cv(A: Nat) -> Real:
        return NZ(A) * (1 + gam(A)) * (1 / r0(A) + (1.75 * h) ** 2 / (r0(A) ** 2 * (r0(A) - 1.75 * h)) if 5 * h + 0.0005 < r0(A) else 1 / max(sqrt(sum(max(abs(c(k) - NX(A, k)) - h, 0) ** 2 for k in range(3))), 0.0004))
    def low(o: Nat) -> Real:
        @table(nl)
        def e(z: Nat) -> Real:
            return g(z) * la(z) * exp(-la(z) * (3 * h * h)) if f(z) == 0 else 0
        @table(2)
        def p(j: Nat) -> Real:
            return phc(j) * exp(-phb(j) * sum((c(k) - NX(5, k)) ** 2 for k in range(3))) * exp(-phb(j) * (3 * h * h))
        return sum(e(z) for z in range(nl)) + sum(p(j) for j in range(2)) - 2 * h * sum(abs(sum(e(z) * la(z) * (c(k) - GX(2, z, k)) if f(z) == 0 else 0 for z in range(nl)) + sum(p(j) * phb(j) * (c(k) - NX(5, k)) for j in range(2)) - sum(cg(A) * (c(k) - NX(A, k)) for A in range(5))) for k in range(3))
    return 0 if up < par(0) and up + slope(0) + lfar < par(0) and sum(cv(A) for A in range(5)) < low(0) + 0.53 else 1
def boxes(k: Nat, X: Nat, Y: Nat, Z: Nat) -> Nat:
    return 0 if Y + 2 ** k <= X or Z + 2 ** k <= Y or boxtest(2 ** k, X, Y, Z) == 0 else 1 if k == 0 else sum(boxes(k - 1, X + a * 2 ** (k - 1), Y + b * 2 ** (k - 1), Z + c * 2 ** (k - 1)) for a in range(2) for b in range(2) for c in range(2))
assert all(0 < th(z) and all(co(xlo(z, k)) + sqrt(12 * GW(2, z)) < GX(2, z, k) and GX(2, z, k) + sqrt(12 * GW(2, z)) < co(xhi(z, k)) and co(xhi(z, k)) < 32 for k in range(3)) for z in range(nl))
assert lfar < par(0)
assert all(boxes(19, i * 7919 % 32768 // 1024 * 524288, i * 7919 % 32768 // 32 % 32 * 524288, i * 7919 % 32768 % 32 * 524288) == 0 for i in range(32768))
assert all(th(pm(2, o, z)) == th(z) for o in range(6) for z in range(nl))
@table(nl)
def lD(z: Nat) -> Real:
    return th(z) * la(z) * (sqrt(pi) * sqrt(GW(2, z))) ** 3 / GQ(2, z) ** 2
assert all(0 < lD(z) for z in range(nl))

def bsn(i0: Nat) -> Nat: ...
def bsi(i0: Nat, i1: Nat) -> Nat: ...
def bsv(i0: Nat, i1: Nat) -> Real: ...
def bun(i0: Nat) -> Nat: ...
def blo(i0: Nat) -> Nat: ...
def bud(i0: Nat, i1: Nat, i2: Nat) -> Real: ...
def bn2(i0: Nat) -> Nat: ...
def bD(i0: Nat, i1: Nat, i2: Nat) -> Real: ...
def bix(i0: Nat, i1: Nat) -> Nat: ...
def bnt() -> Nat: ...
def bta(i0: Nat) -> Nat: ...
def btb(i0: Nat) -> Nat: ...
def bid(i0: Nat, i1: Nat) -> Nat: ...
def bsg(i0: Nat, i1: Nat) -> Nat: ...
def bia(i0: Nat) -> Nat: ...
def bib(i0: Nat) -> Nat: ...
def bnp() -> Nat: ...
def bpp(i0: Nat) -> Nat: ...
def bpq(i0: Nat) -> Nat: ...
def bpi(i0: Nat, i1: Nat) -> Nat: ...
def bmA() -> Nat: ...
def blv(i0: Nat) -> Nat: ...
@table(n, n)
def bu(p: Nat, i: Nat) -> Real:
    return bud(0, p, i) + bud(1, p, i) + bud(2, p, i)
@table(n, n)
def bC0(p: Nat, a: Nat) -> Real:
    return sum(bu(p, i) * sum(bsv(blo(p) + i, j) if bsi(blo(p) + i, j) == a else 0 for j in range(bsn(blo(p) + i))) for i in range(bun(p)))
@table(n)
def bnr(p: Nat) -> Real:
    return sqrt(bn2(p))
@table(n, n)
def bC(p: Nat, a: Nat) -> Real:
    return bnr(p) * bC0(p, a)
@table(n, n)
def bS(a: Nat, b: Nat) -> Real:
    return oS(0, a, 0, b)
@table(n, n)
def bw(a: Nat, b: Nat) -> Real:
    return pw(0, a, 0, b)
@table(n, n, 3)
def bx(a: Nat, b: Nat, k: Nat) -> Real:
    return px(0, a, 0, b, k)
def be(a: Nat, b: Nat, c: Nat, d: Nat) -> Real:
    return bS(a, b) * bS(c, d) * cF(bw(a, b) + bw(c, d), sum((bx(a, b, k) - bx(c, d, k)) ** 2 for k in range(3)))
@table(bnt(), bnt(), 6)
def bV0(t: Nat, u: Nat, o: Nat) -> Real:
    return be(bta(t), btb(t), pm(0, iv(o), bta(u)), pm(0, iv(o), btb(u))) if u <= t and bsg(pm(0, iv(o), bta(u)), pm(0, iv(o), btb(u))) == o else 0
def bV1(t: Nat, c: Nat, d: Nat) -> Real:
    return bV0(t, bid(c, d), bsg(c, d)) if bid(c, d) <= t else be(bta(t), btb(t), c, d)
def bV(a: Nat, b: Nat, c: Nat, d: Nat) -> Real:
    return bV1(bid(a, b), pm(0, bsg(a, b), c), pm(0, bsg(a, b), d)) if bid(c, d) <= bid(a, b) else bV1(bid(c, d), pm(0, bsg(c, d), a), pm(0, bsg(c, d), b))
assert all(bsg(a, b) < 6 and bsg(b, a) == bsg(a, b) and ((bta(bid(a, b)) == pm(0, bsg(a, b), a) and btb(bid(a, b)) == pm(0, bsg(a, b), b)) or (bta(bid(a, b)) == pm(0, bsg(a, b), b) and btb(bid(a, b)) == pm(0, bsg(a, b), a))) and bia(tix(a, b)) == max(a, b) and bib(tix(a, b)) == min(a, b) for a in range(n) for b in range(n))
assert all(bsi(A, j) < n for A in range(n) for j in range(bsn(A)))
assert all(blo(p) + bun(p) <= n and all(bix(p, i) < n and blv(bix(p, i)) == blv(p) for i in range(2)) for p in range(n))
assert all(bC0(p, a) == sum(bD(o, p, i) * bC0(bix(p, i), pm(0, o, a)) for i in range(2)) for p in range(n) for o in range(6) for a in range(n))
assert all(2 < blv(p) + blv(q) or (bpp(bpi(p, q)) == max(p, q) and bpq(bpi(p, q)) == min(p, q)) for p in range(n) for q in range(n))
@table(bnt(), tix(n, 0))
def bT1(t: Nat, k: Nat) -> Real:
    return sum(bsv(bia(k), i) * sum(bsv(bib(k), j) * bV(bta(t), btb(t), bsi(bia(k), i), bsi(bib(k), j)) for j in range(bsn(bib(k)))) for i in range(bsn(bia(k))))
@table(bnt(), bmA(), n)
def bT2(t: Nat, q: Nat, A: Nat) -> Real:
    return sum(bu(q, j) * bT1(t, tix(A, blo(q) + j)) for j in range(bun(q)))
@table(bnp(), bnt())
def bT3(P: Nat, t: Nat) -> Real:
    return sum(bu(bpp(P), i) * bT2(t, bpq(P), blo(bpp(P)) + i) for i in range(bun(bpp(P))))
@table(bnp(), tix(n, 0))
def bU0(P: Nat, k: Nat) -> Real:
    return sum(bD(bsg(bia(k), bib(k)), bpp(P), i) * sum(bD(bsg(bia(k), bib(k)), bpq(P), j) * bT3(bpi(bix(bpp(P), i), bix(bpq(P), j)), bid(bia(k), bib(k))) for j in range(2)) for i in range(2))
@table(bnp(), tix(n, 0))
def bU1(P: Nat, k: Nat) -> Real:
    return sum(bsv(bia(k), i) * sum(bsv(bib(k), j) * bU0(P, tix(bsi(bia(k), i), bsi(bib(k), j))) for j in range(bsn(bib(k)))) for i in range(bsn(bia(k))))
def bneed(P: Nat, q: Nat) -> Nat:
    return 1 if P == P else 0
def bU2e(P: Nat, q: Nat, A: Nat) -> Real:
    return sum(bu(q, j) * bU1(P, tix(A, blo(q) + j)) for j in range(bun(q)))
@table(bnp(), bmA(), n)
def bU2(P: Nat, q: Nat, A: Nat) -> Real:
    return bU2e(P, q, A) if bneed(P, q) == 1 else 0
@table(28, n, n)
def bU2x(P: Nat, q: Nat, A: Nat) -> Real:
    return bU2e(P, q, A)
def bU3(P: Nat, p: Nat, q: Nat) -> Real:
    return bnr(bpp(P)) * bnr(bpq(P)) * bnr(p) * bnr(q) * (sum(bu(p, i) * bU2x(P, q, blo(p) + i) for i in range(bun(p))) if P < 28 else sum(bu(p, i) * bU2(P, q, blo(p) + i) for i in range(bun(p))))

def oix(i0: Nat, i1: Nat) -> Nat: ...
def oMP(i0: Nat, i1: Nat) -> Nat: ...
def oMA(i0: Nat, i1: Nat) -> Nat: ...
def oAx(i0: Nat, i1: Nat, i2: Nat) -> Nat: ...
def oTi(i0: Nat) -> Real: ...
def oKi(i0: Nat) -> Real: ...
def oWm(i0: Nat, i1: Nat) -> Real: ...
def oHl(i0: Nat) -> Real: ...
def lcf(i0: Nat, i1: Nat, i2: Nat) -> Real: ...
def lix(i0: Nat, i1: Nat, i2: Nat) -> Nat: ...
def lbs(i0: Nat) -> Nat: ...
def lbi(i0: Nat, i1: Nat, i2: Nat) -> Nat: ...
def lbc(i0: Nat, i1: Nat, i2: Nat) -> Real: ...
def lbn(i0: Nat, i1: Nat) -> Nat: ...
def pk1(i: Nat) -> Real:
    return zig(sum(oMP(j, i) * 256 ** j for j in range(5))) / 8388608
def pk2(i: Nat) -> Real:
    return zig(sum(oMA(j, i) * 256 ** j for j in range(5))) / 8388608
def oi(a: Nat, b: Nat) -> Nat:
    return gw(0, a) * m + oix(gs(0, a) + 6 * oAx(0, 0, gw(0, a)), b)
def os(a: Nat, b: Nat) -> Nat:
    return max(oi(a, b), oi(b, a))
@table(m, m)
def MP(a: Nat, b: Nat) -> Real:
    return pk1(oi(a, b))
@table(5, m, m)
def MA(A: Nat, a: Nat, b: Nat) -> Real:
    def one(o: Nat) -> Nat:
        return (pn(o, A) * gc(0) + gw(0, a)) * m + pm(0, o, b) if pm(0, o, a) == gr(0, gw(0, a)) else 0
    return pk2(max(max(max(one(0), one(1)), max(one(2), one(3))), max(one(4), one(5))))
@table(m, m)
def Ti(a: Nat, b: Nat) -> Real:
    return oTi(os(a, b))
@table(m, m)
def Ki(a: Nat, b: Nat) -> Real:
    return oKi(os(a, b))
@table(m, n)
def Wm(a: Nat, b: Nat) -> Real:
    return oWm(gw(0, a), oi(a, b) % m)
@table(n, n)
def CC(a: Nat, b: Nat) -> Real:
    return sum(bn2(p) * (bC0(p, a) * bC0(p, b)) for p in range(n))
assert all(MP(pm(0, o, a), pm(0, o, b)) == MP(a, b) for o in range(6) for a in range(m) for b in range(m)) and all(MA(pn(o, A), pm(0, o, a), pm(0, o, b)) == MA(A, a, b) for o in range(6) for A in range(5) for a in range(m) for b in range(m)) and all(Ti(pm(0, o, a), pm(0, o, b)) == Ti(a, b) for o in range(6) for a in range(m) for b in range(m)) and all(Ki(pm(0, o, a), pm(0, o, b)) == Ki(a, b) for o in range(6) for a in range(m) for b in range(m)) and all(Wm(pm(0, o, a), pm(0, o, b)) == Wm(a, b) for o in range(6) for a in range(m) for b in range(n)) and all(CC(pm(0, o, a), pm(0, o, b)) == CC(a, b) for o in range(6) for a in range(n) for b in range(n))
assert 0 < par(1) and 0 < par(2) and 0 < par(3) and par(0) + 0.011 + par(1) + par(2) + par(3) < 1
def S1e(a: Nat, b: Nat) -> Real:
    return oS(0, a, 0, b)
@table(m, m)
def S1(a: Nat, b: Nat) -> Real:
    return S1e(a, b)
def T1e(a: Nat, b: Nat) -> Real:
    return oT(0, a, 0, b)
@table(m, m)
def T1(a: Nat, b: Nat) -> Real:
    return T1e(a, b)
def G1e(a: Nat, b: Nat) -> Real:
    return oG(0, a, 0, b)
@table(gc(0), m)
def G1r(r: Nat, b: Nat) -> Real:
    return G1e(gr(0, r), b)
@table(m, m)
def G1(a: Nat, b: Nat) -> Real:
    return G1r(gw(0, a), pm(0, gs(0, a), b))
def P1e(a: Nat, b: Nat) -> Real:
    return sum(phc(j) * (oS(0, a, 0, b) * cG(phb(j), pw(0, a, 0, b), dn(0, a, b, 5))) for j in range(2))
@table(gc(0), m)
def P1r(r: Nat, b: Nat) -> Real:
    return P1e(gr(0, r), b)
@table(m, m)
def P1(a: Nat, b: Nat) -> Real:
    return P1r(gw(0, a), pm(0, gs(0, a), b))
def P2e(a: Nat, b: Nat) -> Real:
    return sum(phc(i) * phc(j) * (oS(0, a, 0, b) * cG(phb(i) + phb(j), pw(0, a, 0, b), dn(0, a, b, 5))) for i in range(2) for j in range(2))
@table(gc(0), m)
def P2r(r: Nat, b: Nat) -> Real:
    return P2e(gr(0, r), b)
@table(m, m)
def P2(a: Nat, b: Nat) -> Real:
    return P2r(gw(0, a), pm(0, gs(0, a), b))
def VAe(A: Nat, a: Nat, b: Nat) -> Real:
    return oV(0, a, b, A)
@table(5, gc(0), m)
def VAr(A: Nat, r: Nat, b: Nat) -> Real:
    return VAe(A, gr(0, r), b)
@table(5, m, m)
def VA(A: Nat, a: Nat, b: Nat) -> Real:
    return VAr(pn(gs(0, a), A), gw(0, a), pm(0, gs(0, a), b))
def RAe(A: Nat, a: Nat, b: Nat) -> Real:
    return oS(0, a, 0, b) * cR(pw(0, a, 0, b), dn(0, a, b, A))
@table(5, gc(0), m)
def RAr(A: Nat, r: Nat, b: Nat) -> Real:
    return RAe(A, gr(0, r), b)
@table(5, m, m)
def RA(A: Nat, a: Nat, b: Nat) -> Real:
    return RAr(pn(gs(0, a), A), gw(0, a), pm(0, gs(0, a), b))
def UAe(A: Nat, a: Nat, b: Nat) -> Real:
    return 2 * S1(a, b) - sum(MA(A, a, k) * RA(A, b, k) for k in range(m))
@table(5, gc(0), m)
def UAr(A: Nat, r: Nat, b: Nat) -> Real:
    return UAe(A, gr(0, r), b)
@table(5, m, m)
def UA(A: Nat, a: Nat, b: Nat) -> Real:
    return UAr(pn(gs(0, a), A), gw(0, a), pm(0, gs(0, a), b))
def DAe(A: Nat, a: Nat, b: Nat) -> Real:
    return VA(A, a, b) - sum(MA(A, a, k) * UA(A, b, k) for k in range(m))
@table(5, gc(0), m)
def DAr(A: Nat, r: Nat, b: Nat) -> Real:
    return DAe(A, gr(0, r), b)
@table(5, m, m)
def DA(A: Nat, a: Nat, b: Nat) -> Real:
    return DAr(pn(gs(0, a), A), gw(0, a), pm(0, gs(0, a), b))
def UPe(a: Nat, b: Nat) -> Real:
    return 2 * P1(a, b) - sum(MP(a, k) * S1(b, k) for k in range(m))
@table(gc(0), m)
def UPr(r: Nat, b: Nat) -> Real:
    return UPe(gr(0, r), b)
@table(m, m)
def UP(a: Nat, b: Nat) -> Real:
    return UPr(gw(0, a), pm(0, gs(0, a), b))
def DPe(a: Nat, b: Nat) -> Real:
    return P2(a, b) - sum(MP(a, k) * UP(b, k) for k in range(m))
@table(gc(0), m)
def DPr(r: Nat, b: Nat) -> Real:
    return DPe(gr(0, r), b)
@table(m, m)
def DP(a: Nat, b: Nat) -> Real:
    return DPr(gw(0, a), pm(0, gs(0, a), b))
def S2e(a: Nat, b: Nat) -> Real:
    return S1(a, b) + 0.3 * G1(a, b)
@table(m, m)
def S2(a: Nat, b: Nat) -> Real:
    return S2e(a, b)
def T2e(a: Nat, b: Nat) -> Real:
    return T1(a, b) + 0.3 * S1(a, b) + 0.3 * S2(a, b)
@table(m, m)
def T2(a: Nat, b: Nat) -> Real:
    return T2e(a, b)
def T3e(a: Nat, b: Nat) -> Real:
    return sum(Ti(a, k) * T2(b, k) for k in range(m))
@table(gc(0), m)
def T3r(r: Nat, b: Nat) -> Real:
    return T3e(gr(0, r), b)
@table(m, m)
def T3(a: Nat, b: Nat) -> Real:
    return T3r(gw(0, a), pm(0, gs(0, a), b))
def T4e(a: Nat, b: Nat) -> Real:
    return 2 * Ti(a, b) - sum(Ti(a, k) * T3(b, k) for k in range(m))
@table(gc(0), m)
def T4r(r: Nat, b: Nat) -> Real:
    return T4e(gr(0, r), b)
@table(m, m)
def T4(a: Nat, b: Nat) -> Real:
    return T4r(gw(0, a), pm(0, gs(0, a), b))
def Tle(a: Nat, b: Nat) -> Real:
    return (T4(a, b) + T4(b, a)) / 2
@table(m, m)
def Tl(a: Nat, b: Nat) -> Real:
    return Tle(a, b)
def Y0e(a: Nat, b: Nat) -> Real:
    return sum(S2(a, k) * Tl(b, k) for k in range(m))
@table(gc(0), m)
def Y0r(r: Nat, b: Nat) -> Real:
    return Y0e(gr(0, r), b)
@table(m, m)
def Y0(a: Nat, b: Nat) -> Real:
    return Y0r(gw(0, a), pm(0, gs(0, a), b))
def R0e(a: Nat, b: Nat) -> Real:
    return G1(a, b) - sum(S2(a, k) * Y0(b, k) for k in range(m))
@table(gc(0), m)
def R0r(r: Nat, b: Nat) -> Real:
    return R0e(gr(0, r), b)
@table(m, m)
def R0(a: Nat, b: Nat) -> Real:
    return R0r(gw(0, a), pm(0, gs(0, a), b))
def Ide(a: Nat, b: Nat) -> Real:
    return real(1) if a == b else real(0)
@table(m, m)
def Id(a: Nat, b: Nat) -> Real:
    return Ide(a, b)
def Ffe(a: Nat, b: Nat) -> Real:
    return sum(NZ(A) * MA(A, a, b) for A in range(5)) - MP(a, b) - 0.28 * Id(a, b)
@table(m, m)
def Ff(a: Nat, b: Nat) -> Real:
    return Ffe(a, b)
def FRe(a: Nat, b: Nat) -> Real:
    return sum(Ff(a, k) * R0(b, k) for k in range(m))
@table(gc(0), m)
def FRr(r: Nat, b: Nat) -> Real:
    return FRe(gr(0, r), b)
@table(m, m)
def FR(a: Nat, b: Nat) -> Real:
    return FRr(gw(0, a), pm(0, gs(0, a), b))
def FRFe(a: Nat, b: Nat) -> Real:
    return sum(Ff(a, k) * FR(b, k) for k in range(m))
@table(gc(0), m)
def FRFr(r: Nat, b: Nat) -> Real:
    return FRFe(gr(0, r), b)
@table(m, m)
def FRF(a: Nat, b: Nat) -> Real:
    return FRFr(gw(0, a), pm(0, gs(0, a), b))
def SLe(a: Nat, b: Nat) -> Real:
    return oS(2, a, 0, b) + 0.3 * oG(2, a, 0, b)
@table(gc(2), m)
def SLr(r: Nat, b: Nat) -> Real:
    return SLe(gr(2, r), b)
@table(nl, m)
def SL(a: Nat, b: Nat) -> Real:
    return SLr(gw(2, a), pm(0, gs(2, a), b))
def YLe(a: Nat, b: Nat) -> Real:
    return sum(SL(a, k) * Tl(b, k) for k in range(m))
@table(gc(2), m)
def YLr(r: Nat, b: Nat) -> Real:
    return YLe(gr(2, r), b)
@table(nl, m)
def YL(a: Nat, b: Nat) -> Real:
    return YLr(gw(2, a), pm(0, gs(2, a), b))
def RLe(a: Nat, b: Nat) -> Real:
    return oG(2, a, 2, b) - sum(SL(a, k) * YL(b, k) for k in range(m))
@table(gc(2), nl)
def RLr(r: Nat, b: Nat) -> Real:
    return 0 if r < gw(2, b) else RLe(gr(2, r), b)
def RL(a: Nat, b: Nat) -> Real:
    return RLr(gw(2, b), pm(2, gs(2, b), a)) if gw(2, a) < gw(2, b) else RLr(gw(2, a), pm(2, gs(2, a), b))
def SQe(a: Nat, b: Nat) -> Real:
    return oS(1, a, 0, b)
@table(gc(1), m)
def SQr(r: Nat, b: Nat) -> Real:
    return SQe(gr(1, r), b)
@table(nq, m)
def SQ(a: Nat, b: Nat) -> Real:
    return SQr(gw(1, a), pm(0, gs(1, a), b))
def SXe(a: Nat, b: Nat) -> Real:
    return oS(1, a, 0, b) + 0.3 * oG(1, a, 0, b)
@table(gc(1), m)
def SXr(r: Nat, b: Nat) -> Real:
    return SXe(gr(1, r), b)
@table(nq, m)
def SX(a: Nat, b: Nat) -> Real:
    return SXr(gw(1, a), pm(0, gs(1, a), b))
def YXe(a: Nat, b: Nat) -> Real:
    return sum(SX(a, k) * Tl(b, k) for k in range(m))
@table(gc(1), m)
def YXr(r: Nat, b: Nat) -> Real:
    return YXe(gr(1, r), b)
@table(nq, m)
def YX(a: Nat, b: Nat) -> Real:
    return YXr(gw(1, a), pm(0, gs(1, a), b))
def YQe(a: Nat, b: Nat) -> Real:
    return sum(SQ(a, k) * Ki(b, k) for k in range(m))
@table(gc(1), m)
def YQr(r: Nat, b: Nat) -> Real:
    return YQe(gr(1, r), b)
@table(nq, m)
def YQ(a: Nat, b: Nat) -> Real:
    return YQr(gw(1, a), pm(0, gs(1, a), b))
def GGe(a: Nat, b: Nat) -> Real:
    return (oG(1, a, 1, b) - sum(SX(a, k) * YX(b, k) for k in range(m))) / par(3) + sum(SQ(a, k) * YQ(b, k) for k in range(m))
@table(gc(1), nq)
def GGr(r: Nat, b: Nat) -> Real:
    return 0 if r < gw(1, b) else GGe(gr(1, r), b)
def GG(a: Nat, b: Nat) -> Real:
    return GGr(gw(1, b), pm(1, gs(1, b), a)) if gw(1, a) < gw(1, b) else GGr(gw(1, a), pm(1, gs(1, a), b))
def PQe(a: Nat, b: Nat) -> Real:
    return sum(SQ(a, k) * Wm(k, b) for k in range(m))
@table(gc(1), n)
def PQr(r: Nat, b: Nat) -> Real:
    return PQe(gr(1, r), b)
@table(nq, n)
def PQ(a: Nat, b: Nat) -> Real:
    return PQr(gw(1, a), pm(0, gs(1, a), b))
@table(3, lbs(2), lbs(2))
def LB(w: Nat, i: Nat, j: Nat) -> Real:
    return 0 if lbs(w) <= i or i < j else (0.99999 * par(1) / lD(lbi(w, i, 0)) if i == j else 0) - sum(lbc(w, i, a) * sum(lbc(w, j, b) * RL(lbi(w, i, a), lbi(w, j, b)) for b in range(lbn(w, j))) for a in range(lbn(w, i)))
def LBs(w: Nat, i: Nat, j: Nat) -> Real:
    return LB(w, max(i, j), min(i, j))
def Ldec(y: Nat, z: Nat) -> Real:
    return sum(lcf(y, w, a) * LBs(min(w, 2), lix(y, w, a), lix(z, w, b)) * lcf(z, w, b) for w in range(4) for a in range(w // 2 + 1) for b in range(w // 2 + 1))
assert all(psd(lbs(w), lambda i, j: LBs(w, i, j)) for w in range(3))
assert all(lix(z, w, a) < lbs(min(w, 2)) for z in range(nl) for w in range(4) for a in range(w // 2 + 1))
assert sum(((0.99999 * par(1) / lD(y) if y == z else 0) - RL(y, z) - Ldec(y, z)) ** 2 for y in range(nl) for z in range(nl)) < 0.000000001 ** 2
assert all(0.000000001 < 0.00001 * par(1) / lD(z) for z in range(nl))
assert psd(m, lambda a, b: T1(a, b) + 0.3 * S1(a, b) - (0.000000000001 if a == b else 0))
@table(m, n)
def JJ(a: Nat, b: Nat) -> Real:
    return S1(a, b) + FR(a, b) / par(2)
@table(n, n)
def NN(a: Nat, b: Nat) -> Real:
    return R0(a, b) / par(2) + (0.000000000000000001 if a == b else 0)
def HL(p: Nat, q: Nat) -> Real:
    return oHl(tix(p, q))
@table(n, n)
def HC(a: Nat, p: Nat) -> Real:
    return sum(bC(q, a) * HL(p, q) for q in range(n))
@table(n, n)
def HP(a: Nat, b: Nat) -> Real:
    return sum(bC(p, a) * HC(b, p) for p in range(n))
@table(m + n, n)
def YY(z: Nat, a: Nat) -> Real:
    return JJ(z, a) if z < m else NN(z - m, a)
@table(m + n, n)
def YH(z: Nat, a: Nat) -> Real:
    return sum(YY(z, b) * HP(a, b) for b in range(n))
@table(m + n, n)
def YC(z: Nat, a: Nat) -> Real:
    return sum(YY(z, b) * CC(a, b) for b in range(n))
def AA(a: Nat, b: Nat) -> Real:
    return T1(a, b) + P1(a, b) + 0.58 * S1(a, b) - 20 * DP(a, b) - sum(NZ(A) * (VA(A, a, b) + DA(A, a, b) / gam(A)) for A in range(5)) - FRF(a, b) / par(2)
def ZZ(y: Nat, z: Nat) -> Real:
    return ((AA(y, z) if z < m else 0) if y < m else (0 if z < m else NN(y - m, z - m))) - sum(YY(y, a) * YH(z, a) for a in range(n))
@table(m + n, m)
def XM(z: Nat, k: Nat) -> Real:
    return Ide(z, k) - sum(YC(z, a) * Wm(k, a) for a in range(n))
assert psd(m + n + m, lambda i, j: (ZZ(i, j) if j < m + n else XM(i, j - (m + n))) if i < m + n else (XM(j, i - (m + n)) if j < m + n else Ki(i - (m + n), j - (m + n))))

def kt(i: Nat) -> Real:
    return 300 * (real(i + 1) / 300000) ** 3
def klow(c: Real, g: Real, T: Real, h: Real, s: Real) -> Real:
    return exp(-g * T) * (c * (1 + g * s) - abs(c) * (g * h) ** 2) if g * h < 1 else -abs(c) * exp(-g * (T - h))
def kv(R: Real, h: Real, s: Real) -> Real:
    return 1 / R + s / (2 * R ** 3) + 0.002 + sum(klow(-vc(j), vb(j), R ** 2, h, s) for j in range(2))
def kF(R: Real, h: Real, s: Real) -> Real:
    return kc(kn()) + sum(klow(kc(j), abs(kg(j)), R ** 2, h, s) for j in range(kn()))
def kh(i: Nat) -> Real:
    return kt(i) ** 2 - (0 if i == 0 else kt(i - 1) ** 2)
def kok(a: Real, b: Real) -> Nat:
    return 1 if 0 < a and 1 < a * b else 0
assert all(kok(kv(kt(i), kh(i), 0), kF(kt(i), kh(i), 0)) == 1 and kok(kv(kt(i), kh(i), kh(i)), kF(kt(i), kh(i), kh(i))) == 1 for i in range(300000))
assert kok(0.002 + sum(-abs(-vc(j)) * exp(-vb(j) * 90000) for j in range(2)), kc(kn()) + sum(-abs(kc(j)) * exp(-abs(kg(j)) * 90000) for j in range(kn()))) == 1
econ = enuc - 0.09 - 0.85 - 50 * sum(vc(j) * p32(1 / (1 + vb(j) * 2.2)) for j in range(2)) - 5.8

def nK() -> Nat: ...
def ke(i0: Nat) -> Nat: ...
def kD(i0: Nat, i1: Nat, i2: Nat) -> Real: ...
def kix(i0: Nat, i1: Nat) -> Nat: ...
def kgm(i0: Nat, i1: Nat, i2: Nat) -> Nat: ...
def kwd(i0: Nat, i1: Nat) -> Real: ...
def zp(i0: Nat) -> Nat: ...
def ze(i0: Nat) -> Nat: ...
def fns(i0: Nat) -> Nat: ...
def fng(i0: Nat) -> Nat: ...
def fn(i0: Nat, i1: Nat, i2: Nat) -> Nat: ...
def fp(i0: Nat, i1: Nat, i2: Nat, i3: Nat) -> Nat: ...
def fq(i0: Nat, i1: Nat, i2: Nat, i3: Nat) -> Nat: ...
def fc(i0: Nat, i1: Nat, i2: Nat, i3: Nat) -> Real: ...
def fgk(i0: Nat, i1: Nat, i2: Nat) -> Nat: ...
def kr(i0: Nat) -> Real: ...
def foff(i0: Nat, i1: Nat) -> Nat: ...
def fwo(i0: Nat, i1: Nat) -> Nat: ...
def fio(i0: Nat, i1: Nat) -> Nat: ...
def fsz(i0: Nat) -> Nat: ...
def fYd(i0: Nat, i1: Nat) -> Nat: ...
def fYo(i0: Nat) -> Nat: ...
def foj(i0: Nat, i1: Nat) -> Nat: ...
nk = nK()
def sgn(e: Nat) -> Real:
    return 1 - 2 * real(e)
@table(nk, n, n)
def gm0(k: Nat, p: Nat, q: Nat) -> Real:
    return zig(sum(kgm(j, k, tix(p, q)) * 256 ** j for j in range(4))) / 131072 * (sgn(ke(k)) if p < q else 1)
@table(nk, n, n)
def gm1(k: Nat, c: Nat, p: Nat) -> Real:
    return sum(gm0(k, p, q) * bC0(q, c) for q in range(n))
@table(nk, n, n)
def GP(k: Nat, a: Nat, c: Nat) -> Real:
    return sum(bC0(p, a) * gm1(k, c, p) for p in range(n))
@table(nk, nq)
def KW(k: Nat, z: Nat) -> Real:
    return sum(kD(gs(1, z), k, i) * kwd(kix(k, i), gw(1, z)) for i in range(2)) if ke(k) == ze(z) else 0
assert all(kix(k, i) < nk for k in range(nk) for i in range(2))
assert all(zp(z) < nq and zp(zp(z)) == z and all(zp(pm(1, o, z)) == pm(1, o, zp(z)) for o in range(6)) for z in range(nq))
assert all(GP(k, c, a) == sgn(ke(k)) * GP(k, a, c) and all(GP(k, a, c) == sum(kD(o, k, i) * GP(kix(k, i), pm(0, o, a), pm(0, o, c)) for i in range(2)) for o in range(6)) for k in range(nk) for a in range(n) for c in range(n))
assert all(KW(k, zp(z)) == sgn(ke(k)) * KW(k, z) and all(KW(k, z) == sum(kD(o, k, i) * KW(kix(k, i), pm(1, o, z)) for i in range(2)) for o in range(6)) for k in range(nk) for z in range(nq))
@table(bnt(), n, n)
def VX(t: Nat, b: Nat, d: Nat) -> Real:
    return bV(bta(t), b, btb(t), d) + bV(bta(t), d, btb(t), b) if d < b else bV(bta(t), d, btb(t), b) - bV(bta(t), b, btb(t), d)
@table(bnt(), nk)
def K1r(t: Nat, k: Nat) -> Real:
    return sum(GP(k, b, b) * bV(bta(t), b, btb(t), b) + sum(GP(k, b, d) * (VX(t, b, d) if ke(k) == 0 else VX(t, d, b)) for d in range(b)) for b in range(n))
@table(n, nq, 5)
def BQ(a: Nat, z: Nat, k: Nat) -> Real:
    return oS(0, a, 1, z) if k == 3 else pw(0, a, 1, z) if k == 4 else px(0, a, 1, z, k)
@table(bnt(), nq)
def EA(t: Nat, z: Nat) -> Real:
    return BQ(bta(t), z, 3) * BQ(btb(t), zp(z), 3) * cF(BQ(bta(t), z, 4) + BQ(btb(t), zp(z), 4), sum((BQ(bta(t), z, k) - BQ(btb(t), zp(z), k)) ** 2 for k in range(3)))
@table(bnt(), nk)
def K2r(t: Nat, k: Nat) -> Real:
    return sum(KW(k, z) * EA(t, z) if ke(k) == ze(z) else 0 for z in range(nq))
@table(bnt(), nq)
def EP(t: Nat, z: Nat) -> Real:
    return PQ(z, bta(t)) * PQ(zp(z), btb(t))
@table(bnt(), nk)
def K3r(t: Nat, k: Nat) -> Real:
    return sum(KW(k, z) * EP(t, z) if ke(k) == ze(z) else 0 for z in range(nq))
@table(nk, n, n)
def K1(k: Nat, a: Nat, c: Nat) -> Real:
    return (1 if bta(bid(a, c)) == pm(0, bsg(a, c), a) and btb(bid(a, c)) == pm(0, bsg(a, c), c) else sgn(ke(k))) * sum(kD(bsg(a, c), k, i) * K1r(bid(a, c), kix(k, i)) for i in range(2))
@table(nk, n, n)
def K2(k: Nat, a: Nat, c: Nat) -> Real:
    return (1 if bta(bid(a, c)) == pm(0, bsg(a, c), a) and btb(bid(a, c)) == pm(0, bsg(a, c), c) else sgn(ke(k))) * sum(kD(bsg(a, c), k, i) * K2r(bid(a, c), kix(k, i)) for i in range(2))
@table(nk, n, n)
def K3(k: Nat, a: Nat, c: Nat) -> Real:
    return (1 if bta(bid(a, c)) == pm(0, bsg(a, c), a) and btb(bid(a, c)) == pm(0, bsg(a, c), c) else sgn(ke(k))) * sum(kD(bsg(a, c), k, i) * K3r(bid(a, c), kix(k, i)) for i in range(2))
@table(gc(1), nq)
def EE(r: Nat, z: Nat) -> Real:
    return oS(1, gr(1, r), 1, z) * oS(1, zp(gr(1, r)), 1, zp(z)) * cF(pw(1, gr(1, r), 1, z) + pw(1, zp(gr(1, r)), 1, zp(z)), sum((px(1, gr(1, r), 1, z, k) - px(1, zp(gr(1, r)), 1, zp(z), k)) ** 2 for k in range(3)))
@table(gc(1), nk)
def K4r(r: Nat, k: Nat) -> Real:
    return sum(KW(k, z) * EE(r, z) if ke(k) == ze(z) else 0 for z in range(nq))
@table(nk, n, n)
def K12(k: Nat, a: Nat, c: Nat) -> Real:
    return K1(k, a, c) + K2(k, a, c)
@table(nk, bmA(), n)
def FS1(k: Nat, q: Nat, a: Nat) -> Real:
    return sum(K12(k, a, c) * bC(q, c) for c in range(n))
def FS(k: Nat, p: Nat, q: Nat) -> Real:
    return sum(bC(p, a) * FS1(k, q, a) for a in range(n))
@table(nk, n, n)
def GM1(k: Nat, q: Nat, a: Nat) -> Real:
    return sum(K3(k, a, c) * bC(q, c) for c in range(n))
@table(nk, n, n)
def GM(k: Nat, p: Nat, q: Nat) -> Real:
    return sum(bC(p, a) * GM1(k, q, a) for a in range(n))
@table(nk, nk)
def FG(k: Nat, l: Nat) -> Real:
    return sum(GP(k, a, c) * K12(l, a, c) for a in range(n) for c in range(n)) + sum(GP(l, a, c) * K2(k, a, c) for a in range(n) for c in range(n)) + sum(KW(k, z) * sum(kD(gs(1, z), l, i) * K4r(gw(1, z), kix(l, i)) for i in range(2)) for z in range(nq))
@table(bnp(), n, bmA())
def JT(P: Nat, r: Nat, s: Nat) -> Real:
    return bU3(P, r, s) if s <= r and blv(bpp(P)) + blv(bpq(P)) + blv(r) + blv(s) <= 4 else 0
def JU(P: Nat, r: Nat, s: Nat) -> Real:
    return JT(P, r, s) if s < bmA() and s <= r and blv(bpp(P)) + blv(bpq(P)) + blv(r) + blv(s) <= 4 else bU3(P, r, s)
def JV(p: Nat, q: Nat, r: Nat, s: Nat) -> Real:
    return JU(bpi(p, q), max(r, s), min(r, s)) if blv(p) + blv(q) <= 2 else JU(bpi(r, s), max(p, q), min(p, q))
def sb(e: Nat, w: Nat) -> Nat:
    return 3 * e + min(w, 2)
def FSg(e: Nat, w: Nat, i: Nat, k: Nat) -> Real:
    return sum(2 * fc(e, w, i, t) * (kr(k) * FS(k, fp(e, w, i, t), fq(e, w, i, t))) for t in range(fn(e, w, i)))
def FI(e: Nat, w: Nat, i: Nat, v: Nat, j: Nat) -> Real:
    return (sum(2 * fc(e, w, i, t) * sum(fc(e, v, j, u) * (JV(fp(e, w, i, t), fp(e, v, j, u), fq(e, w, i, t), fq(e, v, j, u)) + sgn(e) * JV(fp(e, w, i, t), fq(e, v, j, u), fq(e, w, i, t), fp(e, v, j, u))) for u in range(fn(e, v, j))) for t in range(fn(e, w, i))) if j < fns(sb(e, v)) else FSg(e, w, i, fgk(e, v, j))) if i < fns(sb(e, w)) else (FSg(e, v, j, fgk(e, w, i)) if j < fns(sb(e, v)) else kr(fgk(e, v, j)) * (kr(fgk(e, w, i)) * FG(fgk(e, w, i), fgk(e, v, j))))
def fnt(b: Nat) -> Nat:
    return fns(b) + fng(b)
@table(6, fnt(2), fnt(2))
def Fd0(b: Nat, i: Nat, j: Nat) -> Real:
    return FI(b // 3, b % 3, i, b % 3, j) + (0.0000000001 if i == j else 0) if j <= i and i < fnt(b) else 0
@table(6, fnt(2), fnt(2))
def Fd(b: Nat, i: Nat, j: Nat) -> Real:
    return Fd0(b, max(i, j), min(i, j))
assert all(ke(k) < 2 for k in range(nk))
assert all(foff(e, w) + i < fsz(e) and fwo(e, foff(e, w) + i) == w and fio(e, foff(e, w) + i) == i and fgk(e, w, i) < nk and ke(fgk(e, w, i)) == e and all(fp(e, w, i, t) < n and fq(e, w, i, t) < n and blv(fp(e, w, i, t)) + blv(fq(e, w, i, t)) <= 2 for t in range(fn(e, w, i))) for e in range(2) for w in range(4) for i in range(fnt(sb(e, w))))
assert all(psd(fsz(e), lambda a, b: (Fd(sb(e, fwo(e, a)), fio(e, a), fio(e, b)) if fwo(e, a) == fwo(e, b) else 0) - FI(e, fwo(e, a), fio(e, a), fwo(e, b), fio(e, b))) for e in range(2))
@table(6, fns(2))
def fom(b: Nat, j: Nat) -> Nat:
    return sum(i + 1 if foj(b, i) == j else 0 for i in range(fng(b)))
@table(6, fns(2), fnt(2))
def FY(b: Nat, j: Nat, i: Nat) -> Real:
    return (zig(sum(fYd(o, fYo(b) + (tix(i, j) if fom(b, j) == 0 else tix(fns(b), 0) + (fom(b, j) - 1) * fns(b) + i)) * 256 ** o for o in range(4))) / 262144 if j < fns(b) else 0) if i < fns(b) else (real(1) if i < fnt(b) and foj(b, i - fns(b)) == j else real(0))
@table(6, fns(2), fnt(2))
def FZ(b: Nat, j: Nat, i: Nat) -> Real:
    return sum(FY(b, j, k) * Fd(b, i, k) for k in range(fnt(b))) if j < fns(b) and i < fnt(b) else 0
@table(6, fns(2), fns(2))
def FQ(b: Nat, i: Nat, j: Nat) -> Real:
    return sum(FY(b, i, k) * FZ(b, j, k) for k in range(fnt(b))) if i < fns(b) and j <= i else 0
def W0(b: Nat, i: Nat, j: Nat) -> Real:
    return 2 * FY(b, i, j) - FQ(b, max(i, j), min(i, j))

def kw(i0: Nat) -> Real: ...
@table(nk, nq)
def KV(k: Nat, z: Nat) -> Real:
    return kw(k) * KW(k, z)
@table(nq, nq)
def WW(y: Nat, z: Nat) -> Real:
    return sum((KW(k, y) * KV(k, z) if ke(k) == ze(y) else 0) if ke(k) == ze(z) else 0 for k in range(nk))
assert all(WW(pm(1, o, a), pm(1, o, b)) == WW(a, b) for o in range(6) for a in range(nq) for b in range(nq))
def PPe(a: Nat, b: Nat) -> Real:
    return sum(PQ(a, k) * CC(k, b) for k in range(n))
@table(gc(1), n)
def PPr(r: Nat, b: Nat) -> Real:
    return PPe(gr(1, r), b)
@table(nq, n)
def PP(a: Nat, b: Nat) -> Real:
    return PPr(gw(1, a), pm(0, gs(1, a), b))
def UVe(a: Nat, b: Nat) -> Real:
    return SQ(a, b) + sum(PP(a, k) * S1(b, k) for k in range(n))
@table(gc(1), n)
def UVr(r: Nat, b: Nat) -> Real:
    return UVe(gr(1, r), b)
@table(nq, n)
def UV(a: Nat, b: Nat) -> Real:
    return UVr(gw(1, a), pm(0, gs(1, a), b))
def SVe(a: Nat, b: Nat) -> Real:
    return (oS(1, a, 1, b) + sum(PP(a, k) * UV(b, k) for k in range(n)) + sum(SQ(a, k) * PP(b, k) for k in range(n))) / 4
@table(gc(1), nq)
def SVr(r: Nat, b: Nat) -> Real:
    return 0 if r < gw(1, b) else SVe(gr(1, r), b)
def SV(a: Nat, b: Nat) -> Real:
    return SVr(gw(1, b), pm(1, gs(1, b), a)) if gw(1, a) < gw(1, b) else SVr(gw(1, a), pm(1, gs(1, a), b))
def GEe(a: Nat, b: Nat) -> Real:
    return GG(a, b) + (0.000000000001 if a == b else 0)
@table(nq, nq)
def GE(a: Nat, b: Nat) -> Real:
    return GEe(a, b)
def NMe(a: Nat, b: Nat) -> Real:
    return WW(a, b) * GE(a, b)
@table(nq, nq)
def NM(a: Nat, b: Nat) -> Real:
    return NMe(a, b)
def PZe(a: Nat, b: Nat) -> Real:
    return PQ(zp(b), a)
@table(n, nq)
def PZ(a: Nat, b: Nat) -> Real:
    return PZe(a, b)
def M1e(a: Nat, b: Nat) -> Real:
    return sum(NM(a, k) * PZ(b, k) for k in range(nq))
@table(gc(1), n)
def M1r(r: Nat, b: Nat) -> Real:
    return M1e(gr(1, r), b)
@table(nq, n)
def M1(a: Nat, b: Nat) -> Real:
    return M1r(gw(1, a), pm(0, gs(1, a), b))
def M2e(a: Nat, b: Nat) -> Real:
    return sum(PZ(a, k) * M1(k, b) for k in range(nq))
@table(gw(0, n - 1) + 1, n)
def M2r(r: Nat, b: Nat) -> Real:
    return M2e(gr(0, r), b)
@table(n, n)
def M2(a: Nat, b: Nat) -> Real:
    return M2r(gw(0, a), pm(0, gs(0, a), b))
@table(n, n)
def M3(a: Nat, q: Nat) -> Real:
    return sum(M2(a, c) * bC(q, c) for c in range(n))
@table(n, n)
def H1(p: Nat, q: Nat) -> Real:
    return 2 * HL(p, q) - 60 / par(4) * sum(bC(p, a) * M3(a, q) for a in range(n))
assert 0 < par(4) and par(4) ** 2 + 15 * show(sum(NM(y, z) * GE(zp(y), zp(z)) for y in range(nq) for z in range(nq))) < par(4)
@table(nq, nq)
def GS(y: Nat, z: Nat) -> Real:
    return GE(y, z) * SV(zp(y), zp(z))
@table(nq, nk)
def N1(y: Nat, l: Nat) -> Real:
    return sum(KW(l, z) * GS(y, z) if ke(l) == ze(z) else 0 for z in range(nq))
@table(nk, nk)
def N2(k: Nat, l: Nat) -> Real:
    return sum(KW(k, y) * N1(y, l) for y in range(nq))
def FU(e: Nat, w: Nat, i: Nat, p: Nat, q: Nat) -> Real:
    return sum((fc(e, w, i, t) if fp(e, w, i, t) == p and fq(e, w, i, t) == q else 0) + (fc(e, w, i, t) * sgn(e) if fq(e, w, i, t) == p and fp(e, w, i, t) == q else 0) for t in range(fn(e, w, i)))
@table(nk, 7, 7)
def OM(k: Nat, p: Nat, q: Nat) -> Real:
    return sum(((2 - sgn(e)) * kr(k) if fgk(e, w, fns(sb(e, w)) + i) == k else 0) * FU(e, w, foj(sb(e, w), i), p, q) for e in range(2) for w in range(4) for i in range(fng(sb(e, w))))
assert all(0 < kw(k) for k in range(nk)) and all(0 < bn2(p) for p in range(n)) and 7 <= n
assert psd(49, lambda a, b: (real(1) if a == b else real(0)) - sum(OM(k, a // 7, a % 7) / sqrt(kw(k)) * (OM(k, b // 7, b % 7) / sqrt(kw(k))) for k in range(nk)))
assert all(foj(sb(e, w), i) < fns(sb(e, w)) and all(fp(e, w, foj(sb(e, w), i), t) < 7 and fq(e, w, foj(sb(e, w), i), t) < 7 for t in range(fn(e, w, foj(sb(e, w), i)))) for e in range(2) for w in range(4) for i in range(fng(sb(e, w))))
@table(n, n)
def SC(q: Nat, a: Nat) -> Real:
    return sum(bC(q, c) * bS(a, c) for c in range(n))
assert psd(n, lambda p, q: (real(1) if p == q else real(0)) - sum(bC(p, a) * SC(q, a) for a in range(n)))
@table(nk, n, n)
def GT(k: Nat, p: Nat, q: Nat) -> Real:
    return 2 * (gm0(k, p, q) / (bnr(p) * bnr(q)) + GM(k, p, q)) + (sum(-2 / par(4) * N2(l, k) * OM(l, p, q) for l in range(nk)) if p < 7 and q < 7 else 0)
@table(n, n, 7, 7)
def LT(p: Nat, q: Nat, r: Nat, s: Nat) -> Real:
    return sum(GT(k, p, q) * OM(k, r, s) for k in range(nk))

def slot(j: Nat) -> Nat:
    return 10 if j == 0 else 4 if j == 1 else 9 if j == 2 else 2 if j == 3 else 7 if j == 4 else 3 if j == 5 else 8
def borb(j: Nat, i: Nat) -> Nat:
    return 5 if i == slot(j) else i % 5

def zd(i0: Nat, i1: Nat, i2: Nat) -> Nat: ...
def zo(i0: Nat, i1: Nat) -> Nat: ...
def zn(i0: Nat, i1: Nat) -> Nat: ...
def ztot() -> Nat: ...
def dix(i0: Nat, i1: Nat, i2: Nat, i3: Nat) -> Nat: ...
def dcf(i0: Nat, i1: Nat, i2: Nat, i3: Nat) -> Nat: ...
def zl(i0: Nat, i1: Nat, i2: Nat) -> Real: ...
def zl0(i0: Nat) -> Real: ...
def zL(i0: Nat) -> Nat: ...
def zst() -> Real: ...
def cd(i0: Nat, i1: Nat, i2: Nat, i3: Nat, i4: Nat) -> Real: ...
@table(4, ztot())
def zv(L: Nat, i: Nat) -> Real:
    return zig(sum(zd(zL(L), j, i) * 256 ** j for j in range(5))) * zst()
def Zb(L: Nat, y: Nat, w: Nat, i: Nat, j: Nat) -> Real:
    return zv(L, zo(y, w) + tix(i, j))
def cfv(y: Nat, p: Nat, q: Nat, w: Nat) -> Real:
    return real(0) if dcf(y, p, q, w) == 0 else real(1) if dcf(y, p, q, w) == 1 else -real(1) if dcf(y, p, q, w) == 2 else real(2)
def dec(L: Nat, y: Nat, p: Nat, q: Nat, r: Nat, s: Nat) -> Real:
    return sum(0 if dcf(y, p, q, w) == 0 or dcf(y, r, s, w) == 0 else cfv(y, p, q, w) * cfv(y, r, s, w) * Zb(L, y, min(w, 2), dix(y, p, q, w), dix(y, r, s, w)) for w in range(4))
@table(6, n + 1, n)
def dms(y: Nat, p: Nat, q: Nat) -> Nat:
    return sum(dcf(y, p, q, w) for w in range(4))
def dek(L: Nat, y: Nat, p: Nat, q: Nat, r: Nat, s: Nat) -> Real:
    return 0 if dms(y, p, q) == 0 or dms(y, r, s) == 0 or sum(dcf(y, p, q, w) * dcf(y, r, s, w) for w in range(4)) == 0 else dec(L, y, p, q, r, s)
def Zc(L: Nat, c: Nat, t: Nat, p: Nat, r: Nat) -> Real:
    return cd(L, c, t, max(p, r), min(p, r))
def Zd(L: Nat, c: Nat, t: Nat, p: Nat, r: Nat) -> Real:
    return Zc(L, c, t, p, r) if blv(p) + c <= 2 and blv(r) + c <= 2 else 0
def Ze(L: Nat, t: Nat, p: Nat, q: Nat, r: Nat) -> Real:
    return sum(Zd(L, c, t + 2, p, r) - Zd(L, c, t, p, r) if blv(q) <= c else 0 for c in range(3))
assert all(psd(zn(y, w), lambda i, j: Zb(L, y, w, i, j)) for L in range(4) for y in range(4) for w in range(3))
assert all(psd(fns(b), lambda i, j: W0(b, i, j) - Zb(L, 4 + b // 3, b % 3, i, j)) for L in range(4) for b in range(6))
assert all(psd(n, lambda p, r: Zc(L, c, t, p, r)) for L in range(4) for c in range(3) for t in range(4))
assert all(dix(y, p, q, w) < zn(y, min(w, 2)) for y in range(4) for p in range(n + 1) for q in range(n) for w in range(4))
assert all(blv(p) + blv(q) <= 2 or dms(y, p, q) == 0 for y in range(6) for p in range(n) for q in range(n))
assert all(dix(4 + e, p, q, w) < fns(sb(e, w)) and all(FU(e, w, i, p, q) == (cfv(4 + e, p, q, w) if dix(4 + e, p, q, w) == i else 0) for i in range(fns(sb(e, w)))) for e in range(2) for w in range(4) for p in range(n) for q in range(n))
assert all(blv(p) <= 2 and (7 <= p or blv(p) == 0) for p in range(n))
def R4(L: Nat, p: Nat, q: Nat, r: Nat, s: Nat) -> Real:
    return (LT(p, q, r, s) if r < 7 and s < 7 else 0) + dek(L, 4, p, q, r, s) + 3 * dek(L, 5, p, q, r, s) + dek(L, 0, p, s, r, q) + dek(L, 1, p, s, r, q) - 2 * dek(L, 1, p, r, s, q) - dek(L, 2, p, q, r, s) - dek(L, 3, p, q, r, s) - (Ze(L, 0, p, q, r) + Ze(L, 1, p, q, r) + (sum(zl(L, 2 * p + a, 2 * q + b) for a in range(2) for b in range(2)) if p == r and p < 6 and q < 6 else 0) if q == s else 0) + (Ze(L, 1, p, q, s) + (sum(zl(L, 2 * p + a, 2 * q + a) for a in range(2)) if p == s and p < 6 and q < 6 else 0) if q == r else 0)
def R2(L: Nat, p: Nat, r: Nat) -> Real:
    return H1(p, r) - sum(dek(L, 0, p, q, r, q) + dek(L, 1, p, q, r, q) - dek(L, 2, p, q, r, q) - dek(L, 2, q, p, q, r) - dek(L, 3, p, q, r, q) - dek(L, 3, q, p, q, r) for q in range(n)) - 4 * dek(L, 1, n, 0, p, r) + sum((5 - real(t)) * (Zd(L, c, t + 2, p, r) - Zd(L, c, t, p, r)) + (sum(Zd(L, c, t + 2, q, q) for q in range(n)) if p == r and blv(p) <= c else 0) for t in range(2) for c in range(3)) - (sum(zl(L, 2 * p + a, 2 * p + a) for a in range(2)) if p == r and p < 6 else 0)
def RC(L: Nat) -> Real:
    return econ - 2 * dek(L, 1, n, 0, n, 0) - sum(dek(L, 2, p, q, p, q) + dek(L, 3, p, q, p, q) for p in range(n) for q in range(n)) - 5 * sum(Zd(L, c, t + 2, q, q) for t in range(2) for c in range(3) for q in range(n)) - zl0(L)
def RS4(L: Nat, p: Nat, q: Nat, r: Nat, s: Nat) -> Real:
    return (R4(L, p, q, r, s) + R4(L, q, p, s, r) + R4(L, r, s, p, q) + R4(L, s, r, q, p)) ** 2
def RN4(L: Nat) -> Real:
    return sum(sum(0 if 4 < blv(p) + blv(q) + blv(r) else sum(0 if 4 < blv(p) + blv(q) + blv(r) + blv(s) else RS4(L, p, q, r, s) for s in range(p + 1)) for r in range(p + 1)) for p in range(n) for q in range(p + 1))
@table(4)
def ELo(L: Nat) -> Real:
    return show(RC(L) - 5 * sqrt(sum(((R2(L, p, r) + R2(L, r, p)) / 2) ** 2 for p in range(n) for r in range(n))) - show(25 / 4 * sqrt(4 * RN4(L))))
def sel(p: Nat, b0: Nat, b1: Nat, b2: Nat, b3: Nat, b4: Nat, b5: Nat, b6: Nat, b7: Nat, b8: Nat, b9: Nat, b10: Nat, b11: Nat) -> Nat:
    return b0 if p == 0 else b1 if p == 1 else b2 if p == 2 else b3 if p == 3 else b4 if p == 4 else b5 if p == 5 else b6 if p == 6 else b7 if p == 7 else b8 if p == 8 else b9 if p == 9 else b10 if p == 10 else b11
assert all(5 < sum(sel(2 * i, b0, b1, b2, b3, b4, b5, b6, b7, b8, b9, b10, b11) for i in range(6)) or 5 < sum(sel(2 * i + 1, b0, b1, b2, b3, b4, b5, b6, b7, b8, b9, b10, b11) for i in range(6)) or 0 < sum(sum(sel(2 * borb(j, i) + i // 5, b0, b1, b2, b3, b4, b5, b6, b7, b8, b9, b10, b11) for i in range(10)) // 10 for j in range(2 ** L - 1)) or 0 <= zl0(L) + sum(zl(L, p, q) * (sel(p, b0, b1, b2, b3, b4, b5, b6, b7, b8, b9, b10, b11) * sel(q, b0, b1, b2, b3, b4, b5, b6, b7, b8, b9, b10, b11)) for p in range(12) for q in range(12)) for L in range(4) for b0 in range(2) for b1 in range(2) for b2 in range(2) for b3 in range(2) for b4 in range(2) for b5 in range(2) for b6 in range(2) for b7 in range(2) for b8 in range(2) for b9 in range(2) for b10 in range(2) for b11 in range(2))
assert all(bC0(p, pm(0, 1, a)) == (-real(1) if p == 3 else real(1)) * bC0(p, a) for p in range(6) for a in range(n))

def nM() -> Nat: ...
mu = nM()
def wsn(i0: Nat) -> Nat: ...
def wsi(i0: Nat, i1: Nat) -> Nat: ...
def wsv(i0: Nat, i1: Nat) -> Real: ...
def wun(i0: Nat) -> Nat: ...
def wlo(i0: Nat) -> Nat: ...
def wud(i0: Nat, i1: Nat, i2: Nat) -> Real: ...
def wn2(i0: Nat) -> Nat: ...
def wD(i0: Nat, i1: Nat, i2: Nat) -> Real: ...
def wix(i0: Nat, i1: Nat) -> Nat: ...
def wnt() -> Nat: ...
def wta(i0: Nat) -> Nat: ...
def wtb(i0: Nat) -> Nat: ...
def wid(i0: Nat, i1: Nat) -> Nat: ...
def wsg(i0: Nat, i1: Nat) -> Nat: ...
def wia(i0: Nat) -> Nat: ...
def wib(i0: Nat) -> Nat: ...
def wnp() -> Nat: ...
def wpp(i0: Nat) -> Nat: ...
def wpq(i0: Nat) -> Nat: ...
def wpi(i0: Nat, i1: Nat) -> Nat: ...
def wmA() -> Nat: ...
def wlv(i0: Nat) -> Nat: ...
@table(mu, nu)
def wu(p: Nat, i: Nat) -> Real:
    return wud(0, p, i) + wud(1, p, i) + wud(2, p, i)
@table(mu, nu)
def wC0(p: Nat, a: Nat) -> Real:
    return sum(wu(p, i) * sum(wsv(wlo(p) + i, j) if wsi(wlo(p) + i, j) == a else 0 for j in range(wsn(wlo(p) + i))) for i in range(wun(p)))
@table(mu)
def wnr(p: Nat) -> Real:
    return sqrt(wn2(p))
@table(mu, nu)
def wC(p: Nat, a: Nat) -> Real:
    return wnr(p) * wC0(p, a)
@table(nu, nu)
def wS(a: Nat, b: Nat) -> Real:
    return oS(3, a, 3, b)
@table(nu, nu)
def ww(a: Nat, b: Nat) -> Real:
    return pw(3, a, 3, b)
@table(nu, nu, 3)
def wx(a: Nat, b: Nat, k: Nat) -> Real:
    return px(3, a, 3, b, k)
def we(a: Nat, b: Nat, c: Nat, d: Nat) -> Real:
    return wS(a, b) * wS(c, d) * cC(ww(a, b) + ww(c, d), sum((wx(a, b, k) - wx(c, d, k)) ** 2 for k in range(3)))
@table(wnt(), wnt(), 6)
def wV0(t: Nat, u: Nat, o: Nat) -> Real:
    return we(wta(t), wtb(t), pm(3, iv(o), wta(u)), pm(3, iv(o), wtb(u))) if u <= t and wsg(pm(3, iv(o), wta(u)), pm(3, iv(o), wtb(u))) == o else 0
def wV1(t: Nat, c: Nat, d: Nat) -> Real:
    return wV0(t, wid(c, d), wsg(c, d)) if wid(c, d) <= t else we(wta(t), wtb(t), c, d)
def wV(a: Nat, b: Nat, c: Nat, d: Nat) -> Real:
    return wV1(wid(a, b), pm(3, wsg(a, b), c), pm(3, wsg(a, b), d)) if wid(c, d) <= wid(a, b) else wV1(wid(c, d), pm(3, wsg(c, d), a), pm(3, wsg(c, d), b))
assert all(wsg(a, b) < 6 and wsg(b, a) == wsg(a, b) and ((wta(wid(a, b)) == pm(3, wsg(a, b), a) and wtb(wid(a, b)) == pm(3, wsg(a, b), b)) or (wta(wid(a, b)) == pm(3, wsg(a, b), b) and wtb(wid(a, b)) == pm(3, wsg(a, b), a))) and wia(tix(a, b)) == max(a, b) and wib(tix(a, b)) == min(a, b) for a in range(nu) for b in range(nu))
assert all(wsi(A, j) < nu for A in range(nu) for j in range(wsn(A)))
assert all(wlo(p) + wun(p) <= nu and all(wix(p, i) < mu and wlv(wix(p, i)) == wlv(p) for i in range(2)) for p in range(mu))
assert all(wC0(p, a) == sum(wD(o, p, i) * wC0(wix(p, i), pm(3, o, a)) for i in range(2)) for p in range(mu) for o in range(6) for a in range(nu))
assert all(2 < wlv(p) + wlv(q) or (wpp(wpi(p, q)) == max(p, q) and wpq(wpi(p, q)) == min(p, q)) for p in range(mu) for q in range(mu))
@table(wnt(), tix(nu, 0))
def wT1(t: Nat, k: Nat) -> Real:
    return sum(wsv(wia(k), i) * sum(wsv(wib(k), j) * wV(wta(t), wtb(t), wsi(wia(k), i), wsi(wib(k), j)) for j in range(wsn(wib(k)))) for i in range(wsn(wia(k))))
@table(wnt(), wmA(), nu)
def wT2(t: Nat, q: Nat, A: Nat) -> Real:
    return sum(wu(q, j) * wT1(t, tix(A, wlo(q) + j)) for j in range(wun(q)))
@table(wnp(), wnt())
def wT3(P: Nat, t: Nat) -> Real:
    return sum(wu(wpp(P), i) * wT2(t, wpq(P), wlo(wpp(P)) + i) for i in range(wun(wpp(P))))
@table(wnp(), tix(nu, 0))
def wU0(P: Nat, k: Nat) -> Real:
    return sum(wD(wsg(wia(k), wib(k)), wpp(P), i) * sum(wD(wsg(wia(k), wib(k)), wpq(P), j) * wT3(wpi(wix(wpp(P), i), wix(wpq(P), j)), wid(wia(k), wib(k))) for j in range(2)) for i in range(2))
@table(wnp(), tix(nu, 0))
def wU1(P: Nat, k: Nat) -> Real:
    return sum(wsv(wia(k), i) * sum(wsv(wib(k), j) * wU0(P, tix(wsi(wia(k), i), wsi(wib(k), j))) for j in range(wsn(wib(k)))) for i in range(wsn(wia(k))))
def wneed(P: Nat, q: Nat) -> Nat:
    return 1 if q <= wpq(P) else 0
def wU2e(P: Nat, q: Nat, A: Nat) -> Real:
    return sum(wu(q, j) * wU1(P, tix(A, wlo(q) + j)) for j in range(wun(q)))
@table(wnp(), wmA(), nu)
def wU2(P: Nat, q: Nat, A: Nat) -> Real:
    return wU2e(P, q, A) if wneed(P, q) == 1 else 0
@table(28, mu, nu)
def wU2x(P: Nat, q: Nat, A: Nat) -> Real:
    return wU2e(P, q, A)
def wU3(P: Nat, p: Nat, q: Nat) -> Real:
    return wnr(wpp(P)) * wnr(wpq(P)) * wnr(p) * wnr(q) * (sum(wu(p, i) * wU2x(P, q, wlo(p) + i) for i in range(wun(p))) if P < 28 else sum(wu(p, i) * wU2(P, q, wlo(p) + i) for i in range(wun(p))))

def nd() -> Nat: ...
def nst() -> Nat: ...
def ns4() -> Nat: ...
def so(i0: Nat, i1: Nat) -> Nat: ...
def s4(i0: Nat, i1: Nat) -> Nat: ...
def ssb(i0: Nat, i1: Nat, i2: Nat) -> Nat: ...
def dI(i0: Nat, i1: Nat) -> Nat: ...
def dJ(i0: Nat, i1: Nat, i2: Nat) -> Nat: ...
def dC(i0: Nat, i1: Nat, i2: Nat, i3: Nat) -> Nat: ...
def nh() -> Nat: ...
def uE(i0: Nat) -> Real: ...
def uod(i0: Nat) -> Nat: ...
def sfi(i0: Nat, i1: Nat) -> Nat: ...
@table(mu, nu)
def uS1(q: Nat, a: Nat) -> Real:
    return sum(wC(q, c) * wS(a, c) for c in range(nu))
@table(nu, nu)
def uh0(a: Nat, c: Nat) -> Real:
    return oT(3, a, 3, c) - sum(NZ(A) * oV(3, a, c, A) for A in range(5))
@table(mu, nu)
def uh1(q: Nat, a: Nat) -> Real:
    return sum(wC(q, c) * uh0(a, c) for c in range(nu))
@table(mu, mu)
def uh(p: Nat, q: Nat) -> Real:
    return sum(wC(p, a) * uh1(q, a) for a in range(nu))
assert mu <= 80 and all(wlv(p) == 0 and abs(sum(wC(p, a) * uS1(q, a) for a in range(nu)) - (real(1) if p == q else real(0))) < 0.00000000000000000000000000001 and abs(uh(p, q)) < 1000 for p in range(mu) for q in range(mu))
assert all(wC0(p, pm(3, 1, a)) == (-real(1)) ** uod(p) * wC0(p, a) for p in range(mu) for a in range(nu))
@table(wnp(), wnp())
def ug(P: Nat, Q: Nat) -> Real:
    return wU3(P, wpp(Q), wpq(Q)) if wpq(Q) <= wpq(P) else 0
@table(wnp(), wnp())
def ugn(P: Nat, Q: Nat) -> Nat:
    return 0 if wpq(P) < wpq(Q) else 4294967296 if (uod(wpp(P)) + uod(wpq(P)) + uod(wpp(Q)) + uod(wpq(Q))) % 2 == 1 else rnd(33, (ug(P, Q) + 8) * 536870912 + 0.5, 0)
@table(mu, mu)
def uhn(p: Nat, q: Nat) -> Nat:
    return rnd(36, (0.4 * uh(p, q) + 64) * 536870912 + 0.5, 0)
assert all(wpq(P) < wpq(Q) or (abs(ug(P, Q)) < 20 and abs(ug(P, Q) + 8 - ugn(P, Q) / 536870912) < 0.000000001) for P in range(wnp()) for Q in range(wnp()))
assert all(wpi(p, q) < wnp() and abs(0.4 * uh(p, q) + 64 - uhn(p, q) / 536870912) < 0.000000001 for p in range(mu) for q in range(mu))
def ugs(P: Nat, Q: Nat) -> Nat:
    return ugn(P, Q) if wpq(Q) <= wpq(P) else ugn(Q, P)
def uW4(p: Nat, q: Nat, r: Nat, s: Nat) -> Nat:
    return (uhn(p, r) if q == s else 34359738368) + 2 * ugs(wpi(p, r), wpi(q, s)) - ugs(wpi(q, r), wpi(p, s))
@table(mu * mu, mu * mu)
def uW(a: Nat, b: Nat) -> Nat:
    return uW4(max(a, b) // mu, max(a, b) % mu, min(a, b) // mu, min(a, b) % mu)
assert all(0 < uW(a, b) and uW(a, b) <= 77309411328 for a in range(mu * mu) for b in range(mu * mu))
@table(nst(), 5)
def sub(I: Nat, a: Nat) -> Nat:
    return sum(ssb(j, a, I) * 256 ** j for j in range(3))
@table(nh())
def hI(d: Nat) -> Nat:
    return (0 if d == 0 else hI(d - 1)) + sum(dI(j, d) * 256 ** j for j in range(3))
@table(nh())
def hJ(d: Nat) -> Nat:
    return (0 if d == 0 else hJ(d - 1) if hI(d) == hI(d - 1) else 0) + sum(dJ(0, j, d) * 256 ** j for j in range(3))
@table(nst())
def sfs(I: Nat) -> Nat:
    return 0 if I == 0 else sfs(I - 1) + sum(sfi(j, I - 1) * 256 ** j for j in range(3))
def hS(d: Nat, o: Nat) -> Nat:
    return 262143 if nh() <= d and hI(d - nh()) == hJ(d - nh()) else hI(d % nh()) if d // nh() == o else hJ(d % nh())
nh2 = 2 * nh()
@table(nh2)
def rai(x: Nat) -> Nat:
    v = (x + nh()) % nh2
    return v + 67108864 * (hS(v, 0) % 512)
def ran0s(f: Nat, g: Nat, x: Nat) -> Nat:
    return x if f == 0 else x if x == nh2 else x if rai(x) // 67108864 % 8 == g else ran0s(f - 1, g, x + 1)
def ran0(f: Nat, g: Nat, y: Nat) -> Nat:
    x = ran0s(8000, g, y)
    return 0 if f == 0 else ran0(f - 1, g + 1, 0) if x == nh2 else rai(x) % 34359738368 + 34359738368 * (x * 8 + g) if rai(x) // 67108864 % 8 == g else ran0(f - 1, g, x)
@table(nh2)
def ra0(x: Nat) -> Nat:
    return ran0(9 * nh2, 0, 0) if x == 0 else ran0(9 * nh2, ra0(x - 1) // 34359738368 % 8, ra0(x - 1) // 274877906944 + 1)
def ran1s(f: Nat, g: Nat, x: Nat) -> Nat:
    return x if f == 0 else x if x == nh2 else x if ra0(x) // 536870912 % 8 == g else ran1s(f - 1, g, x + 1)
def ran1(f: Nat, g: Nat, y: Nat) -> Nat:
    x = ran1s(8000, g, y)
    return 0 if f == 0 else ran1(f - 1, g + 1, 0) if x == nh2 else ra0(x) % 34359738368 + 34359738368 * (x * 8 + g) if ra0(x) // 536870912 % 8 == g else ran1(f - 1, g, x)
@table(nh2)
def ra1(x: Nat) -> Nat:
    return ran1(9 * nh2, 0, 0) if x == 0 else ran1(9 * nh2, ra1(x - 1) // 34359738368 % 8, ra1(x - 1) // 274877906944 + 1)
def ran2s(f: Nat, g: Nat, x: Nat) -> Nat:
    return x if f == 0 else x if x == nh2 else x if ra1(x) // 4294967296 % 8 == g else ran2s(f - 1, g, x + 1)
def ran2(f: Nat, g: Nat, y: Nat) -> Nat:
    x = ran2s(8000, g, y)
    return 0 if f == 0 else ran2(f - 1, g + 1, 0) if x == nh2 else ra1(x) % 34359738368 + 34359738368 * (x * 8 + g) if ra1(x) // 4294967296 % 8 == g else ran2(f - 1, g, x)
@table(nh2)
def ra2(x: Nat) -> Nat:
    return ran2(9 * nh2, 0, 0) if x == 0 else ran2(9 * nh2, ra2(x - 1) // 34359738368 % 8, ra2(x - 1) // 274877906944 + 1)
@table(nh2)
def raj3(x: Nat) -> Nat:
    v = ra2(x) % 67108864
    return v + 67108864 * (hS(v, 0) // 512 % 512)
def ran3s(f: Nat, g: Nat, x: Nat) -> Nat:
    return x if f == 0 else x if x == nh2 else x if raj3(x) // 67108864 % 8 == g else ran3s(f - 1, g, x + 1)
def ran3(f: Nat, g: Nat, y: Nat) -> Nat:
    x = ran3s(8000, g, y)
    return 0 if f == 0 else ran3(f - 1, g + 1, 0) if x == nh2 else raj3(x) % 34359738368 + 34359738368 * (x * 8 + g) if raj3(x) // 67108864 % 8 == g else ran3(f - 1, g, x)
@table(nh2)
def ra3(x: Nat) -> Nat:
    return ran3(9 * nh2, 0, 0) if x == 0 else ran3(9 * nh2, ra3(x - 1) // 34359738368 % 8, ra3(x - 1) // 274877906944 + 1)
def ran4s(f: Nat, g: Nat, x: Nat) -> Nat:
    return x if f == 0 else x if x == nh2 else x if ra3(x) // 536870912 % 8 == g else ran4s(f - 1, g, x + 1)
def ran4(f: Nat, g: Nat, y: Nat) -> Nat:
    x = ran4s(8000, g, y)
    return 0 if f == 0 else ran4(f - 1, g + 1, 0) if x == nh2 else ra3(x) % 34359738368 + 34359738368 * (x * 8 + g) if ra3(x) // 536870912 % 8 == g else ran4(f - 1, g, x)
@table(nh2)
def ra4(x: Nat) -> Nat:
    return ran4(9 * nh2, 0, 0) if x == 0 else ran4(9 * nh2, ra4(x - 1) // 34359738368 % 8, ra4(x - 1) // 274877906944 + 1)
def ran5s(f: Nat, g: Nat, x: Nat) -> Nat:
    return x if f == 0 else x if x == nh2 else x if ra4(x) // 4294967296 % 8 == g else ran5s(f - 1, g, x + 1)
def ran5(f: Nat, g: Nat, y: Nat) -> Nat:
    x = ran5s(8000, g, y)
    return 0 if f == 0 else ran5(f - 1, g + 1, 0) if x == nh2 else ra4(x) % 34359738368 + 34359738368 * (x * 8 + g) if ra4(x) // 4294967296 % 8 == g else ran5(f - 1, g, x)
@table(nh2)
def ra5(x: Nat) -> Nat:
    return ran5(9 * nh2, 0, 0) if x == 0 else ran5(9 * nh2, ra5(x - 1) // 34359738368 % 8, ra5(x - 1) // 274877906944 + 1)
@table(nd(), 2)
def dS(d: Nat, o: Nat) -> Nat:
    return hS(ra5(d) % 67108864, o)
@table(nd(), 4)
def dV(d: Nat, k: Nat) -> Nat:
    return sum(dC(0, j, k, ra5(d) % 67108864 % nh()) * 256 ** j for j in range(3))
ne = nd() * 25
def eK(e: Nat) -> Nat:
    return sub(dS(e // 25, 0), e % 25 // 5)
def eL(e: Nat) -> Nat:
    return sub(dS(e // 25, 1), e % 25 % 5)
n5 = 5 * nst()
@table(n5)
def rbi(x: Nat) -> Nat:
    v = x
    return v + 67108864 * (sub(v // 5, v % 5) % 512)
def rbn0s(f: Nat, g: Nat, x: Nat) -> Nat:
    return x if f == 0 else x if x == n5 else x if rbi(x) // 67108864 % 8 == g else rbn0s(f - 1, g, x + 1)
def rbn0(f: Nat, g: Nat, y: Nat) -> Nat:
    x = rbn0s(8000, g, y)
    return 0 if f == 0 else rbn0(f - 1, g + 1, 0) if x == n5 else rbi(x) % 34359738368 + 34359738368 * (x * 8 + g) if rbi(x) // 67108864 % 8 == g else rbn0(f - 1, g, x)
@table(n5)
def rb0(x: Nat) -> Nat:
    return rbn0(9 * n5, 0, 0) if x == 0 else rbn0(9 * n5, rb0(x - 1) // 34359738368 % 8, rb0(x - 1) // 274877906944 + 1)
def rbn1s(f: Nat, g: Nat, x: Nat) -> Nat:
    return x if f == 0 else x if x == n5 else x if rb0(x) // 536870912 % 8 == g else rbn1s(f - 1, g, x + 1)
def rbn1(f: Nat, g: Nat, y: Nat) -> Nat:
    x = rbn1s(8000, g, y)
    return 0 if f == 0 else rbn1(f - 1, g + 1, 0) if x == n5 else rb0(x) % 34359738368 + 34359738368 * (x * 8 + g) if rb0(x) // 536870912 % 8 == g else rbn1(f - 1, g, x)
@table(n5)
def rb1(x: Nat) -> Nat:
    return rbn1(9 * n5, 0, 0) if x == 0 else rbn1(9 * n5, rb1(x - 1) // 34359738368 % 8, rb1(x - 1) // 274877906944 + 1)
def rbn2s(f: Nat, g: Nat, x: Nat) -> Nat:
    return x if f == 0 else x if x == n5 else x if rb1(x) // 4294967296 % 8 == g else rbn2s(f - 1, g, x + 1)
def rbn2(f: Nat, g: Nat, y: Nat) -> Nat:
    x = rbn2s(8000, g, y)
    return 0 if f == 0 else rbn2(f - 1, g + 1, 0) if x == n5 else rb1(x) % 34359738368 + 34359738368 * (x * 8 + g) if rb1(x) // 4294967296 % 8 == g else rbn2(f - 1, g, x)
@table(n5)
def rb2(x: Nat) -> Nat:
    return rbn2(9 * n5, 0, 0) if x == 0 else rbn2(9 * n5, rb2(x - 1) // 34359738368 % 8, rb2(x - 1) // 274877906944 + 1)
@table(n5)
def rbj3(x: Nat) -> Nat:
    v = rb2(x) % 67108864
    return v + 67108864 * (sub(v // 5, v % 5) // 512 % 512)
def rbn3s(f: Nat, g: Nat, x: Nat) -> Nat:
    return x if f == 0 else x if x == n5 else x if rbj3(x) // 67108864 % 8 == g else rbn3s(f - 1, g, x + 1)
def rbn3(f: Nat, g: Nat, y: Nat) -> Nat:
    x = rbn3s(8000, g, y)
    return 0 if f == 0 else rbn3(f - 1, g + 1, 0) if x == n5 else rbj3(x) % 34359738368 + 34359738368 * (x * 8 + g) if rbj3(x) // 67108864 % 8 == g else rbn3(f - 1, g, x)
@table(n5)
def rb3(x: Nat) -> Nat:
    return rbn3(9 * n5, 0, 0) if x == 0 else rbn3(9 * n5, rb3(x - 1) // 34359738368 % 8, rb3(x - 1) // 274877906944 + 1)
def rbn4s(f: Nat, g: Nat, x: Nat) -> Nat:
    return x if f == 0 else x if x == n5 else x if rb3(x) // 536870912 % 8 == g else rbn4s(f - 1, g, x + 1)
def rbn4(f: Nat, g: Nat, y: Nat) -> Nat:
    x = rbn4s(8000, g, y)
    return 0 if f == 0 else rbn4(f - 1, g + 1, 0) if x == n5 else rb3(x) % 34359738368 + 34359738368 * (x * 8 + g) if rb3(x) // 536870912 % 8 == g else rbn4(f - 1, g, x)
@table(n5)
def rb4(x: Nat) -> Nat:
    return rbn4(9 * n5, 0, 0) if x == 0 else rbn4(9 * n5, rb4(x - 1) // 34359738368 % 8, rb4(x - 1) // 274877906944 + 1)
def rbn5s(f: Nat, g: Nat, x: Nat) -> Nat:
    return x if f == 0 else x if x == n5 else x if rb4(x) // 4294967296 % 8 == g else rbn5s(f - 1, g, x + 1)
def rbn5(f: Nat, g: Nat, y: Nat) -> Nat:
    x = rbn5s(8000, g, y)
    return 0 if f == 0 else rbn5(f - 1, g + 1, 0) if x == n5 else rb4(x) % 34359738368 + 34359738368 * (x * 8 + g) if rb4(x) // 4294967296 % 8 == g else rbn5(f - 1, g, x)
@table(n5)
def rb5(x: Nat) -> Nat:
    return rbn5(9 * n5, 0, 0) if x == 0 else rbn5(9 * n5, rb5(x - 1) // 34359738368 % 8, rb5(x - 1) // 274877906944 + 1)
def rfirst(j: Nat) -> Nat:
    return j * 67108864 + sfs(rb5(j) % 67108864 // 5) * 25 + rb5(j) % 67108864 % 5 * 5
def rnext(v: Nat) -> Nat:
    d = v % 67108864 // 25
    return v + 25 if d + 1 < nd() and dS(d + 1, 0) == dS(d, 0) else rfirst(v // 67108864 + 1)
@table(nd() * 5)
def rlist(x: Nat) -> Nat:
    return rfirst(0) if x == 0 else rnext(rlist(x - 1))
@table(ne)
def rci(x: Nat) -> Nat:
    v = rlist(x // 5) % 67108864 + x % 5
    return v + 67108864 * (eL(v) % 512)
def rcn0s(f: Nat, g: Nat, x: Nat) -> Nat:
    return x if f == 0 else x if x == ne else x if rci(x) // 67108864 % 8 == g else rcn0s(f - 1, g, x + 1)
def rcn0(f: Nat, g: Nat, y: Nat) -> Nat:
    x = rcn0s(8000, g, y)
    return 0 if f == 0 else rcn0(f - 1, g + 1, 0) if x == ne else rci(x) % 34359738368 + 34359738368 * (x * 8 + g) if rci(x) // 67108864 % 8 == g else rcn0(f - 1, g, x)
@table(ne)
def rc0(x: Nat) -> Nat:
    return rcn0(9 * ne, 0, 0) if x == 0 else rcn0(9 * ne, rc0(x - 1) // 34359738368 % 8, rc0(x - 1) // 274877906944 + 1)
def rcn1s(f: Nat, g: Nat, x: Nat) -> Nat:
    return x if f == 0 else x if x == ne else x if rc0(x) // 536870912 % 8 == g else rcn1s(f - 1, g, x + 1)
def rcn1(f: Nat, g: Nat, y: Nat) -> Nat:
    x = rcn1s(8000, g, y)
    return 0 if f == 0 else rcn1(f - 1, g + 1, 0) if x == ne else rc0(x) % 34359738368 + 34359738368 * (x * 8 + g) if rc0(x) // 536870912 % 8 == g else rcn1(f - 1, g, x)
@table(ne)
def rc1(x: Nat) -> Nat:
    return rcn1(9 * ne, 0, 0) if x == 0 else rcn1(9 * ne, rc1(x - 1) // 34359738368 % 8, rc1(x - 1) // 274877906944 + 1)
def rcn2s(f: Nat, g: Nat, x: Nat) -> Nat:
    return x if f == 0 else x if x == ne else x if rc1(x) // 4294967296 % 8 == g else rcn2s(f - 1, g, x + 1)
def rcn2(f: Nat, g: Nat, y: Nat) -> Nat:
    x = rcn2s(8000, g, y)
    return 0 if f == 0 else rcn2(f - 1, g + 1, 0) if x == ne else rc1(x) % 34359738368 + 34359738368 * (x * 8 + g) if rc1(x) // 4294967296 % 8 == g else rcn2(f - 1, g, x)
@table(ne)
def rc2(x: Nat) -> Nat:
    return rcn2(9 * ne, 0, 0) if x == 0 else rcn2(9 * ne, rc2(x - 1) // 34359738368 % 8, rc2(x - 1) // 274877906944 + 1)
@table(ne)
def rcj3(x: Nat) -> Nat:
    v = rc2(x) % 67108864
    return v + 67108864 * (eL(v) // 512 % 512)
def rcn3s(f: Nat, g: Nat, x: Nat) -> Nat:
    return x if f == 0 else x if x == ne else x if rcj3(x) // 67108864 % 8 == g else rcn3s(f - 1, g, x + 1)
def rcn3(f: Nat, g: Nat, y: Nat) -> Nat:
    x = rcn3s(8000, g, y)
    return 0 if f == 0 else rcn3(f - 1, g + 1, 0) if x == ne else rcj3(x) % 34359738368 + 34359738368 * (x * 8 + g) if rcj3(x) // 67108864 % 8 == g else rcn3(f - 1, g, x)
@table(ne)
def rc3(x: Nat) -> Nat:
    return rcn3(9 * ne, 0, 0) if x == 0 else rcn3(9 * ne, rc3(x - 1) // 34359738368 % 8, rc3(x - 1) // 274877906944 + 1)
def rcn4s(f: Nat, g: Nat, x: Nat) -> Nat:
    return x if f == 0 else x if x == ne else x if rc3(x) // 536870912 % 8 == g else rcn4s(f - 1, g, x + 1)
def rcn4(f: Nat, g: Nat, y: Nat) -> Nat:
    x = rcn4s(8000, g, y)
    return 0 if f == 0 else rcn4(f - 1, g + 1, 0) if x == ne else rc3(x) % 34359738368 + 34359738368 * (x * 8 + g) if rc3(x) // 536870912 % 8 == g else rcn4(f - 1, g, x)
@table(ne)
def rc4(x: Nat) -> Nat:
    return rcn4(9 * ne, 0, 0) if x == 0 else rcn4(9 * ne, rc4(x - 1) // 34359738368 % 8, rc4(x - 1) // 274877906944 + 1)
def rcn5s(f: Nat, g: Nat, x: Nat) -> Nat:
    return x if f == 0 else x if x == ne else x if rc4(x) // 4294967296 % 8 == g else rcn5s(f - 1, g, x + 1)
def rcn5(f: Nat, g: Nat, y: Nat) -> Nat:
    x = rcn5s(8000, g, y)
    return 0 if f == 0 else rcn5(f - 1, g + 1, 0) if x == ne else rc4(x) % 34359738368 + 34359738368 * (x * 8 + g) if rc4(x) // 4294967296 % 8 == g else rcn5(f - 1, g, x)
@table(ne)
def rc5(x: Nat) -> Nat:
    return rcn5(9 * ne, 0, 0) if x == 0 else rcn5(9 * ne, rc5(x - 1) // 34359738368 % 8, rc5(x - 1) // 274877906944 + 1)
def ed(e: Nat) -> Nat:
    return rc5(e) % 67108864
@table(ne)
def rkey(e: Nat) -> Nat:
    return eL(ed(e)) * ns4() + eK(ed(e))
@table(ne)
def epq(e: Nat) -> Nat:
    return so(ed(e) % 25 // 5, dS(ed(e) // 25, 0)) * mu + so(ed(e) % 25 % 5, dS(ed(e) // 25, 1))
assert all(ed(e) < ne and (e == 0 or rkey(e - 1) < rkey(e) or (rkey(e - 1) == rkey(e) and epq(e - 1) < epq(e))) for e in range(ne))
assert all(dS(d, 0) < nst() and dS(d, 1) < nst() and (sum(uod(so(a, dS(d, 0))) for a in range(5)) + sum(uod(so(a, dS(d, 1))) for a in range(5))) % 2 == 0 for d in range(nd()))
assert all(so(a, I) < mu and sub(I, a) < ns4() and all(s4(i, sub(I, a)) == so(i if i < a else i + 1, I) for i in range(4)) for I in range(nst()) for a in range(5))
def cod(K: Nat) -> Nat:
    return sum(s4(i, K) * 128 ** i for i in range(4))
assert all((K == 0 or cod(K - 1) < cod(K)) and all(s4(i, K) < mu and all(s4(j, K) < s4(i, K) for j in range(i)) for i in range(4)) for K in range(ns4()))
@table(ne)
def rst(e: Nat) -> Nat:
    return 0 if e == 0 else rst(e - 1) if rkey(e - 1) == rkey(e) else e
@table(4, ne)
def ev(k: Nat, e: Nat) -> Nat:
    return dV(ed(e) // 25, k) + (0 if dV(ed(e) // 25, k) == 0 or (ed(e) % 25 // 5 + ed(e) % 25 % 5) % 2 == 0 else 2 * (dV(ed(e) // 25, k) % 2)) - (0 if (ed(e) % 25 // 5 + ed(e) % 25 % 5) % 2 == 0 else 1)
def trm(v: Nat, w: Nat) -> Nat:
    return (v + 1) // 2 * (w if v % 2 == 0 else 77309411328 - w)
@table(mu * mu)
def usw(a: Nat) -> Nat:
    return a % mu * mu + a // mu
def uWm(o: Nat, a: Nat, c: Nat, b: Nat) -> Nat:
    return uW(a, b) if o == 0 else 38654705665 if b == c else 38654705664
def usg(o: Nat, l: Nat, a: Nat, b: Nat, s: Nat, c: Nat) -> Real:
    def one(v: Nat, i: Nat) -> Nat:
        return 0 if v == 0 else trm(v, uWm(o, a, b, epq(s + i))) * (1 if i == c else 2)
    return real(sum(one(ev(l, s + i), i) for i in range(c + 1))) - real(38654705664 * sum((ev(l, s + i) + 1) // 2 * (1 if i == c else 2) for i in range(c + 1)))
def uQ(o: Nat, k: Nat, l: Nat) -> Real:
    return sum(0 if ev(k, e) == 0 else zig(ev(k, e)) * usg(o, l, epq(e), usw(epq(e)), rst(e), e - rst(e)) for e in range(ne))
@table(4, 4)
def uS(k: Nat, l: Nat) -> Real:
    return sum(0 if ev(k, e) == 0 or ev(l, e) == 0 else zig(ev(k, e)) * zig(ev(l, e)) for e in range(ne))
assert all(0 < uS(k, k) and uS(k, k) == 5 * uQ(1, k, k) for k in range(4))
@table(4, 4)
def uH(k: Nat, l: Nat) -> Real:
    return uQ(0, k, l) * (25 / 536870912)
assert all(abs(enuc - uE(k)) < 100 and show(uH(k, k) / uS(k, k) + enuc + 0.00067) < 0 and psd(k + 1, lambda i, j: (uE(k) - enuc - 0.00067) * uS(i, j) - uH(i, j) - (real(1) if i == j else real(0))) for k in range(4))

assert all(ELo(k) < 0 for k in range(4))
assert -76.619 < show(sum(ELo(k) for k in range(4)) / 4)
assert show(sum(uE(k) for k in range(4)) / 4) < -76.17
```

## Proof

Comments that start with `-->` or `/->` are Lean's own output: what is new in the first goal and its hypotheses before the next tactic, apart from very long entries. In them, … is a subterm that hasn't changed since that goal or hypothesis was last shown.

```lean
-- Left out here: 1263 repetitive declarations (quad, quad_add, quad_sub, …, suml).
section
noncomputable section
namespace H4
open QM Finset Numerics
macro "sring" : tactic => `(tactic| ((repeat (beta_reduce; (with_reducible apply Finset.sum_congr rfl); intro _ _)); ring))
macro "ssring" : tactic => `(tactic| (simp only [Finset.mul_sum, Finset.sum_mul, Finset.sum_div, ← Finset.sum_add_distrib, ← Finset.sum_sub_distrib, ← Finset.sum_neg_distrib] <;> sring))

variable {n m l : ℕ} {A A' : ℕ → ℕ → ℝ} {x y : ℕ → ℝ}
theorem quad_bil : quad n A x = bil n n A x x := rfl
theorem bil_congr (h : ∀ i < n, ∀ j < m, A i j = A' i j) (x y) : bil n m A x y = bil n m A' x y :=
  sumc fun i hi => sumc fun j hj => by rw [h i hi j hj]
theorem bil_vec {x' y'} (h : ∀ i < n, x i = x' i) (h' : ∀ j < m, y j = y' j) : bil n m A x y = bil n m A x' y' :=
  sumc fun i hi => sumc fun j hj => by rw [h i hi, h' j hj]
theorem bil_add : bil n m (fun i j => A i j + A' i j) x y = bil n m A x y + bil n m A' x y := by unfold bil; ssring
theorem bil_sub : bil n m (fun i j => A i j - A' i j) x y = bil n m A x y - bil n m A' x y := by unfold bil; ssring
theorem bil_mul (c : ℝ) : bil n m (fun i j => c * A i j) x y = c * bil n m A x y := by unfold bil; ssring
theorem bil_div (c : ℝ) : bil n m (fun i j => A i j / c) x y = bil n m A x y / c := by unfold bil; ssring
theorem bil_sum (F : ℕ → ℕ → ℕ → ℝ) : bil n m (fun i j => ∑ k ∈ range l, F k i j) x y = ∑ k ∈ range l, bil n m (F k) x y := by
  simp only [bil, mul_sum, sum_mul]; rw [sum_comm_cycle]
theorem bil_tr (A : ℕ → ℕ → ℝ) : bil n m (fun i j => A j i) x y = bil m n A y x := by unfold bil; rw [sum_comm]; sring
theorem bil_vm : bil n m A x y = dot m (vm n x A) y := by simp only [bil, dot, vm, sum_mul]; rw [sum_comm]
theorem dot_comm : dot n x y = dot n y x := by unfold dot; sring
theorem bil_mm (X Y : ℕ → ℕ → ℝ) : bil n m (fun i j => ∑ k ∈ range l, X i k * Y j k) x y = dot l (vm n x X) (vm m y Y) := by
  rw [bil_sum]; simp only [bil, dot, vm, sum_mul_sum]; /-> ⊢ ∑ k ∈ range l, ∑ x_1 ∈ range n, ∑ x_2 ∈ range m, x x_1 * (X x_1 k * Y x_2 k) * y x_2 = ∑ i ∈ range l, ∑ i_1 ∈ range n, ∑ j ∈ range m, x i_1 * X i_1 i * (y j * Y j i) -/ sring
theorem bil_diag (d : ℕ → ℝ) : bil n n (fun i j => if i = j then d i else 0) x x = ∑ i ∈ range n, d i * x i ^ 2 := quad_diagonal d x
theorem bil_of_mm {X Y : ℕ → ℕ → ℝ} (h : ∀ i < n, ∀ j < m, A i j = ∑ k ∈ range l, X i k * Y j k) (x y) :
    bil n m A x y = dot l (vm n x X) (vm m y Y) := by rw [bil_congr h, bil_mm]
theorem psd_bil (h : psd n A) (x) : 0 ≤ bil n n A x x := h x

theorem surj_pd {ε : ℝ} (hε : 0 < ε) (h : ∀ x, ε * ∑ i ∈ range n, x i ^ 2 ≤ bil n n A x x) (y : ℕ → ℝ) :
    ∃ x, ∀ j < n, vm n x A j = y j := by
  let M : Matrix (Fin n) (Fin n) ℝ := Matrix.of fun i j => A i j
  let e (v : Fin n → ℝ) (i : ℕ) : ℝ := if h : i < n then v ⟨i, h⟩ else 0
  have k (v) (j : Fin n) : vm n (e v) A j = M.vecMulLinear v j := by
    simp [vm, sum_range, e, M, Matrix.vecMul, dotProduct, Matrix.mulVec, mul_comm]
  have inj : Function.Injective M.vecMulLinear := by
    rw [injective_iff_map_eq_zero]; intro v hv
    --> v : Fin n → ℝ;  hv : M.vecMulLinear v = 0  ⊢ v = 0
    have := h (e v)
    --> this : ε * ∑ i ∈ range n, e v i ^ 2 ≤ bil n n A (e v) (e v)
    simp only [bil_vm, dot, sum_range, k, hv, Pi.zero_apply, zero_mul, sum_const_zero] at this
    --> this : ε * ∑ i, e v ↑i ^ 2 ≤ 0
    have z : ∑ i : Fin n, e v i ^ 2 = 0 := le_antisymm (by nlinarith) (by positivity)
    ext i; /-> i : Fin n  ⊢ v i = 0 i -/ simpa [e] using (sum_eq_zero_iff_of_nonneg fun i _ => sq_nonneg _).1 z i (mem_univ _)
  obtain ⟨v, hv⟩ := LinearMap.surjective_of_injective inj fun j => y j
  --> v : Fin n → ℝ;  hv : M.vecMulLinear v = fun j => y ↑j
  exact ⟨e v, fun j hj => by rw [k v ⟨j, hj⟩, hv]⟩

section
variable {E : Type*} [AddCommGroup E] [Module ℝ E]
def lc (n : ℕ) (x : ℕ → ℝ) (g : ℕ → E) : E := ∑ i ∈ range n, x i • g i
variable (B : E →ₗ[ℝ] E →ₗ[ℝ] ℝ) {g g' : ℕ → E}
theorem lc_l (u) : B (lc n x g) u = ∑ i ∈ range n, x i * B (g i) u := by simp [lc]
theorem lc_r (u) : B u (lc n x g) = ∑ i ∈ range n, x i * B u (g i) := by simp [lc]
theorem bil_form (h : ∀ i < n, ∀ j < m, A i j = B (g i) (g' j)) (x y) : bil n m A x y = B (lc n x g) (lc m y g') := by
  rw [bil_congr h, lc_l]; simp only [lc_r, bil]; /-> ⊢ ∑ x_1 ∈ range n, ∑ x_2 ∈ range m, x x_1 * (B (g x_1)) (g' x_2) * y x_2 = ∑ x_1 ∈ range n, x x_1 * ∑ i ∈ range m, y i * (B (g x_1)) (g' i) -/ ssring
theorem vm_form (h : ∀ i < n, ∀ j < m, A i j = B (g i) (g' j)) (x) : ∀ j < m, vm n x A j = B (lc n x g) (g' j) := by
  intro j hj; rw [lc_l]; /-> j : ℕ;  hj : j < m  ⊢ vm n x A j = ∑ i ∈ range n, x i * (B (g i)) (g' j) -/ exact sumc fun i hi => by rw [h i hi j hj]
theorem lc_lc : lc n x (fun i => lc m (A i) g) = lc m (vm n x A) g := by
  simp only [lc, vm, smul_sum, sum_smul, smul_smul]; /-> ⊢ ∑ i ∈ range n, ∑ x_1 ∈ range m, (x i * A i x_1) • g x_1 = ∑ i ∈ range m, ∑ i_1 ∈ range n, (x i_1 * A i_1 i) • g i -/ rw [sum_comm]
theorem lc_congr (h : ∀ i < n, x i = y i) : lc n x g = lc n y g := sumc fun i hi => by rw [h i hi]
end

theorem sum_pick {k : ℕ} (hk : k < n) (c : ℝ) (f : ℕ → ℝ) : ∑ i ∈ range n, (if k = i then c else 0) * f i = c * f k := by
  simp [hk]

theorem posK_sum {ι : Type*} {K L : ι → ι → ℝ} (hK : PosKernel K) (hL : PosKernel L) (s : Finset ι) :
    0 ≤ ∑ a ∈ s, ∑ b ∈ s, K a b * L a b := by
  simpa using (hK.mul hL).sum_nonneg s (fun _ => 1) id
theorem posK_inner {ι E : Type*} [SeminormedAddCommGroup E] [InnerProductSpace ℝ E] (u : ι → E) :
    PosKernel fun a b => inner ℝ (u a) (u b) := by
  refine ⟨fun _ _ => real_inner_comm _ _, fun n c x => ?_⟩
  refine (real_inner_self_nonneg (x := ∑ i, c i • u (x i))).trans_eq ?_
  rw [sum_inner]; simp only [inner_sum, real_inner_smul_left, real_inner_smul_right]
  exact sum_congr rfl fun _ _ => sum_congr rfl fun _ _ => by ring
theorem posK_idx {ι : Type*} (h : psd n A) (hs : ∀ a b, A a b = A b a) (e : ι → ℕ) (he : ∀ a, e a < n) :
    PosKernel fun a b => A (e a) (e b) :=
  ⟨fun _ _ => hs _ _, fun _ c x => psd_reindex h univ (fun i => e (x i)) (fun _ _ => he _) c⟩
end H4
end
end

-- Module Gs
section
noncomputable section
namespace H4
open QM Finset Numerics Real

def cl (w : ℝ) (P x : Space) : ℝ := (√π * √w)⁻¹ ^ 3 * exp (-w⁻¹ * ‖x - P‖ ^ 2)
variable {w v b : ℝ} {P Q : Space}
@[fun_prop] theorem trial_cl (hw : 0 < w) : Trial (cl w P) := by unfold cl; /-> ⊢ Trial fun x => (√π * √w)⁻¹ ^ 3 * rexp (-w⁻¹ * ‖x - P‖ ^ 2) -/ fun_prop (disch := positivity)
theorem nsq (x y : Space) : ‖x - y‖ ^ 2 = ∑ k, (x k - y k) ^ 2 := by simp [EuclideanSpace.norm_sq_eq]
theorem p32_eq {x : ℝ} (h : 0 ≤ x) : p32 x = √x ^ 3 := by rw [p32, pow_succ, sq_sqrt h]
theorem cl_h (x) : cl w P x = (√π * √w)⁻¹ ^ 3 * hermiteGauss w⁻¹ 0 (P - x) := by rw [hermiteGauss_zero, cl, norm_sub_rev]
theorem cl_g (x) : cl w P x = (√π * √w)⁻¹ ^ 3 * gto w⁻¹ P 0 x := by simp [cl, gto]

theorem cl_gauss (hw : 0 < w) (hb : 0 ≤ b) : ∫ x, exp (-b * ‖x - Q‖ ^ 2) * cl w P x = cG b w (‖P - Q‖ ^ 2) := by
  simp only [cl_h, mul_left_comm (exp _), integral_const_mul]
  --> ⊢ (√π * √w)⁻¹ ^ 3 * ∫ (a : Space), rexp (-b * ‖a - Q‖ ^ 2) * hermiteGauss w⁻¹ 0 (P - a) = cG b w (‖P - Q‖ ^ 2)
  rw [hermiteGauss_gaussian (inv_pos.2 hw) hb, hermiteGauss_zero, cG, p32_eq (by positivity), ← mul_assoc, ← mul_pow,
    show π / (w⁻¹ + b) = π * w * (1 / (1 + b * w)) by field_simp, sqrt_mul (by positivity), sqrt_mul pi_pos.le]
  --> ⊢ ((√π * √w)⁻¹ * (√π * √w * √(1 / (1 + b * w)))) ^ 3 * rexp (-(w⁻¹ * b / (w⁻¹ + b)) * ‖P - Q‖ ^ 2) = √(1 / (1 + b * w)) ^ 3 * rexp (-(b / (1 + b * w)) * ‖P - Q‖ ^ 2)
  congr 2 <;> field_simp

theorem cC_eq (hw : 0 < w) {d : ℝ} : cC w d = 2 / √w / √π * boys 0 (d / w) := by
  unfold cC; split_ifs with h
  --> h : 3e-22 < d  ⊢ erf √(d / w) / √d = 2 / √w / √π * boys 0 (d / w)
  · have hd : 0 < d := lt_trans (by norm_num) h
    have := softCoulomb_eq_erf (1 / √w) (sqrt_pos.2 hd).ne'
    --> this : softCoulomb (1 / √w) √d = erf (1 / √w * √d) / √d
    rw [softCoulomb_eq_boys, div_pow, sq_sqrt hw.le, sq_sqrt hd.le] at this
    --> this : 2 * (1 / √w) / √π * boys 0 (1 ^ 2 / w * d) = erf (1 / √w * √d) / √d
    rw [sqrt_div hd.le]; /-> ⊢ erf (√d / √w) / √d = 2 / √w / √π * boys 0 (d / w) -/ convert this.symm using 2 <;> ring
  --> h : ¬3e-22 < d  ⊢ 2 / √w / √π * boys 0 (d / w) = 2 / √w / √π * boys 0 (d / w)
  · rfl

theorem nrm_eq (hw : 0 < w) : (√π * √w)⁻¹ ^ 3 = 1 / (π * w) / √w / √π := by
  rw [pow_succ, inv_pow, mul_pow, sq_sqrt hw.le, sq_sqrt pi_pos.le]; /-> ⊢ (π * w)⁻¹ * (√π * √w)⁻¹ = 1 / (π * w) / √w / √π -/ field_simp

theorem cl_coul (hw : 0 < w) : ∫ x, 1 / ‖x - Q‖ * cl w P x = cC w (‖P - Q‖ ^ 2) := by
  simp only [cl_h, mul_left_comm ((1 : ℝ) / _), integral_const_mul]
  --> ⊢ (√π * √w)⁻¹ ^ 3 * ∫ (a : Space), 1 / ‖a - Q‖ * hermiteGauss w⁻¹ 0 (P - a) = cC w (‖P - Q‖ ^ 2)
  rw [hermiteGauss_coulomb (inv_pos.2 hw), show (0 : Fin 3 → ℕ) = ![0, 0, 0] by decide, hermiteCoulomb_zero, cC_eq hw, nsq,
    Fin.sum_univ_three, nrm_eq hw]
  --> ⊢ 1 / (π * w) / √w / √π * (2 * π / w⁻¹ * ((-2 * w⁻¹) ^ 0 * boys 0 (w⁻¹ * ((P - Q).ofLp 0 ^ 2 + (P - Q).ofLp 1 ^ 2 + (P - Q).ofLp 2 ^ 2)))) = 2 / √w / √π * boys 0 (((P.ofLp 0 - Q.ofLp 0) ^ 2 + (P.ofLp 1 - Q.ofLp 1) ^ 2 + (P.ofLp 2 - Q.ofLp 2) ^ 2) / w)
  simp only [PiLp.sub_apply]; /-> ⊢ 1 / (π * w) / √w / √π * (2 * π / w⁻¹ * ((-2 * w⁻¹) ^ 0 * boys 0 (w⁻¹ * …))) = 2 / √w / √π * boys 0 (((P.ofLp 0 - Q.ofLp 0) ^ 2 + (P.ofLp 1 - Q.ofLp 1) ^ 2 + (P.ofLp 2 - Q.ofLp 2) ^ 2) / w) -/ field_simp

theorem cl_r (hw : 0 < w) : ∫ x, ‖x - Q‖ * cl w P x = cR w (‖P - Q‖ ^ 2) := by
  have hp := inv_pos.2 hw
  --> hp : 0 < w⁻¹
  have I (l) : Integrable fun x => 1 / ‖x - Q‖ * (gto 0 Q l x * gto w⁻¹ P 0 x) := by
    have : Trial (gto w⁻¹ P 0) := by fun_prop (disch := assumption)
    simp only [gto.eq_1 0, neg_zero, zero_mul, exp_zero, mul_one, Fin.prod_univ_three]; /-> ⊢ Integrable (fun x => 1 / ‖x - Q‖ * ((x.ofLp 0 - Q.ofLp 0) ^ l 0 * (x.ofLp 1 - Q.ofLp 1) ^ l 1 * (x.ofLp 2 - Q.ofLp 2) ^ l 2 * gto w⁻¹ P 0 x)) volume -/ fun_prop
  have e (x) : ‖x - Q‖ * cl w P x = (√π * √w)⁻¹ ^ 3 * ∑ k : Fin 3, 1 / ‖x - Q‖ * (gto 0 Q (Pi.single k 2) x * gto w⁻¹ P 0 x) := by
    have : ∑ k : Fin 3, gto 0 Q (Pi.single k 2) x = ‖x - Q‖ ^ 2 := by simp [gto, nsq, Fin.sum_univ_three, Fin.prod_univ_three]
    rw [← mul_sum, ← sum_mul, this, cl_g]
    --> ⊢ ‖x - Q‖ * ((√π * √w)⁻¹ ^ 3 * gto w⁻¹ P 0 x) = (√π * √w)⁻¹ ^ 3 * (1 / ‖x - Q‖ * (‖x - Q‖ ^ 2 * gto w⁻¹ P 0 x))
    by_cases h : ‖x - Q‖ = 0
    --> h : ‖x - Q‖ = 0
    · simp [h]
    --> h : ¬‖x - Q‖ = 0
    · field_simp
  simp only [e]
  --> ⊢ ∫ (x : Space), (√π * √w)⁻¹ ^ 3 * ∑ k, 1 / ‖x - Q‖ * (gto 0 Q (Pi.single k 2) x * gto w⁻¹ P 0 x) = cR w (‖P - Q‖ ^ 2)
  rw [integral_const_mul, integral_finsetSum _ fun k _ => I _]
  --> ⊢ (√π * √w)⁻¹ ^ 3 * ∑ i, ∫ (a : Space), 1 / ‖a - Q‖ * (gto 0 Q (Pi.single i 2) a * gto w⁻¹ P 0 a) = cR w (‖P - Q‖ ^ 2)
  simp only [gto_coulomb (show 0 < 0 + w⁻¹ by simpa)]
  --> ⊢ ((√π * √w)⁻¹ ^ 3 * ∑ x, 2 * π / (0 + w⁻¹) * hermiteSum 0 Q (Pi.single x 2) w⁻¹ P 0 fun t => hermiteCoulomb 0 (0 + w⁻¹) t (productCentre 0 Q w⁻¹ P - Q)) = cR w (‖P - Q‖ ^ 2)
  have pc : productCentre 0 Q w⁻¹ P = P := by ext k; simp [productCentre]; /-> k : Fin 3  ⊢ w⁻¹ * P.ofLp k * w = P.ofLp k -/ field_simp
  have hd : (P - Q) 0 ^ 2 + (P - Q) 1 ^ 2 + (P - Q) 2 ^ 2 = ‖P - Q‖ ^ 2 := by simp [nsq, Fin.sum_univ_three]
  rw [nrm_eq hw, cR, cC_eq hw]
  --> ⊢ (1 / (π * w) / √w / √π * …) = (‖P - Q‖ ^ 2 + w / 2) * (2 / √w / √π * boys 0 (‖P - Q‖ ^ 2 / w)) + √w / √π * rexp (-(‖P - Q‖ ^ 2 / w))
  simp only [pc, hermiteCoulomb_eq_sum, hd, zero_add, inv_mul_eq_div]
  --> ⊢ (1 / (π * w) / √w / √π * ∑ x, 2 * π / w⁻¹ * hermiteSum 0 Q (Pi.single x 2) w⁻¹ P 0 fun t => ∑ x ∈ range (t 0 + 1), qm_gauss_coefficient (t 0) x ((P - Q).ofLp 0) * ∑ x_1 ∈ range (t 1 + 1), qm_gauss_coefficient (t 1) x_1 ((P - Q).ofLp 1) * ∑ x_2 ∈ range (t 2 + 1), qm_gauss_coefficient (t 2) x_2 ((P - Q).ofLp 2) * ((-2 * w⁻¹) ^ (x + x_1 + x_2) * boys (x + x_1 + x_2) (‖P - Q‖ ^ 2 / w))) = …
  have b0 := boys_succ 0 (‖P - Q‖ ^ 2 / w)
  --> b0 : (2 * ↑0 + 1) * boys 0 (‖P - Q‖ ^ 2 / w) = 2 * (‖P - Q‖ ^ 2 / w) * boys (0 + 1) (‖P - Q‖ ^ 2 / w) + rexp (-(‖P - Q‖ ^ 2 / w))
  have b1 := boys_succ 1 (‖P - Q‖ ^ 2 / w)
  --> b1 : (2 * ↑1 + 1) * boys 1 (‖P - Q‖ ^ 2 / w) = 2 * (‖P - Q‖ ^ 2 / w) * boys (1 + 1) (‖P - Q‖ ^ 2 / w) + rexp (-(‖P - Q‖ ^ 2 / w))
  have q0 (A B : ℝ) : qm_product 0 A 0 w⁻¹ B 0 0 = 1 := by simp [qm_product, qm_expansion]
  have q1 (A B : ℝ) : qm_product 0 A 2 w⁻¹ B 0 0 = (B - A) ^ 2 + w / 2 := by simp [qm_product, qm_expansion]; /-> ⊢ w⁻¹ * (B - A) * w * (w⁻¹ * (B - A) * w) + w * 2⁻¹ = (B - A) ^ 2 + w / 2 -/ field_simp
  have q2 (A B : ℝ) : qm_product 0 A 2 w⁻¹ B 0 1 = (B - A) * w := by simp [qm_product, qm_expansion]; field_simp; /-> ⊢ (B - A) * (1 + 1) = 2 * (B - A) -/ ring
  have q3 (A B : ℝ) : qm_product 0 A 2 w⁻¹ B 0 2 = w ^ 2 / 4 := by simp [qm_product, qm_expansion]; /-> ⊢ w * 2⁻¹ * (w * 2⁻¹) = w ^ 2 / 4 -/ ring
  have c (x : ℝ) : qm_gauss_coefficient 0 0 x = 1 ∧ qm_gauss_coefficient 1 0 x = 0 ∧ qm_gauss_coefficient 1 1 x = x ∧
    qm_gauss_coefficient 2 0 x = 0 ∧ qm_gauss_coefficient 2 1 x = 1 ∧ qm_gauss_coefficient 2 2 x = x * x := by simp [qm_gauss_coefficient]
  simp only [Fin.sum_univ_three, hermiteSum, Pi.single_apply, Fin.reduceEq, if_true, if_false, Pi.zero_apply, Matrix.cons_val, Nat.reduceAdd]
  simp only [sum_range_succ, sum_range_zero, q0, q1, q2, q3, c]
  simp only [Nat.reduceAdd, PiLp.sub_apply]
  simp only [Nat.reduceAdd, Nat.cast_zero, Nat.cast_one] at b0 b1
  --> b0 : (2 * 0 + 1) * boys 0 (‖P - Q‖ ^ 2 / w) = 2 * (‖P - Q‖ ^ 2 / w) * boys 1 (‖P - Q‖ ^ 2 / w) + rexp (-(‖P - Q‖ ^ 2 / w))
  --> b1 : (2 * 1 + 1) * boys 1 (‖P - Q‖ ^ 2 / w) = 2 * (‖P - Q‖ ^ 2 / w) * boys 2 (‖P - Q‖ ^ 2 / w) + rexp (-(‖P - Q‖ ^ 2 / w))
  --> ⊢ (long)
  generalize boys 0 _ = B0 at *; generalize boys 1 _ = B1 at *; generalize boys 2 _ = B2 at *; generalize exp _ = X at *
  --> B0 B1 B2 X : ℝ;  b0 : (2 * 0 + 1) * B0 = 2 * (‖P - Q‖ ^ 2 / w) * B1 + X
  --> b1 : (2 * 1 + 1) * B1 = 2 * (‖P - Q‖ ^ 2 / w) * B2 + X  ⊢ (long)
  rw [show √w / √π = w / √w / √π by rw [div_sqrt]]
  simp only [PiLp.sub_apply] at hd; rw [← hd] at b0 b1 ⊢
  --> hd : (P.ofLp 0 - Q.ofLp 0) ^ 2 + (P.ofLp 1 - Q.ofLp 1) ^ 2 + (P.ofLp 2 - Q.ofLp 2) ^ 2 = ‖P - Q‖ ^ 2
  --> b0 : (2 * 0 + 1) * B0 = 2 * (((P.ofLp 0 - Q.ofLp 0) ^ 2 + (P.ofLp 1 - Q.ofLp 1) ^ 2 + (P.ofLp 2 - Q.ofLp 2) ^ 2) / w) * B1 + X
  --> b1 : (2 * 1 + 1) * B1 = 2 * (((P.ofLp 0 - Q.ofLp 0) ^ 2 + (P.ofLp 1 - Q.ofLp 1) ^ 2 + (P.ofLp 2 - Q.ofLp 2) ^ 2) / w) * B2 + X
  --> ⊢ (long)
  linear_combination (norm := (field_simp; ring)) (-(w / √w / √π)) * b1 + 2 * (w / √w / √π) * b0

theorem cl_two (hw : 0 < w) (hv : 0 < v) {K : Space → ℝ} (hK : Weight K) :
    ∫ x, ∫ y, cl w P x * cl v Q y * K (x - y) = ∫ x, K (x - Q) * cl (w + v) P x := by
  have e (x y) : cl w P x * cl v Q y * K (x - y) = ((√π * √w)⁻¹ ^ 3 * (√π * √v)⁻¹ ^ 3) *
    (hermiteGauss w⁻¹ 0 (P - x) * hermiteGauss v⁻¹ 0 (Q - y) * K (x - y)) := by simp only [cl_h]; /-> ⊢ (√π * √w)⁻¹ ^ 3 * hermiteGauss w⁻¹ 0 (P - x) * ((√π * √v)⁻¹ ^ 3 * hermiteGauss v⁻¹ 0 (Q - y)) * K (x - y) = … -/ ring
  simp only [e]; simp only [integral_const_mul (_ ^ 3 * _ ^ 3)]
  --> ⊢ (√π * √w)⁻¹ ^ 3 * (√π * √v)⁻¹ ^ 3 * ∫ (a : Space) (a_1 : Space), hermiteGauss w⁻¹ 0 (P - a) * hermiteGauss v⁻¹ 0 (Q - a_1) * K (a - a_1) = …
  rw [hermiteGauss_interaction (inv_pos.2 hw) (inv_pos.2 hv) hK, show w⁻¹ * v⁻¹ / (w⁻¹ + v⁻¹) = (w + v)⁻¹ by field_simp; /-> ⊢ w + v = v + w -/ ring,
    show π / (w⁻¹ + v⁻¹) = π * w * v / (w + v) by field_simp; ring, sqrt_div (by positivity), sqrt_mul (by positivity), sqrt_mul pi_pos.le]
  --> ⊢ (√π * √w)⁻¹ ^ 3 * (√π * √v)⁻¹ ^ 3 * ((-1) ^ (0 0 + 0 1 + 0 2) * (√π * √w * √v / √(w + v)) ^ 3 * ∫ (x : Space), K (x - Q) * hermiteGauss (w + v)⁻¹ (0 + 0) (P - x)) = …
  simp only [cl_h, mul_left_comm (K _), integral_const_mul, add_zero, Pi.zero_apply]
  --> ⊢ (√π * √w)⁻¹ ^ 3 * (√π * √v)⁻¹ ^ 3 * ((-1) ^ 0 * (√π * √w * √v / √(w + v)) ^ 3 * ∫ (x : Space), K (x - Q) * hermiteGauss (w + v)⁻¹ 0 (P - x)) = (√π * √(w + v))⁻¹ ^ 3 * ∫ (a : Space), K (a - Q) * hermiteGauss (w + v)⁻¹ 0 (P - a)
  field_simp

theorem cl_mul (hw : 0 < w) (hv : 0 < v) (x) :
    cl w P x * cl v Q x = cl (w + v) Q P * cl (w * v / (w + v)) (.toLp 2 fun k => (v * P k + w * Q k) / (w + v)) x := by
  unfold cl; rw [mul_mul_mul_comm, mul_mul_mul_comm _ (exp _), ← exp_add, ← exp_add, sqrt_div (by positivity), sqrt_mul hw.le]
  --> ⊢ (√π * √w)⁻¹ ^ 3 * (√π * √v)⁻¹ ^ 3 * rexp (-w⁻¹ * ‖x - P‖ ^ 2 + -v⁻¹ * ‖x - Q‖ ^ 2) = (√π * √(w + v))⁻¹ ^ 3 * (√π * (√w * √v / √(w + v)))⁻¹ ^ 3 * rexp (-(w + v)⁻¹ * ‖P - Q‖ ^ 2 + -(w * v / (w + v))⁻¹ * ‖x - WithLp.toLp 2 …‖ ^ 2)
  congr 1
  --> ⊢ (√π * √w)⁻¹ ^ 3 * (√π * √v)⁻¹ ^ 3 = (√π * √(w + v))⁻¹ ^ 3 * (√π * (√w * √v / √(w + v)))⁻¹ ^ 3
  · field_simp
  --> ⊢ rexp (-w⁻¹ * ‖x - P‖ ^ 2 + -v⁻¹ * ‖x - Q‖ ^ 2) = rexp (-(w + v)⁻¹ * ‖P - Q‖ ^ 2 + -(w * v / (w + v))⁻¹ * ‖x - WithLp.toLp 2 fun k => (v * P.ofLp k + w * Q.ofLp k) / (w + v)‖ ^ 2)
  · congr 1; simp only [nsq, Fin.sum_univ_three]; field_simp; ring

theorem cl_one (hw : 0 < w) : ∫ x, cl w P x = 1 := by simpa [cG, p32] using cl_gauss (P := P) (Q := P) hw le_rfl
theorem cl_ovl (hw : 0 < w) (hv : 0 < v) : ∫ x, cl w P x * cl v Q x = cl (w + v) Q P := by
  simp only [cl_mul hw hv, integral_const_mul]; /-> ⊢ cl (w + v) Q P * ∫ (a : Space), cl (w * v / (w + v)) (WithLp.toLp 2 fun k => (v * P.ofLp k + w * Q.ofLp k) / (w + v)) a = cl (w + v) Q P -/ rw [cl_one (by positivity), mul_one]
theorem cl_comm : cl w P Q = cl w Q P := by simp only [cl, norm_sub_rev]

def TF : Submodule ℝ (Space → ℝ) where
  carrier := {f | Trial f}
  zero_mem' := by show Trial fun _ : Space => (0 : ℝ); exact Test.trial ⟨contDiff_const, HasCompactSupport.zero⟩
  add_mem' {f g} (hf : Trial f) (hg : Trial g) := by show Trial fun x => f x + g x; fun_prop
  smul_mem' c f (hf : Trial f) := by show Trial fun x => c * f x; fun_prop
def Tf : Type := TF
instance : AddCommGroup Tf := inferInstanceAs (AddCommGroup TF)
instance : Module ℝ Tf := inferInstanceAs (Module ℝ TF)
def Tf.f (u : Tf) : Space → ℝ := Subtype.val u
def Tf.mk (f : Space → ℝ) (h : Trial f) : Tf := ⟨f, h⟩
@[fun_prop] theorem Tf.trial (u : Tf) : Trial u.f := Subtype.prop u
@[simp] theorem Tf.mk_f (f h) : (Tf.mk f h).f = f := rfl
theorem Tf.add_f (u v : Tf) : (u + v).f = fun x => u.f x + v.f x := rfl
theorem Tf.smul_f (c : ℝ) (u : Tf) : (c • u).f = fun x => c * u.f x := rfl
theorem Tf.lc_f (n c) (g : ℕ → Tf) (x) : (lc n c g).f x = ∑ i ∈ range n, c i * (g i).f x := by
  induction n with
  --> ⊢ (lc 0 c g).f x = ∑ i ∈ range 0, c i * (g i).f x
  | zero => rfl
  --> ih : (lc n c g).f x = ∑ i ∈ range n, c i * (g i).f x
  --> ⊢ (lc (n + 1) c g).f x = ∑ i ∈ range (n + 1), c i * (g i).f x
  | succ n ih => rw [sum_range_succ, ← ih, lc, sum_range_succ]; /-> ⊢ (∑ x ∈ range n, c x • g x + c n • g n).f x = (lc n c g).f x + c n * (g n).f x -/ rfl

def VF (V : Space → ℝ) (hV : Weight V) : Tf →ₗ[ℝ] Tf →ₗ[ℝ] ℝ :=
  LinearMap.mk₂ ℝ (fun u v => ∫ x, V x * (u.f x * v.f x))
    (fun a b c => by simp only [Tf.add_f, add_mul, mul_add]; /-> ⊢ ∫ (x : Space), V x * (a.f x * c.f x) + V x * (b.f x * c.f x) = (∫ (x : Space), V x * (a.f x * c.f x)) + ∫ (x : Space), V x * (b.f x * c.f x) -/ exact integral_add (by fun_prop) (by fun_prop))
    (fun a b c => by simp only [Tf.smul_f, smul_eq_mul, ← integral_const_mul]; congr 1; ext; /-> ⊢ V x✝ * (a * b.f x✝ * c.f x✝) = a * (V x✝ * (b.f x✝ * c.f x✝)) -/ ring)
    (fun a b c => by simp only [Tf.add_f, mul_add]; /-> ⊢ ∫ (x : Space), V x * (a.f x * b.f x) + V x * (a.f x * c.f x) = (∫ (x : Space), V x * (a.f x * b.f x)) + ∫ (x : Space), V x * (a.f x * c.f x) -/ exact integral_add (by fun_prop) (by fun_prop))
    (fun a b c => by simp only [Tf.smul_f, smul_eq_mul, ← integral_const_mul]; congr 1; ext; /-> ⊢ V x✝ * (b.f x✝ * (a * c.f x✝)) = a * (V x✝ * (b.f x✝ * c.f x✝)) -/ ring)
theorem VF_eq (V hV u v) : VF V hV u v = ∫ x, V x * (u.f x * v.f x) := rfl
theorem VF_comm (V hV u v) : VF V hV u v = VF V hV v u := by simp only [VF_eq, mul_comm]
def SF := VF (fun _ => 1) (by fun_prop)
theorem SF_eq (u v) : SF u v = ∫ x, u.f x * v.f x := by simp [SF, VF_eq]
theorem SF_comm (u v) : SF u v = SF v u := VF_comm ..
def KF : Tf →ₗ[ℝ] Tf →ₗ[ℝ] ℝ :=
  LinearMap.mk₂ ℝ (fun u v => form₁ (fun _ => 0) u.f v.f)
    (fun a b c => form₁_add (by fun_prop) a.trial b.trial c.trial)
    (fun a b c => form₁_const_mul a)
    (fun a b c => by simp only [form₁_comm (φ := a.f)]; /-> ⊢ form₁ (fun x => 0) (b + c).f a.f = form₁ (fun x => 0) b.f a.f + form₁ (fun x => 0) c.f a.f -/ exact form₁_add (by fun_prop) b.trial c.trial a.trial)
    (fun a b c => by simp only [form₁_comm (φ := b.f)]; /-> ⊢ form₁ (fun x => 0) (a • c).f b.f = a • form₁ (fun x => 0) c.f b.f -/ exact form₁_const_mul a)
theorem KF_comm (u v) : KF u v = KF v u := form₁_comm
theorem KF_eq (u v) : KF u v = ∑ k, (∫ x, pd (unit k) u.f x * pd (unit k) v.f x) / 2 := by
  exact (form₁_eq (V := fun _ => 0) (by fun_prop) u.trial v.trial).trans (by simp)
theorem KF_self (u) : KF u u = (∫ x, gradSq u.f x) / 2 := by
  exact (form₁_self (V := fun _ => 0) (by fun_prop) u.trial).trans (by simp)
theorem KF_nonneg (u) : 0 ≤ KF u u := by rw [KF_self]; unfold gradSq; /-> ⊢ 0 ≤ (∫ (x : Space), ∑ k, pd (unit k) u.f x ^ 2) / 2 -/ positivity

/-- `-Δ/2` of a cloud. -/
def tcl (w : ℝ) (P x : Space) : ℝ := (3 / w - 2 / w ^ 2 * ‖x - P‖ ^ 2) * cl w P x
def CL (w : ℝ) (P : Space) : Tf := if h : 0 < w then .mk (cl w P) (trial_cl h) else 0
theorem CL_f (hw : 0 < w) : (CL w P).f = cl w P := by simp [CL, hw]

theorem KF_CL (hw : 0 < w) (u : Tf) : KF (CL w P) u = ∫ x, tcl w P x * u.f x := by
  have hp := inv_pos.2 hw
  --> hp : 0 < w⁻¹
  have T : Trial (gto w⁻¹ P 0) := by fun_prop (disch := assumption)
  have T1 (k) : Trial (pd (unit k) (gto w⁻¹ P 0)) := by fun_prop (disch := assumption)
  have : CL w P = (√π * √w)⁻¹ ^ 3 • Tf.mk _ T := Subtype.ext ((CL_f hw).trans (funext cl_g))
  --> this : CL w P = (√π * √w)⁻¹ ^ 3 • Tf.mk (gto w⁻¹ P 0) T
  rw [this, map_smul, LinearMap.smul_apply, KF_eq]
  --> ⊢ (√π * √w)⁻¹ ^ 3 • ∑ k, (∫ (x : Space), pd (unit k) (Tf.mk (gto w⁻¹ P 0) T).f x * pd (unit k) u.f x) / 2 = ∫ (x : Space), tcl w P x * u.f x
  simp only [Tf.mk_f, by_parts (T1 _).tempered u.trial]
  --> ⊢ (√π * √w)⁻¹ ^ 3 • ∑ x, (-∫ (x_1 : Space), pd (unit x) (pd (unit x) (gto w⁻¹ P 0)) x_1 * u.f x_1) / 2 = ∫ (x : Space), tcl w P x * u.f x
  rw [← sum_div, sum_neg_distrib, ← integral_finsetSum _ fun k _ => by have := T1 k; fun_prop, ← integral_neg, ← integral_div, ← integral_smul]
  --> ⊢ ∫ (a : Space), (√π * √w)⁻¹ ^ 3 • ((-∑ i, pd (unit i) (pd (unit i) (gto w⁻¹ P 0)) a * u.f a) / 2) = ∫ (x : Space), tcl w P x * u.f x
  congr 1; ext x
  --> x : Space
  --> ⊢ (√π * √w)⁻¹ ^ 3 • ((-∑ i, pd (unit i) (pd (unit i) (gto w⁻¹ P 0)) x * u.f x) / 2) = tcl w P x * u.f x
  rw [← sum_mul, ← lap, lap_gto, tcl, cl_g]
  --> ⊢ (√π * √w)⁻¹ ^ 3 • (-((fun x => ∑ k, (↑(0 k) * (↑(0 k) - 1) * gto w⁻¹ P (Function.update 0 k (0 k - 2)) x - 2 * w⁻¹ * (2 * ↑(0 k) + 1) * gto w⁻¹ P 0 x + 4 * w⁻¹ ^ 2 * gto w⁻¹ P (Function.update 0 k (0 k + 2)) x)) x * u.f x) / 2) = (3 / w - 2 / w ^ 2 * ‖x - P‖ ^ 2) * ((√π * √w)⁻¹ ^ 3 * gto w⁻¹ P 0 x) * u.f x
  simp [gto, Fin.sum_univ_three, Fin.prod_univ_three, nsq, Function.update]; ring

theorem cl_deriv (hw : 0 < w) (x) : HasDerivAt (fun w => cl w P x) (-(1 / 2) * tcl w P x) w := by
  have h := ((((hasDerivAt_sqrt hw.ne').const_mul √π).fun_inv (by positivity)).fun_pow 3).fun_mul
    (((hasDerivAt_inv hw.ne').fun_neg.mul_const (‖x - P‖ ^ 2)).exp)
  --> h : HasDerivAt (fun i => (√π * √i)⁻¹ ^ 3 * rexp (-i⁻¹ * ‖x - P‖ ^ 2)) (↑3 * (√π * √w)⁻¹ ^ (3 - 1) * (-(√π * (1 / (2 * √w))) / (√π * √w) ^ 2) * rexp (-w⁻¹ * ‖x - P‖ ^ 2) + (√π * √w)⁻¹ ^ 3 * (rexp (-w⁻¹ * ‖x - P‖ ^ 2) * (- -(w ^ 2)⁻¹ * ‖x - P‖ ^ 2))) w
  refine h.congr_deriv ?_
  --> ⊢ ↑3 * (√π * √w)⁻¹ ^ (3 - 1) * (-(√π * (1 / (2 * √w))) / (√π * √w) ^ 2) * rexp (-w⁻¹ * ‖x - P‖ ^ 2) + (√π * √w)⁻¹ ^ 3 * (rexp (-w⁻¹ * ‖x - P‖ ^ 2) * (- -(w ^ 2)⁻¹ * ‖x - P‖ ^ 2)) = -(1 / 2) * tcl w P x
  unfold tcl cl; generalize exp _ = X
  --> X : ℝ
  --> ⊢ … * X + (√π * √w)⁻¹ ^ 3 * (X * (- -(w ^ 2)⁻¹ * ‖x - P‖ ^ 2)) = -(1 / 2) * ((3 / w - 2 / w ^ 2 * ‖x - P‖ ^ 2) * ((√π * √w)⁻¹ ^ 3 * X))
  obtain ⟨s, hs, rfl⟩ : ∃ s > 0, w = s ^ 2 := ⟨√w, by positivity, (sq_sqrt hw.le).symm⟩
  --> ⊢ ↑3 * (√π * √(s ^ 2))⁻¹ ^ (3 - 1) * (-(√π * (1 / (2 * √(s ^ 2)))) / (√π * √(s ^ 2)) ^ 2) * X + (√π * √(s ^ 2))⁻¹ ^ 3 * (X * (- -((s ^ 2) ^ 2)⁻¹ * ‖x - P‖ ^ 2)) = -(1 / 2) * ((3 / s ^ 2 - 2 / (s ^ 2) ^ 2 * ‖x - P‖ ^ 2) * ((√π * √(s ^ 2))⁻¹ ^ 3 * X))
  rw [sqrt_sq hs.le]; norm_num; field_simp; /-> ⊢ X * (-(3 * s ^ 2) + 2 * ‖x - P‖ ^ 2) = -(X * (3 * s ^ 2 - 2 * ‖x - P‖ ^ 2)) -/ ring

theorem cl_le (hv : 0 < v) (h : v ≤ w) (x) : |cl w P x| ≤ (√π * √v)⁻¹ ^ 3 := by
  have hw := hv.trans_le h
  --> hw : 0 < w
  unfold cl; rw [abs_of_nonneg (by positivity)]
  --> ⊢ (√π * √w)⁻¹ ^ 3 * rexp (-w⁻¹ * ‖x - P‖ ^ 2) ≤ (√π * √v)⁻¹ ^ 3
  refine (mul_le_of_le_one_right (by positivity) (exp_le_one_iff.2 (by rw [neg_mul, neg_nonpos]; positivity))).trans (by gcongr)

theorem SF_deriv (hw : 0 < w) (u : Tf) : HasDerivAt (fun w => SF (CL w P) u) (-(1 / 2) * KF (CL w P) u) w := by
  have h2 := half_pos hw
  --> h2 : 0 < w / 2
  have c (w) : Continuous (cl w P) := by unfold cl; /-> ⊢ Continuous fun x => (√π * √w)⁻¹ ^ 3 * rexp (-w⁻¹ * ‖x - P‖ ^ 2) -/ fun_prop
  have cu := u.trial.continuous
  --> cu : Continuous u.f
  have := trial_cl (P := P) hw
  --> this : Trial (cl w P)
  have := (hasDerivAt_integral_of_dominated_loc_of_deriv_le (μ := volume) (F := fun w x => cl w P x * u.f x)
    (F' := fun w x => -(1 / 2) * tcl w P x * u.f x) (x₀ := w)
    (bound := fun x => 1 / 2 * ((3 / (w / 2) + 2 / (w / 2) ^ 2 * ‖x - P‖ ^ 2) * (√π * √(w / 2))⁻¹ ^ 3) * |u.f x|)
    (Ioi_mem_nhds (half_lt_self hw)) (.of_forall fun w => ((c w).mul cu).aestronglyMeasurable) (by fun_prop)
    (Continuous.aestronglyMeasurable (by have := c w; unfold tcl; fun_prop)) (.of_forall fun x t (ht : _ < t) => by
      --> x : Space;  t : ℝ;  ht : w / 2 < t
      --> ⊢ ‖-(1 / 2) * tcl t P x * u.f x‖ ≤ 1 / 2 * ((3 / (w / 2) + 2 / (w / 2) ^ 2 * ‖x - P‖ ^ 2) * (√π * √(w / 2))⁻¹ ^ 3) * |u.f x|
      have t0 := h2.trans ht
      --> t0 : 0 < t
      simp only [tcl, norm_eq_abs, abs_mul]
      --> ⊢ |(-(1 / 2))| * (|3 / t - 2 / t ^ 2 * ‖x - P‖ ^ 2| * |cl t P x|) * |u.f x| ≤ …
      gcongr ?_ * (?_ * ?_) * _
      --> ⊢ |(-(1 / 2))| ≤ 1 / 2
      · norm_num
      --> ⊢ |3 / t - 2 / t ^ 2 * ‖x - P‖ ^ 2| ≤ 3 / (w / 2) + 2 / (w / 2) ^ 2 * ‖x - P‖ ^ 2
      · refine (abs_sub _ _).trans ?_; rw [abs_of_nonneg (by positivity), abs_of_nonneg (by positivity)]; /-> ⊢ 3 / t + 2 / t ^ 2 * ‖x - P‖ ^ 2 ≤ 3 / (w / 2) + 2 / (w / 2) ^ 2 * ‖x - P‖ ^ 2 -/ gcongr
      --> ⊢ |cl t P x| ≤ (√π * √(w / 2))⁻¹ ^ 3
      · exact cl_le h2 ht.le x) (by fun_prop)
    (.of_forall fun x t ht => (cl_deriv (h2.trans ht) x).mul_const _)).2
  --> this : HasDerivAt (fun n => ∫ (a : Space), cl n P a * u.f a) (∫ (a : Space), -(1 / 2) * tcl w P a * u.f a) w
  simp only [mul_assoc, integral_const_mul] at this
  --> this : HasDerivAt (fun n => ∫ (a : Space), cl n P a * u.f a) (-(1 / 2) * ∫ (a : Space), tcl w P a * u.f a) w
  rw [KF_CL hw]
  --> ⊢ HasDerivAt (fun w => (SF (CL w P)) u) (-(1 / 2) * ∫ (x : Space), tcl w P x * u.f x) w
  exact this.congr_of_eventuallyEq (by filter_upwards [Ioi_mem_nhds hw] with t ht; /-> t : ℝ;  ht : t ∈ Set.Ioi 0  ⊢ (SF (CL t P)) u = ∫ (a : Space), cl t P a * u.f a -/ rw [SF_eq, CL_f ht])

theorem SF_CL (hw : 0 < w) (hv : 0 < v) : SF (CL w P) (CL v Q) = cl (w + v) Q P := by
  rw [SF_eq, CL_f hw, CL_f hv, cl_ovl hw hv]
theorem KF_CL2 (hw : 0 < w) (hv : 0 < v) : KF (CL w P) (CL v Q) = tcl (w + v) Q P := by
  have := (SF_deriv (P := P) hw (CL v Q)).unique (((cl_deriv (P := Q) (add_pos hw hv) P).comp_add_const w v).congr_of_eventuallyEq
    (by filter_upwards [Ioi_mem_nhds hw] with t ht; /-> t : ℝ;  ht : t ∈ Set.Ioi 0  ⊢ (SF (CL t P)) (CL v Q) = cl (t + v) Q P -/ exact SF_CL ht hv))
  --> this : -(1 / 2) * (KF (CL w P)) (CL v Q) = -(1 / 2) * tcl (w + v) Q P
  linarith

theorem cC_soft (hw : 0 < w) (r : ℝ) : cC w (r ^ 2) = softCoulomb (√w)⁻¹ r := by
  rw [cC_eq hw, softCoulomb_eq_boys, inv_pow, sq_sqrt hw.le, inv_mul_eq_div]; /-> ⊢ 2 / √w / √π * boys 0 (r ^ 2 / w) = 2 * (√w)⁻¹ / √π * boys 0 (r ^ 2 / w) -/ ring
theorem soft_deriv (hw : 0 < w) : HasDerivAt (fun w => softCoulomb (√w)⁻¹ ‖P - Q‖) (-π * cl w Q P) w := by
  have h := (((Continuous.integral_hasStrictDerivAt (f := fun t : ℝ => exp (-t ^ 2 * ‖P - Q‖ ^ 2)) (by fun_prop) 0 (√w)⁻¹).hasDerivAt.comp w
    ((hasDerivAt_sqrt hw.ne').fun_inv (by positivity))).const_mul (2 / √π))
  --> h : HasDerivAt (fun y => 2 / √π * ((fun u => ∫ (x : ℝ) in 0..u, rexp (-x ^ 2 * ‖P - Q‖ ^ 2)) ∘ fun i => (√i)⁻¹) y) (2 / √π * (rexp (-(√w)⁻¹ ^ 2 * ‖P - Q‖ ^ 2) * (-(1 / (2 * √w)) / √w ^ 2))) w
  refine h.congr_deriv ?_
  --> ⊢ 2 / √π * (rexp (-(√w)⁻¹ ^ 2 * ‖P - Q‖ ^ 2) * (-(1 / (2 * √w)) / √w ^ 2)) = -π * cl w Q P
  rw [cl, nrm_eq hw, inv_pow, sq_sqrt hw.le]; /-> ⊢ 2 / √π * (rexp (-w⁻¹ * ‖P - Q‖ ^ 2) * (-(1 / (2 * √w)) / w)) = -π * (1 / (π * w) / √w / √π * rexp (-w⁻¹ * ‖P - Q‖ ^ 2)) -/ field_simp

abbrev HH := PiLp 2 fun _ : Fin 3 => Lp ℝ 2 (volume : Measure Space)
theorem exists_grad : ∃ (H : Type) (_ : NormedAddCommGroup H) (_ : InnerProductSpace ℝ H) (_ : CompleteSpace H) (J : Tf → H),
    ∀ u v, inner ℝ (J u) (J v) = 2 * KF u v := by
  have M (u : Tf) (k) : MemLp (pd (unit k) u.f) 2 := Rapid.memLp (by fun_prop)
  refine ⟨HH, inferInstance, inferInstance, inferInstance, fun u => .toLp 2 fun k => (M u k).toLp, fun u v => ?_⟩
  --> u v : Tf
  --> ⊢ inner ℝ ((fun u => WithLp.toLp 2 fun k => MemLp.toLp (pd (unit k) u.f) ⋯) u) ((fun u => WithLp.toLp 2 fun k => MemLp.toLp (pd (unit k) u.f) ⋯) v) = 2 * (KF u) v
  rw [PiLp.inner_apply, KF_eq, mul_sum]
  --> ⊢ ∑ i, inner ℝ (….ofLp i) (….ofLp i) = ∑ i, 2 * ((∫ (x : Space), pd (unit i) u.f x * pd (unit i) v.f x) / 2)
  refine sum_congr rfl fun k _ => ?_
  --> k : Fin 3;  x✝ : k ∈ univ
  --> ⊢ inner ℝ (… k) (… k) = 2 * ((∫ (x : Space), pd (unit k) u.f x * pd (unit k) v.f x) / 2)
  rw [mul_div_cancel₀ _ two_ne_zero, L2.inner_def]
  --> ⊢ ∫ (a : Space), inner ℝ (↑↑… a) (↑↑… a) = ∫ (x : Space), …
  refine integral_congr_ae ?_
  --> ⊢ (fun a => …) =ᵐ[volume] fun x => …
  filter_upwards [(M u k).coeFn_toLp, (M v k).coeFn_toLp] with x h1 h2
  --> x : Space;  h1 : ↑↑(MemLp.toLp (pd (unit k) u.f) ⋯) x = pd (unit k) u.f x
  --> h2 : ↑↑(MemLp.toLp (pd (unit k) v.f) ⋯) x = pd (unit k) v.f x
  --> ⊢ inner ℝ (↑↑(MemLp.toLp (pd (unit k) u.f) ⋯) x) (↑↑(MemLp.toLp (pd (unit k) v.f) ⋯) x) = …
  simp [h1, h2, mul_comm]

open Filter Topology in
/-- The free Green's function is `1 / (2 π r)`. -/
theorem green_le (n : ℕ) (c w : ℕ → ℝ) (P : ℕ → Space) (hw : ∀ i, 0 < w i) (d : Tf) :
    2 * ∑ i ∈ range n, c i * SF (CL (w i) (P i)) d ≤
      KF d d + bil n n (fun i j => cC (w i + w j) (‖P i - P j‖ ^ 2) / (2 * π)) c c := by
  obtain ⟨H, _, _, _, J, hJ⟩ := exists_grad
  --> H : Type;  w✝² : NormedAddCommGroup H;  w✝¹ : InnerProductSpace ℝ H;  w✝ : CompleteSpace H
  --> J : Tf → H;  hJ : ∀ (u v : Tf), inner ℝ (J u) (J v) = 2 * (KF u) v
  let u (i) (t : ℝ) := J (CL (w i + |t|) (P i))
  have pos (i) (t : ℝ) : 0 < w i + |t| := by have := hw i; /-> this : 0 < w i -/ positivity
  have cu (i) : Continuous (u i) := by
    have k {f : ℝ → ℝ} (hf : Continuous f) (h : ∀ t, 0 < f t) : Continuous fun t => tcl (f t) (P i) (P i) := by
      unfold tcl cl; /-> ⊢ Continuous fun t => (3 / f t - 2 / f t ^ 2 * ‖P i - P i‖ ^ 2) * ((√π * √(f t))⁻¹ ^ 3 * rexp (-(f t)⁻¹ * ‖P i - P i‖ ^ 2)) -/ fun_prop (disch := intro t; have := h t; positivity)
    refine continuous_iff_continuousAt.2 fun s => tendsto_iff_norm_sub_tendsto_zero.2 ?_
    --> s : ℝ  ⊢ Tendsto (fun e => ‖u i e - u i s‖) (𝓝 s) (𝓝 0)
    have : Continuous fun t => ‖u i t - u i s‖ := by
      simp only [norm_eq_sqrt_real_inner, real_inner_sub_sub_self, u, hJ, KF_CL2 (pos _ _) (pos _ _)]
      --> ⊢ Continuous fun t => √(2 * tcl (w i + |t| + (w i + |t|)) (P i) (P i) - 2 * (2 * tcl (w i + |t| + (w i + |s|)) (P i) (P i)) + 2 * tcl (w i + |s| + (w i + |s|)) (P i) (P i))
      exact ((((k (by fun_prop) fun t => add_pos (pos i t) (pos i t)).const_mul _).sub
        (((k (by fun_prop) fun t => add_pos (pos i t) (pos i s)).const_mul _).const_mul _)).add continuous_const).sqrt
    simpa using this.tendsto s
  let V (i) (S : ℝ) := ∫ t in (0 : ℝ)..S, u i t
  have ftc (i) {S : ℝ} (hS : 0 ≤ S) (x : H) (F : ℝ → ℝ) (h : ∀ t ≥ 0, HasDerivAt F (inner ℝ x (J (CL (w i + t) (P i)))) t) :
      inner ℝ (V i S) x = F S - F 0 := by
    rw [real_inner_comm]
    --> ⊢ inner ℝ x (V i S) = F S - F 0
    refine ((innerSL ℝ x).intervalIntegral_comp_comm ((cu i).intervalIntegrable _ _)).symm.trans ?_
    --> ⊢ ∫ (x_1 : ℝ) in 0..S, ((innerSL ℝ) x) (u i x_1) = F S - F 0
    refine intervalIntegral.integral_eq_sub_of_hasDerivAt (fun t ht => ?_) (((innerSL ℝ x).continuous.comp (cu i)).intervalIntegrable _ _)
    --> t : ℝ;  ht : t ∈ Set.uIcc 0 S  ⊢ HasDerivAt F (((innerSL ℝ) x) (u i t)) t
    rw [Set.uIcc_of_le hS] at ht
    --> ht : t ∈ Set.Icc 0 S
    simpa [u, abs_of_nonneg ht.1] using h t ht.1
  have p2 (i) {t : ℝ} (ht : 0 ≤ t) : 0 < w i + t := by linarith [hw i]
  have e1 (i) {S : ℝ} (hS : 0 ≤ S) (e : Tf) : inner ℝ (V i S) (J e) = 4 * (SF (CL (w i) (P i)) e - SF (CL (w i + S) (P i)) e) := by
    rw [ftc i hS _ (fun t => -4 * SF (CL (w i + t) (P i)) e) fun t ht =>
      (((SF_deriv (p2 i ht) e).comp_const_add (w i) t).const_mul (-4)).congr_deriv (by rw [hJ, KF_comm]; ring), add_zero]; /-> ⊢ -4 * (SF (CL (w i + S) (P i))) e - -4 * (SF (CL (w i) (P i))) e = … -/ ring
  let R (i j) (t : ℝ) := softCoulomb (√(w i + w j + t))⁻¹ ‖P i - P j‖
  have dR (i j) {t : ℝ} (ht : 0 ≤ t) : HasDerivAt (R i j) (-π * cl (w i + w j + t) (P j) (P i)) t :=
    (soft_deriv (by linarith [hw i, hw j])).comp_const_add (w i + w j) t
  have e2 (i j) {S : ℝ} (hS : 0 ≤ S) : inner ℝ (V i S) (V j S) = 4 / π * (R i j (S + S) - 2 * R i j S + R i j 0) := by
    rw [ftc i hS _ (fun t => 4 / π * (R i j (S + t) - R i j t)) fun t ht =>
      ((((dR i j (add_nonneg hS ht)).comp_const_add S t).fun_sub (dR i j ht)).const_mul _).congr_deriv (by
        --> t : ℝ;  ht : t ≥ 0
        --> ⊢ 4 / π * (-π * cl (w i + w j + (S + t)) (P j) (P i) - -π * cl (w i + w j + t) (P j) (P i)) = inner ℝ (V j S) (J (CL (w i + t) (P i)))
        rw [e1 j hS, SF_CL (hw j) (p2 i ht), SF_CL (p2 j hS) (p2 i ht)]; simp only [cl_comm (P := P j)]; field_simp; ring_nf), add_zero]; /-> ⊢ 4 / π * (R i j (S + S) - R i j S) - 4 / π * (R i j S - R i j 0) = … -/ ring
  have z (a : ℝ) : Tendsto (fun t => (√(a + t))⁻¹) atTop (𝓝 0) :=
    (tendsto_sqrt_atTop.comp (tendsto_atTop_add_const_left _ a tendsto_id)).inv_tendsto_atTop
  have lR (i j) : Tendsto (R i j) atTop (𝓝 0) :=
    squeeze_zero_norm (fun t => abs_softCoulomb_le (by positivity) _) (by simpa using ((z _).const_mul 2).div_const √π)
  have lS (i) : Tendsto (fun S => SF (CL (w i + S) (P i)) d) atTop (𝓝 0) := by
    refine squeeze_zero_norm' (a := fun S => (√π * √(w i + S))⁻¹ ^ 3 * ∫ x, |d.f x|) ?_
      (by simpa using (((z (w i)).mul_const (√π)⁻¹).pow 3).mul_const (∫ x, |d.f x|))
    --> ⊢ ∀ᶠ (n : ℝ) in atTop, ‖(SF (CL (w i + n) (P i))) d‖ ≤ (√π * √(w i + n))⁻¹ ^ 3 * ∫ (x : Space), |d.f x|
    filter_upwards [eventually_ge_atTop 0] with S hS
    --> S : ℝ;  hS : 0 ≤ S
    --> ⊢ ‖(SF (CL (w i + S) (P i))) d‖ ≤ (√π * √(w i + S))⁻¹ ^ 3 * ∫ (x : Space), |d.f x|
    rw [SF_eq, CL_f (p2 i hS), ← integral_const_mul]
    --> ⊢ ‖∫ (x : Space), cl (w i + S) (P i) x * d.f x‖ ≤ ∫ (a : Space), (√π * √(w i + S))⁻¹ ^ 3 * |d.f a|
    refine norm_integral_le_of_norm_le (by fun_prop) (.of_forall fun x => ?_)
    --> x : Space  ⊢ ‖cl (w i + S) (P i) x * d.f x‖ ≤ (√π * √(w i + S))⁻¹ ^ 3 * |d.f x|
    rw [norm_eq_abs, abs_mul]; gcongr ?_ * _; /-> ⊢ |cl (w i + S) (P i) x| ≤ (√π * √(w i + S))⁻¹ ^ 3 -/ exact cl_le (p2 i hS) le_rfl x
  have L := (((tendsto_finsetSum (range n) fun i _ => (((lS i).const_sub (SF (CL (w i) (P i)) d)).const_mul 4).const_mul (c i)).const_mul (-1 / 4)).add
    ((tendsto_finsetSum (range n) fun i _ => tendsto_finsetSum (range n) fun j _ =>
      (((((lR i j).comp (tendsto_id.atTop_add_atTop tendsto_id)).sub ((lR i j).const_mul 2)).add_const (R i j 0)).const_mul (4 / π)).const_mul (c i * c j)).const_mul (1 / 8)))
  have L2 := (L.add ((tendsto_finsetSum (range n) fun i _ => (((lS i).const_sub (SF (CL (w i) (P i)) d)).const_mul 4).const_mul (c i)).const_mul (-1 / 4)))
  have := ge_of_tendsto (b := -KF d d) L2 (by
    --> ⊢ ∀ᶠ (c_1 : ℝ) in atTop, -(KF d) d ≤ -1 / 4 * ∑ c_2 ∈ range n, c c_2 * (4 * ((SF (CL (w c_2) (P c_2))) d - (SF (CL (w c_2 + c_1) (P c_2))) d)) + 1 / 8 * ∑ c_2 ∈ range n, ∑ c_3 ∈ range n, c c_2 * c c_3 * (4 / π * ((R c_2 c_3 ∘ fun x => id x + id x) c_1 - 2 * R c_2 c_3 c_1 + R c_2 c_3 0)) + -1 / 4 * ∑ c_2 ∈ range n, c c_2 * (4 * ((SF (CL (w c_2) (P c_2))) d - (SF (CL (w c_2 + c_1) (P c_2))) d))
    filter_upwards [eventually_ge_atTop 0] with S hS
    --> S : ℝ;  hS : 0 ≤ S
    --> ⊢ -(KF d) d ≤ -1 / 4 * ∑ c_1 ∈ range n, c c_1 * (4 * ((SF (CL (w c_1) (P c_1))) d - (SF (CL (w c_1 + S) (P c_1))) d)) + 1 / 8 * ∑ c_1 ∈ range n, ∑ c_2 ∈ range n, c c_1 * c c_2 * (4 / π * ((R c_1 c_2 ∘ fun x => id x + id x) S - 2 * R c_1 c_2 S + R c_1 c_2 0)) + -1 / 4 * ∑ c_1 ∈ range n, c c_1 * (4 * ((SF (CL (w c_1) (P c_1))) d - (SF (CL (w c_1 + S) (P c_1))) d))
    simp only [Function.comp, id, ← e2 _ _ hS, ← e1 _ hS]
    --> ⊢ -(KF d) d ≤ -1 / 4 * ∑ x ∈ range n, c x * inner ℝ (V x S) (J d) + 1 / 8 * ∑ x ∈ range n, ∑ x_1 ∈ range n, c x * c x_1 * inner ℝ (V x S) (V x_1 S) + -1 / 4 * ∑ x ∈ range n, c x * inner ℝ (V x S) (J d)
    have := real_inner_self_nonneg (x := ∑ i ∈ range n, c i • V i S - (2 : ℝ) • J d)
    --> this : 0 ≤ inner ℝ (∑ i ∈ range n, c i • V i S - 2 • J d) (∑ i ∈ range n, c i • V i S - 2 • J d)
    rw [real_inner_sub_sub_self, sum_inner, real_inner_smul_right, sum_inner] at this
    --> this : 0 ≤ ∑ i ∈ range n, inner ℝ (c i • V i S) (∑ i ∈ range n, c i • V i S) - 2 * (2 * ∑ i ∈ range n, inner ℝ (c i • V i S) (J d)) + inner ℝ (2 • J d) (2 • J d)
    simp only [inner_sum, real_inner_smul_left] at this
    --> this : 0 ≤ ∑ x ∈ range n, ∑ x_1 ∈ range n, c x * inner ℝ (V x S) (c x_1 • V x_1 S) - 2 * (2 * ∑ x ∈ range n, c x * inner ℝ (V x S) (J d)) + 2 * inner ℝ (J d) (2 • J d)
    simp only [real_inner_smul_right, hJ, ← mul_assoc] at this
    --> this : 0 ≤ ∑ x ∈ range n, ∑ x_1 ∈ range n, c x * c x_1 * inner ℝ (V x S) (V x_1 S) - 2 * 2 * … + 2 * 2 * 2 * (KF d) d
    linarith)
  --> this : -(KF d) d ≤ -1 / 4 * ∑ c_1 ∈ range n, c c_1 * (4 * ((SF (CL (w c_1) (P c_1))) d - 0)) + 1 / 8 * ∑ c_1 ∈ range n, ∑ c_2 ∈ range n, c c_1 * c c_2 * (4 / π * (0 - 2 * 0 + R c_1 c_2 0)) + -1 / 4 * ∑ c_1 ∈ range n, c c_1 * (4 * ((SF (CL (w c_1) (P c_1))) d - 0))
  have a : ∑ i ∈ range n, c i * (4 * (SF (CL (w i) (P i)) d - 0)) = 4 * ∑ i ∈ range n, c i * SF (CL (w i) (P i)) d := by ssring
  have b : ∑ i ∈ range n, ∑ j ∈ range n, c i * c j * (4 / π * (0 - 2 * 0 + R i j 0)) =
      8 * bil n n (fun i j => cC (w i + w j) (‖P i - P j‖ ^ 2) / (2 * π)) c c := by
    simp only [bil, cC_soft (add_pos (hw _) (hw _)), R, add_zero]; /-> ⊢ ∑ x ∈ range n, ∑ x_1 ∈ range n, c x * c x_1 * (4 / π * (0 - 2 * 0 + softCoulomb (√(w x + w x_1))⁻¹ ‖P x - P x_1‖)) = 8 * ∑ x ∈ range n, ∑ x_1 ∈ range n, c x * (softCoulomb (√(w x + w x_1))⁻¹ ‖P x - P x_1‖ / (2 * π)) * c x_1 -/ ssring
  linarith
end H4
end
end

-- Module Geo
def Geo.Facts : Prop :=
  (∀ «s» : ℕ, «s» < (4 : ℕ) → (∀ «o» : ℕ, «o» < (6 : ℕ) → (∀ «a» : ℕ, «a» < (Numerics.«gz» «s») → (((Numerics.«pm» «s» «o» «a») < (Numerics.«gz» «s»)) ∧ (((Numerics.«pm» «s» (Numerics.«iv» «o») (Numerics.«pm» «s» «o» «a»)) = «a») ∧ (((Numerics.«gw» «s» (Numerics.«pm» «s» «o» … (the rest restates the numerics in Lean)
section
noncomputable section
namespace H4
open QM Finset Numerics Real MeasureTheory
theorem tix_comm (a b) : tix a b = tix b a := by simp only [tix, max_comm, min_comm]
def pt (f : ℕ → ℝ) : Space := .toLp 2 fun k => f k
theorem pt_d (f g) : ‖pt f - pt g‖ ^ 2 = ∑ k ∈ range 3, (f k - g k) ^ 2 := by rw [nsq, sum_range]; rfl
def RN (A : ℕ) := pt (NX A)
theorem nuclei_eq : nuclei = nucleiOf 5 NZ NX := by simp [nuclei, nucleiOf, List.range_succ, NZ, NX]
theorem enuc_eq : nuclearRepulsion nuclei = enuc := by rw [nuclei_eq, nuclearRepulsion_nucleiOf]; rfl
theorem vnuc_eq (y : Space) : (nuclei.map fun c => c.1 / ‖y - c.2‖).sum = ∑ A ∈ range 5, NZ A * (1 / ‖y - RN A‖) := by
  rw [nuclei_eq, sum_nucleiOf]; refine sumc fun A _ => ?_
  --> A : ℕ;  x✝ : A < 5
  --> ⊢ (NZ A, !₂[NX A 0, NX A 1, NX A 2]).1 / ‖y - (NZ A, !₂[NX A 0, NX A 1, NX A 2]).2‖ = NZ A * (1 / ‖y - RN A‖)
  rw [mul_one_div]; congr 3; ext k; /-> k : Fin 3  ⊢ (NZ A, !₂[NX A 0, NX A 1, NX A 2]).2.ofLp k = (RN A).ofLp k -/ fin_cases k <;> rfl
theorem GW_pos (s a) : 0 < GW s a := lt_max_of_lt_right (by norm_num)
theorem pw_pos (s a t b) : 0 < pw s a t b := by have := GW_pos s a; have := GW_pos t b; unfold pw; /-> this✝ : 0 < GW s a;  this : 0 < GW t b  ⊢ 0 < GW s a * GW t b / (GW s a + GW t b) -/ positivity
def gf (s a : ℕ) : Tf := GQ s a • CL (GW s a) (pt (GX s a))
theorem gf_f (s a x) : (gf s a).f x = GQ s a * cl (GW s a) (pt (GX s a)) x := by rw [gf, Tf.smul_f, CL_f (GW_pos _ _)]
theorem oS_cl (s a t b) : oS s a t b = GQ s a * GQ t b * cl (GW s a + GW t b) (pt (GX t b)) (pt (GX s a)) := by
  have := GW_pos s a; have := GW_pos t b
  --> this✝ : 0 < GW s a;  this : 0 < GW t b
  simp only [oS, rpi, one_div]; rw [p32_eq (by positivity), p32_eq (by positivity), cl, pt_d, sqrt_inv, sqrt_inv, dd]; /-> ⊢ GQ s a * GQ t b * ((√π)⁻¹ ^ 3 * (√(GW s a + GW t b))⁻¹ ^ 3 * rexp (-(GW s a + GW t b)⁻¹ * ∑ k ∈ range 3, (GX s a k - GX t b k) ^ 2)) = GQ s a * GQ t b * ((√π * √(GW s a + GW t b))⁻¹ ^ 3 * rexp (-(GW s a + GW t b)⁻¹ * ∑ k ∈ range 3, (GX s a k - GX t b k) ^ 2)) -/ ring
theorem oS_eq (s a t b) : oS s a t b = SF (gf s a) (gf t b) := by
  simp only [gf, map_smul, LinearMap.smul_apply, SF_CL (GW_pos _ _) (GW_pos _ _), oS_cl, smul_eq_mul]; /-> ⊢ GQ s a * GQ t b * cl (GW s a + GW t b) (pt (GX t b)) (pt (GX s a)) = GQ t b * (GQ s a * cl (GW s a + GW t b) (pt (GX t b)) (pt (GX s a))) -/ ring
theorem oT_eq (s a t b) : oT s a t b = KF (gf s a) (gf t b) := by
  simp only [gf, map_smul, LinearMap.smul_apply, KF_CL2 (GW_pos _ _) (GW_pos _ _), oT, tcl, pt_d, dd, oS_cl, smul_eq_mul]; /-> ⊢ (3 / (GW s a + GW t b) - 2 / (GW s a + GW t b) ^ 2 * ∑ k ∈ range 3, (GX s a k - GX t b k) ^ 2) * (GQ s a * GQ t b * cl (GW s a + GW t b) (pt (GX t b)) (pt (GX s a))) = GQ t b * (GQ s a * ((3 / (GW s a + GW t b) - 2 / (GW s a + GW t b) ^ 2 * ∑ k ∈ range 3, (GX s a k - GX t b k) ^ 2) * cl (GW s a + GW t b) (pt (GX t b)) (pt (GX s a)))) -/ ring
theorem dd_comm (s a t b) : dd s a t b = dd t b s a := by unfold dd; /-> ⊢ ∑ k ∈ range 3, (GX s a k - GX t b k) ^ 2 = ∑ k ∈ range 3, (GX t b k - GX s a k) ^ 2 -/ sring
theorem oG_comm (s a t b) : oG s a t b = oG t b s a := by rw [oG, oG, dd_comm, add_comm, mul_comm (GQ s a)]
theorem gf_mul (s a t b x) : (gf s a).f x * (gf t b).f x = oS s a t b * cl (pw s a t b) (pt (px s a t b)) x := by
  rw [gf_f, gf_f, mul_mul_mul_comm, cl_mul (GW_pos _ _) (GW_pos _ _), oS_cl, ← mul_assoc]; /-> ⊢ GQ s a * GQ t b * cl (GW s a + GW t b) (pt (GX t b)) (pt (GX s a)) * cl (GW s a * GW t b / (GW s a + GW t b)) (WithLp.toLp 2 fun k => (GW t b * (pt (GX s a)).ofLp k + GW s a * (pt (GX t b)).ofLp k) / (GW s a + GW t b)) x = GQ s a * GQ t b * cl (GW s a + GW t b) (pt (GX t b)) (pt (GX s a)) * cl (pw s a t b) (pt (px s a t b)) x -/ rfl
theorem VF_gf (V hV s a t b) : VF V hV (gf s a) (gf t b) = oS s a t b * ∫ x, V x * cl (pw s a t b) (pt (px s a t b)) x := by
  simp only [VF_eq, gf_mul, mul_left_comm (V _), integral_const_mul]
def CF (A : ℕ) := VF (fun x => 1 / ‖x - RN A‖) (by fun_prop)
theorem oV_eq (s a b A) : oV s a b A = CF A (gf s a) (gf s b) := by rw [CF, VF_gf, cl_coul (pw_pos ..), RN, pt_d]; /-> ⊢ oV s a b A = oS s a s b * cC (pw s a s b) (∑ k ∈ range 3, (px s a s b k - NX A k) ^ 2) -/ rfl

def eri (c : ℝ → ℝ → ℝ) (s t a b a' b' : ℕ) : ℝ :=
  oS s a t b * oS s a' t b' * c (pw s a t b + pw s a' t b') (∑ k ∈ range 3, (px s a t b k - px s a' t b' k) ^ 2)
theorem eri_eq {K : Space → ℝ} (hK : Weight K) {c : ℝ → ℝ → ℝ} (h : ∀ w P Q, 0 < w → ∫ x, K (x - Q) * cl w P x = c w (‖P - Q‖ ^ 2)) (s t a b a' b') :
    eri c s t a b a' b' = ∫ x, ∫ y, (gf s a).f x * (gf t b).f x * ((gf s a').f y * (gf t b').f y) * K (x - y) := by
  rw [eri, ← pt_d, ← h _ _ _ (add_pos (pw_pos ..) (pw_pos ..)), ← cl_two (pw_pos ..) (pw_pos ..) hK]
  --> ⊢ oS s a t b * oS s a' t b' * ∫ (x : Space) (y : Space), cl (pw s a t b) (pt (px s a t b)) x * cl (pw s a' t b') (pt (px s a' t b')) y * K (x - y) = …
  simp only [gf_mul, ← integral_const_mul]; congr 1; ext x; congr 1; ext y; /-> x y : Space  ⊢ oS s a t b * oS s a' t b' * (… * K (x - y)) = oS s a t b * cl (pw s a t b) (pt (px s a t b)) x * (oS s a' t b' * cl (pw s a' t b') (pt (px s a' t b')) y) * K (x - y) -/ ring
theorem eri_swap (c s t a b a' b') : eri c s t a b a' b' = eri c s t a' b' a b := by
  unfold eri; rw [mul_comm (oS s a t b), add_comm]; congr 2; /-> ⊢ ∑ k ∈ range 3, (px s a t b k - px s a' t b' k) ^ 2 = ∑ k ∈ range 3, (px s a' t b' k - px s a t b k) ^ 2 -/ sring
theorem oS_comm (s a t b) : oS s a t b = oS t b s a := by rw [oS_eq, oS_eq, SF_comm]
theorem pw_comm (s a t b) : pw s a t b = pw t b s a := by unfold pw; /-> ⊢ GW s a * GW t b / (GW s a + GW t b) = GW t b * GW s a / (GW t b + GW s a) -/ ring
theorem px_comm (s a t b) : px s a t b = px t b s a := by ext; unfold px; /-> ⊢ (GW t b * GX s a x✝ + GW s a * GX t b x✝) / (GW s a + GW t b) = (GW s a * GX t b x✝ + GW t b * GX s a x✝) / (GW t b + GW s a) -/ ring
theorem eri_l (c s a b a' b') : eri c s s a b a' b' = eri c s s b a a' b' := by unfold eri; /-> ⊢ oS s a s b * oS s a' s b' * c (pw s a s b + pw s a' s b') (∑ k ∈ range 3, (px s a s b k - px s a' s b' k) ^ 2) = oS s b s a * oS s a' s b' * c (pw s b s a + pw s a' s b') (∑ k ∈ range 3, (px s b s a k - px s a' s b' k) ^ 2) -/ rw [oS_comm, pw_comm, px_comm]
theorem eri_r (c s a b a' b') : eri c s s a b a' b' = eri c s s a b b' a' := by rw [eri_swap, eri_l, eri_swap]

structure Cl (s k : ℕ) : Prop where
  s4 : s < 4
  le : k ≤ gz s
  lt : ∀ σ < 6, ∀ a < k, pm s σ a < k
def Rl (σ s k t l : ℕ) (X Y : ℕ → ℕ → ℝ) : Prop := ∀ a < k, ∀ b < l, Y (pm s σ a) (pm t σ b) = X a b
theorem iv_lt : ∀ σ < 6, iv σ < 6 := by decide
theorem iv_iv : ∀ σ < 6, iv (iv σ) = σ := by decide
theorem pn_lt : ∀ σ < 6, ∀ A < 5, pn σ A < 5 := by decide
section
variable {σ s t k l a b : ℕ}
theorem sum_P3 (hσ : σ < 6) {f g : ℕ → ℝ} (h : ∀ k < 3, f k = g (P3 σ k)) : ∑ k ∈ range 3, f k = ∑ k ∈ range 3, g k := by
  rw [sumc h]; /-> ⊢ ∑ i ∈ range 3, g (P3 σ i) = ∑ k ∈ range 3, g k -/ interval_cases σ <;> simp [sum_range_succ, P3] <;> ring
theorem sum_pn (hσ : σ < 6) (f : ℕ → ℝ) : ∑ k ∈ range 5, f (pn σ k) = ∑ k ∈ range 5, f k := by
  interval_cases σ <;> simp [sum_range_succ, P3, pn, iv] <;> ring
theorem NX_pn (hσ : σ < 6) {A} (hA : A < 5) : ∀ k < 3, NX (pn σ A) k = NX A (P3 σ k) := by
  have : ∀ σ < 6, ∀ A < 5, ∀ k < 3, (pn σ A = 0 ↔ A = 0) ∧ (pn σ A = 3 ↔ A = 3) ∧ (pn σ A = 5 ↔ A = 5) ∧ (A = 0 ∨ A = 3 ∨
    (k = (if pn σ A = 1 then 1 else if pn σ A = 2 then 0 else 2) ↔ P3 σ k = (if A = 1 then 1 else if A = 2 then 0 else 2))) := by
    intro σ hσ A hA k hk; /-> hσ✝ : σ✝ < 6;  hA✝ : A✝ < 5;  k : ℕ;  hk : k < 3 -/ interval_cases σ <;> interval_cases A <;> interval_cases k <;> decide
  intro k hk; /-> k : ℕ;  hk : k < 3 -/ obtain ⟨a, b, c, d | d | d⟩ := this σ hσ A hA k hk <;> simp only [NX, a, b, c] <;> simp [d]
theorem pn_zero : ∀ σ < 6, ∀ A < 5, (pn σ A = 0 ↔ A = 0) := by decide
structure GF : Prop where
  f : Geo.Facts
namespace GF
variable (g : GF)
include g
theorem rep : ∀ s < 4, ∀ a < gz s, gs s a < 6 ∧ gr s (gw s a) = pm s (gs s a) a := g.f.2.1
theorem cs (hs : s < 4) : Cl s (gz s) := ⟨hs, le_rfl, fun σ hσ a ha => (g.f.1 s hs σ hσ a ha).1⟩
theorem cm : Cl 0 m := g.cs (by norm_num)
theorem cnq : Cl 1 nq := g.cs (by norm_num)
theorem cnl : Cl 2 nl := g.cs (by norm_num)
theorem cnu : Cl 3 nu := g.cs (by norm_num)
theorem cn : Cl 0 n := ⟨by norm_num, g.f.2.2.1.1, g.f.2.2.1.2⟩
theorem inv (c : Cl s k) (hσ : σ < 6) (ha : a < k) : pm s (iv σ) (pm s σ a) = a := (g.f.1 s c.s4 σ hσ a (ha.trans_le c.le)).2.1
theorem sum (c : Cl s k) (hσ : σ < 6) (f : ℕ → ℝ) : ∑ a ∈ range k, f a = ∑ a ∈ range k, f (pm s σ a) :=
  (sum_nbij' (pm s σ) (pm s (iv σ)) (by simpa using c.lt σ hσ) (by simpa using c.lt _ (iv_lt σ hσ))
    (fun a ha => g.inv c hσ (mem_range.1 ha)) (fun a ha => by simpa only [iv_iv σ hσ] using g.inv c (iv_lt σ hσ) (mem_range.1 ha)) fun _ _ => rfl).symm
theorem par (c : Cl s k) (hσ : σ < 6) (ha : a < k) : GW s (pm s σ a) = GW s a ∧ GQ s (pm s σ a) = GQ s a ∧ ∀ k < 3, GX s (pm s σ a) k = GX s a (P3 σ k) := by
  obtain ⟨-, -, -, h, h'⟩ := g.f.1 s c.s4 σ hσ a (ha.trans_le c.le); /-> h : gwd s (pm s σ a) = gwd s a;  h' : GQ s (pm s σ a) = GQ s a ∧ ∀ k < 3, GX s (pm s σ a) k = GX s a (P3 σ k) -/ exact ⟨by rw [GW, GW, h], h'⟩
theorem half (hs : s < 4) {X : ℕ → ℕ → ℝ} (h : ∀ σ < 6, Rl σ s (gz s) s (gz s) X X) (sy : ∀ a < gz s, ∀ b < gz s, X a b = X b a) :
    ∀ a < gz s, ∀ b < gz s, (if gw s a < gw s b then (if gw s b < gw s (pm s (gs s b) a) then 0 else X (gr s (gw s b)) (pm s (gs s b) a))
      else (if gw s a < gw s (pm s (gs s a) b) then 0 else X (gr s (gw s a)) (pm s (gs s a) b))) = X a b := by
  intro a ha b hb
  --> a : ℕ;  ha : a < gz s;  b : ℕ;  hb : b < gz s
  have A := g.rep s hs a ha; have B := g.rep s hs b hb
  --> A : gs s a < 6 ∧ gr s (gw s a) = pm s (gs s a) a;  B : gs s b < 6 ∧ gr s (gw s b) = pm s (gs s b) b
  rw [A.2, B.2, h _ A.1 a ha b hb, h _ B.1 b hb a ha, (g.f.1 s hs _ A.1 b hb).2.2.1, (g.f.1 s hs _ B.1 a ha).2.2.1, sy a ha b hb]
  --> ⊢ (if gw s a < gw s b then if gw s b < gw s a then 0 else X b a else if gw s a < gw s b then 0 else X b a) = X b a
  split_ifs <;> first | rfl | omega
variable (c : Cl s k) (c' : Cl t l) (hσ : σ < 6)
include c c' hσ
theorem rdd : Rl σ s k t l (dd s · t ·) (dd s · t ·) := fun a ha b hb =>
  sum_P3 hσ fun k hk => by rw [(g.par c hσ ha).2.2 k hk, (g.par c' hσ hb).2.2 k hk]
theorem rS : Rl σ s k t l (oS s · t ·) (oS s · t ·) := fun a ha b hb => by
  --> ⊢ (fun x1 x2 => oS s x1 t x2) (pm s σ a) (pm t σ b) = (fun x1 x2 => oS s x1 t x2) a b
  simp only [oS, g.rdd c c' hσ a ha b hb, g.par c hσ ha, g.par c' hσ hb]
theorem rT : Rl σ s k t l (oT s · t ·) (oT s · t ·) := fun a ha b hb => by
  --> ⊢ (fun x1 x2 => oT s x1 t x2) (pm s σ a) (pm t σ b) = (fun x1 x2 => oT s x1 t x2) a b
  simp only [oT, oS, g.rdd c c' hσ a ha b hb, g.par c hσ ha, g.par c' hσ hb]
theorem rG : Rl σ s k t l (oG s · t ·) (oG s · t ·) := fun a ha b hb => by
  --> ⊢ (fun x1 x2 => oG s x1 t x2) (pm s σ a) (pm t σ b) = (fun x1 x2 => oG s x1 t x2) a b
  simp only [oG, g.rdd c c' hσ a ha b hb, g.par c hσ ha, g.par c' hσ hb]
theorem rw : Rl σ s k t l (pw s · t ·) (pw s · t ·) := fun a ha b hb => by simp only [pw, g.par c hσ ha, g.par c' hσ hb]
theorem rx (ha : a < k) (hb : b < l) {j} (hj : j < 3) : px s (pm s σ a) t (pm t σ b) j = px s a t b (P3 σ j) := by
  simp only [px, g.par c hσ ha, g.par c' hσ hb, hj]
theorem re (K) {a' b'} (ha : a < k) (hb : b < l) (ha' : a' < k) (hb' : b' < l) :
    eri K s t (pm s σ a) (pm t σ b) (pm s σ a') (pm t σ b') = eri K s t a b a' b' := by
  simp only [eri, g.rS c c' hσ _ ha _ hb, g.rS c c' hσ _ ha' _ hb', g.rw c c' hσ _ ha _ hb, g.rw c c' hσ _ ha' _ hb']
  --> ⊢ oS s a t b * oS s a' t b' * K (pw s a t b + pw s a' t b') (∑ k ∈ range 3, (px s (pm s σ a) t (pm t σ b) k - px s (pm s σ a') t (pm t σ b') k) ^ 2) = oS s a t b * oS s a' t b' * K (pw s a t b + pw s a' t b') (∑ k ∈ range 3, (px s a t b k - px s a' t b' k) ^ 2)
  congr 2; /-> ⊢ ∑ k ∈ range 3, … = ∑ k ∈ range 3, (px s a t b k - px s a' t b' k) ^ 2 -/ exact sum_P3 hσ fun j hj => by rw [g.rx c c' hσ ha hb hj, g.rx c c' hσ ha' hb' hj]
omit c' in
theorem rV (K : ℝ → ℝ → ℝ) {A A'} (h : ∀ k < 3, NX A' k = NX A (P3 σ k)) :
    Rl σ s k s k (fun a b => oS s a s b * K (pw s a s b) (dn s a b A)) fun a b => oS s a s b * K (pw s a s b) (dn s a b A') := fun a ha b hb => by
  --> ⊢ (fun a b => oS s a s b * K (pw s a s b) (dn s a b A')) (pm s σ a) (pm s σ b) = (fun a b => oS s a s b * K (pw s a s b) (dn s a b A)) a b
  simp only [g.rS c c hσ _ ha _ hb, g.rw c c hσ _ ha _ hb]
  --> ⊢ oS s a s b * K (pw s a s b) (dn s (pm s σ a) (pm s σ b) A') = oS s a s b * K (pw s a s b) (dn s a b A)
  congr 2; /-> ⊢ dn s (pm s σ a) (pm s σ b) A' = dn s a b A -/ exact sum_P3 hσ fun j hj => by rw [g.rx c c hσ ha hb hj, h j hj]
end GF
namespace Rl
variable {X Y X' Y' : ℕ → ℕ → ℝ}
theorem congr (c : Cl s k) (c' : Cl t l) (hσ : σ < 6) (h : ∀ a < k, ∀ b < l, X' a b = X a b) (h' : ∀ a < k, ∀ b < l, Y' a b = Y a b)
    (r : Rl σ s k t l X Y) : Rl σ s k t l X' Y' := fun a ha b hb => by
  --> ⊢ Y' (pm s σ a) (pm t σ b) = X' a b
  rw [h a ha b hb, h' _ (c.lt σ hσ a ha) _ (c'.lt σ hσ b hb), r a ha b hb]
theorem op (f : ℝ → ℝ → ℝ) (r : Rl σ s k t l X Y) (r' : Rl σ s k t l X' Y') :
    Rl σ s k t l (fun a b => f (X a b) (X' a b)) fun a b => f (Y a b) (Y' a b) := fun a ha b hb => by simp only [r a ha b hb, r' a ha b hb]
theorem tr (r : Rl σ s k t l X Y) : Rl σ t l s k (fun a b => X b a) fun a b => Y b a := fun a ha b hb => r b hb a ha
theorem mono {k' l'} (r : Rl σ s k t l X Y) (h : k' ≤ k) (h' : l' ≤ l) : Rl σ s k' t l' X Y := fun a ha b hb => r a (by omega) b (by omega)
theorem mm (g : GF) {u j} (c : Cl u j) (hσ : σ < 6) (r : Rl σ s k u j X Y) (r' : Rl σ t l u j X' Y') :
    Rl σ s k t l (fun a b => ∑ i ∈ range j, X a i * X' b i) fun a b => ∑ i ∈ range j, Y a i * Y' b i := fun a ha b hb =>
  (g.sum c hσ _).trans (sumc fun i hi => by rw [r a ha i hi, r' b hb i hi])
theorem sumA (hσ : σ < 6) {X : ℕ → ℕ → ℕ → ℝ} (c : ℕ → ℝ) (hc : ∀ A < 5, c (pn σ A) = c A) (r : ∀ A < 5, Rl σ s k t l (X A) (X (pn σ A))) :
    Rl σ s k t l (fun a b => ∑ A ∈ range 5, c A * X A a b) fun a b => ∑ A ∈ range 5, c A * X A a b := fun a ha b hb =>
  (sum_pn hσ _).symm.trans (sumc fun A hA => by rw [hc A hA, r A hA a ha b hb])
end Rl
end

end H4
end
end

-- Module Lat
def Lat.Facts : Prop :=
  (∀ «z» : ℕ, «z» < Numerics.«nl» → (((0 : ℝ) < (Numerics.«th» «z»)) ∧ (∀ «k» : ℕ, «k» < (3 : ℕ) → ((((Numerics.«co» (Numerics.«xlo» «z» «k»)) + (Real.sqrt ((12 : ℝ) * (Numerics.«GW» (2 : ℕ) «z»)))) < (Numerics.«GX» (2 : ℕ) «z» «k»)) ∧ ((((Numerics.«GX» (2 : ℕ) «z» «k») + … (the rest restates the numerics in Lean)
section
noncomputable section
namespace H4
open QM Finset Numerics Real MeasureTheory
def ex (a : ℝ) (z x : ℕ → ℝ) : ℝ := exp (-a * ∑ k ∈ range 3, (x k - z k) ^ 2)
theorem la_pos (z) : 0 < la z := one_div_pos.2 (GW_pos _ _)
theorem vb_pos (k) : 0 < vb k := by unfold vb; /-> ⊢ 0 < if k = 0 then 11e-3 else 18e-4 -/ split_ifs <;> norm_num
theorem vc_pos (k) : 0 < vc k := by unfold vc; /-> ⊢ 0 < if k = 0 then 0.115 else 55e-3 -/ split_ifs <;> norm_num
theorem phb_pos (k) : 0 < phb k := by have := vb_pos k; unfold phb; /-> this : 0 < vb k  ⊢ 0 < vb k / (1 + vb k * 1.1) -/ positivity
theorem phc_pos (k) : 0 < phc k := by have := vb_pos k; have := vc_pos k; unfold phc p32; /-> this✝ : 0 < vb k;  this : 0 < vc k  ⊢ 0 < 10 * vc k * (1 / (1 + vb k * 1.1) * √(1 / (1 + vb k * 1.1))) -/ positivity
theorem NZ_pos (k) : 0 < NZ k := by unfold NZ; split_ifs <;> norm_num
theorem gam_pos (k) : 0 < gam k := by unfold gam; /-> ⊢ 0 < if k = 0 then 0.12 else 0.15 -/ split_ifs <;> norm_num
section
variable {c x : ℕ → ℝ} {h a : ℝ} (hx : ∀ k < 3, |x k - c k| ≤ h)
include hx
theorem lin_le (v : ℕ → ℝ) : |∑ k ∈ range 3, v k * (x k - c k)| ≤ h * ∑ k ∈ range 3, |v k| := by
  rw [mul_sum]; /-> ⊢ |∑ k ∈ range 3, v k * (x k - c k)| ≤ ∑ i ∈ range 3, h * |v i| -/ exact (abs_sum_le_sum_abs _ _).trans (suml fun k hk => by rw [abs_mul, mul_comm]; gcongr; /-> k : ℕ;  hk : k < 3  ⊢ |x k - c k| ≤ h -/ exact hx k hk)
theorem coul_up (z : ℕ → ℝ) {r : ℝ} (hr : r = √(∑ k ∈ range 3, (c k - z k) ^ 2)) : 1 / max (√(∑ k ∈ range 3, (x k - z k) ^ 2)) 0.0004 ≤
    (if 5 * h + 0.0005 < r then 1 / r + (1.75 * h) ^ 2 / (r ^ 2 * (r - 1.75 * h)) else 1 / max (√(∑ k ∈ range 3, max (|c k - z k| - h) 0 ^ 2)) 0.0004) -
    2 * (if 5 * h + 0.0005 < r then 1 / (2 * r ^ 3) else 0) * ∑ k ∈ range 3, (c k - z k) * (x k - c k) := by
  have h0 : 0 ≤ h := (abs_nonneg _).trans (hx 0 (by norm_num))
  split_ifs with q
  --> q : 5 * h + 5e-4 < r  ⊢ … ≤ … - 2 * (1 / (2 * r ^ 3)) * …
  · have r2 : r ^ 2 = ∑ k ∈ range 3, (c k - z k) ^ 2 := by rw [hr, sq_sqrt (by positivity)]
    have cs := sum_mul_sq_le_sq_mul_sq (range 3) (fun k => c k - z k) fun k => x k - c k
    --> cs : (∑ i ∈ range 3, (c i - z i) * (x i - c i)) ^ 2 ≤ (∑ i ∈ range 3, (c i - z i) ^ 2) * ∑ i ∈ range 3, (x i - c i) ^ 2
    have b : ∑ k ∈ range 3, (x k - c k) ^ 2 ≤ 3 * h ^ 2 := (suml fun k hk => sq_le_sq' (abs_le.1 (hx k hk)).1 (abs_le.1 (hx k hk)).2).trans_eq (by simp)
    rw [show ∑ k ∈ range 3, (x k - z k) ^ 2 = r ^ 2 + 2 * ∑ k ∈ range 3, (c k - z k) * (x k - c k) + ∑ k ∈ range 3, (x k - c k) ^ 2 by rw [r2]; simp only [sum_range_succ, sum_range_zero]; /-> ⊢ 0 + (x 0 - z 0) ^ 2 + (x 1 - z 1) ^ 2 + (x 2 - z 2) ^ 2 = 0 + (c 0 - z 0) ^ 2 + (c 1 - z 1) ^ 2 + (c 2 - z 2) ^ 2 + 2 * (0 + (c 0 - z 0) * (x 0 - c 0) + (c 1 - z 1) * (x 1 - c 1) + (c 2 - z 2) * (x 2 - c 2)) + (0 + (x 0 - c 0) ^ 2 + (x 1 - c 1) ^ 2 + (x 2 - c 2) ^ 2) -/ ring]
    --> ⊢ 1 / max (√(r ^ 2 + 2 * … + ∑ k ∈ range 3, (x k - c k) ^ 2)) 4e-4 ≤ 1 / r + (1.75 * h) ^ 2 / (r ^ 2 * (r - 1.75 * h)) - 2 * (1 / (2 * r ^ 3)) * ∑ k ∈ range 3, (c k - z k) * (x k - c k)
    rw [← r2] at cs; clear hr r2
    --> cs : (∑ i ∈ range 3, (c i - z i) * (x i - c i)) ^ 2 ≤ r ^ 2 * ∑ i ∈ range 3, (x i - c i) ^ 2
    generalize ∑ k ∈ range 3, (c k - z k) * (x k - c k) = t at *; generalize ∑ k ∈ range 3, (x k - c k) ^ 2 = D at *
    --> t D : ℝ;  b : D ≤ 3 * h ^ 2;  cs : t ^ 2 ≤ r ^ 2 * D
    --> ⊢ 1 / max (√(r ^ 2 + 2 * t + D)) 4e-4 ≤ … - 2 * (1 / (2 * r ^ 3)) * t
    have r0 : 0 < r := by linarith
    obtain ⟨s, rfl⟩ : ∃ s, t = r * s := ⟨t / r, by field_simp⟩
    --> ⊢ 1 / max (√(r ^ 2 + 2 * (r * s) + D)) 4e-4 ≤ … - 2 * (1 / (2 * r ^ 3)) * (r * s)
    rw [mul_pow] at cs; replace cs := le_of_mul_le_mul_left cs (by positivity)
    --> cs : s ^ 2 ≤ D
    have s2 : s ^ 2 ≤ (1.75 * h) ^ 2 := by nlinarith [sq_nonneg h]
    have s1 := (abs_le_of_sq_le_sq' s2 (by positivity)).1
    --> s1 : -(1.75 * h) ≤ s
    have p1 : 0 < r + s := by linarith
    have p2 : 0 < r - 1.75 * h := by linarith
    refine (one_div_le_one_div_of_le p1 (le_max_of_le_left (le_sqrt_of_sq_le (by linarith)))).trans ?_
    --> ⊢ 1 / (r + s) ≤ 1 / r + (1.75 * h) ^ 2 / (r ^ 2 * (r - 1.75 * h)) - 2 * (1 / (2 * r ^ 3)) * (r * s)
    have : s ^ 2 / (r ^ 2 * (r + s)) ≤ (1.75 * h) ^ 2 / (r ^ 2 * (r - 1.75 * h)) := div_le_div₀ (sq_nonneg _) s2 (by positivity) (mul_le_mul_of_nonneg_left (by linarith) (sq_nonneg _))
    rw [show 1 / (r + s) = 1 / r + s ^ 2 / (r ^ 2 * (r + s)) - 2 * (1 / (2 * r ^ 3)) * (r * s) by field_simp; ring]; /-> ⊢ 1 / r + s ^ 2 / (r ^ 2 * (r + s)) - 2 * (1 / (2 * r ^ 3)) * (r * s) ≤ … -/ linarith
  --> q : ¬5 * h + 5e-4 < r  ⊢ … ≤ … - 2 * 0 * …
  · rw [mul_zero, zero_mul, sub_zero]; gcongr _ / max (√?_) _
    --> ⊢ ∑ k ∈ range 3, max (|c k - z k| - h) 0 ^ 2 ≤ ∑ k ∈ range 3, (x k - z k) ^ 2
    refine suml fun k hk => ?_
    --> k : ℕ;  hk : k < 3  ⊢ max (|c k - z k| - h) 0 ^ 2 ≤ (x k - z k) ^ 2
    rw [← sq_abs (x k - _)]; gcongr
    --> ⊢ max (|c k - z k| - h) 0 ≤ |x k - z k|
    exact max_le (by linarith [hx k hk, abs_sub_le (c k) (x k) (z k), abs_sub_comm (c k) (x k)]) (abs_nonneg _)
theorem ex_split (z) : ex a z x = ex a z c * ex a c x * exp (-(2 * a * ∑ k ∈ range 3, (c k - z k) * (x k - c k))) := by
  simp only [ex, ← exp_add, sum_range_succ, sum_range_zero]; congr 1; /-> ⊢ -a * (0 + (x 0 - z 0) ^ 2 + (x 1 - z 1) ^ 2 + (x 2 - z 2) ^ 2) = -a * (0 + (c 0 - z 0) ^ 2 + (c 1 - z 1) ^ 2 + (c 2 - z 2) ^ 2) + -a * (0 + (x 0 - c 0) ^ 2 + (x 1 - c 1) ^ 2 + (x 2 - c 2) ^ 2) + -(2 * a * (0 + (c 0 - z 0) * (x 0 - c 0) + (c 1 - z 1) * (x 1 - c 1) + (c 2 - z 2) * (x 2 - c 2))) -/ ring
theorem ex_low (ha : 0 < a) (z) {t : ℝ} (ht : 0 < t) : t * ex a z c * exp (-a * (3 * h * h)) -
    2 * ∑ k ∈ range 3, t * ex a z c * exp (-a * (3 * h * h)) * a * (c k - z k) * (x k - c k) ≤ t * ex a z x := by
  have e : exp (-a * (3 * h * h)) ≤ ex a c x := exp_le_exp.2 (mul_le_mul_of_nonpos_left
    ((suml fun k hk => sq_le_sq' (abs_le.1 (hx k hk)).1 (abs_le.1 (hx k hk)).2).trans_eq (by simp; ring)) (by linarith))
  have p : 0 < ex a z c := exp_pos _
  rw [ex_split hx]
  --> ⊢ … ≤ t * (ex a z c * ex a c x * rexp (-(2 * a * ∑ k ∈ range 3, (c k - z k) * (x k - c k))))
  calc _ = t * (ex a z c * exp (-a * (3 * h * h)) * (-(2 * a * ∑ k ∈ range 3, (c k - z k) * (x k - c k)) + 1)) := by simp only [sum_range_succ, sum_range_zero]; /-> ⊢ … - 2 * (0 + … * (c 0 - z 0) * (x 0 - c 0) + t * ex a z c * rexp (-a * (3 * h * h)) * a * (c 1 - z 1) * (x 1 - c 1) + t * ex a z c * rexp (-a * (3 * h * h)) * a * (c 2 - z 2) * (x 2 - c 2)) = t * (ex a z c * rexp (-a * (3 * h * h)) * (-(2 * a * (0 + (c 0 - z 0) * (x 0 - c 0) + (c 1 - z 1) * (x 1 - c 1) + (c 2 - z 2) * (x 2 - c 2))) + 1)) -/ ring
    _ ≤ t * (ex a z c * exp (-a * (3 * h * h)) * exp (-(2 * a * ∑ k ∈ range 3, (c k - z k) * (x k - c k)))) := by gcongr; /-> ⊢ -(2 * a * ∑ k ∈ range 3, (c k - z k) * (x k - c k)) + 1 ≤ rexp (-(2 * a * ∑ k ∈ range 3, (c k - z k) * (x k - c k))) -/ exact add_one_le_exp _
    _ ≤ _ := by gcongr
theorem ex_up (ha : 0 < a) (z) {t : ℝ} (ht : 0 < t) : t * ex a z x ≤ t * ex a z c * (exp (2 * a * h * ∑ k ∈ range 3, |c k - z k|) - 2 * a * h * ∑ k ∈ range 3, |c k - z k|) -
    2 * ∑ k ∈ range 3, t * ex a z c * a * (c k - z k) * (x k - c k) := by
  have e : ex a c x ≤ 1 := exp_le_one_iff.2 (by rw [neg_mul, neg_nonpos]; /-> ⊢ 0 ≤ a * ∑ k ∈ range 3, (x k - c k) ^ 2 -/ positivity)
  have p : 0 < ex a z c := exp_pos _
  have k (s M : ℝ) (h : |s| ≤ M) : exp s ≤ exp M - M + s := by
    have : exp s - s ≤ exp |s| - |s| := by
      rcases le_total 0 s with h | h
      --> hx : ∀ k < 3, |x k - c k| ≤ h✝¹;  h : 0 ≤ s
      · rw [abs_of_nonneg h]
      --> hx : ∀ k < 3, |x k - c k| ≤ h✝¹;  h : s ≤ 0
      · have := self_le_sinh_iff.2 (neg_nonneg.2 h); rw [sinh_eq, neg_neg] at this; rw [abs_of_nonpos h]; /-> this : -s ≤ (rexp (-s) - rexp s) / 2  ⊢ rexp s - s ≤ rexp (-s) - -s -/ linarith
    have h1 := add_one_le_exp (M - |s|); have h2 := one_le_exp (abs_nonneg s)
    --> h1 : M - |s| + 1 ≤ rexp (M - |s|);  h2 : 1 ≤ rexp |s|
    rw [exp_sub, le_div_iff₀ (exp_pos _)] at h1; /-> h1 : (M - |s| + 1) * rexp |s| ≤ rexp M -/ nlinarith
  have := k (-(2 * a * ∑ k ∈ range 3, (c k - z k) * (x k - c k))) (2 * a * (h * ∑ k ∈ range 3, |c k - z k|))
    (by rw [abs_neg, abs_mul, abs_of_pos (by positivity)]; gcongr; /-> ⊢ |∑ k ∈ range 3, (c k - z k) * (x k - c k)| ≤ h * ∑ k ∈ range 3, |c k - z k| -/ exact lin_le hx _)
  --> this : rexp (-(2 * a * ∑ k ∈ range 3, (c k - z k) * (x k - c k))) ≤ rexp (2 * a * (h * ∑ k ∈ range 3, |c k - z k|)) - 2 * a * (h * ∑ k ∈ range 3, |c k - z k|) + -(2 * a * ∑ k ∈ range 3, (c k - z k) * (x k - c k))
  rw [ex_split hx]; grw [e, this]; apply le_of_eq; simp only [sum_range_succ, sum_range_zero, mul_assoc]; ring
end
def Good (x : ℕ → ℝ) : Prop := ∑ z ∈ range nl, th z * ex (la z) (GX 2 z) x ≤ par 0 ∧
  ∑ A ∈ range 5, NZ A * (1 + gam A) / max (√(∑ k ∈ range 3, (x k - NX A k) ^ 2)) 0.0004 ≤
    ∑ z ∈ range nl, th z * la z * ex (la z) (GX 2 z) x + ∑ j ∈ range 2, phc j * ex (phb j) (NX 5) x + 0.53
theorem co_mono {X Y} (h : X ≤ Y) : co X ≤ co Y := by unfold co; /-> ⊢ ↑X / 262144 - 32 ≤ ↑Y / 262144 - 32 -/ gcongr
def Inn (H X : ℕ) (x : ℝ) := co X ≤ x ∧ x < co (X + H)
section
variable (F : Lat.Facts)
include F
theorem ex_far {z k} (hz : z < nl) (hk : k < 3) {x : ℕ → ℝ} (h : x k ≤ co (xlo z k) ∨ co (xhi z k) ≤ x k) : th z * ex (la z) (GX 2 z) x ≤ th z * exp (-12) := by
  obtain ⟨a, b, -⟩ := (F.1 z hz).2 k hk
  --> a : co (xlo z k) + √(12 * GW 2 z) < GX 2 z k;  b : GX 2 z k + √(12 * GW 2 z) < co (xhi z k)
  refine mul_le_mul_of_nonneg_left (exp_le_exp.2 ?_) (F.1 z hz).1.le
  --> ⊢ -la z * ∑ k ∈ range 3, (x k - GX 2 z k) ^ 2 ≤ -12
  have : √(12 * GW 2 z) ≤ |x k - GX 2 z k| := le_abs'.2 (h.imp (fun _ => by linarith) fun _ => by linarith)
  rw [neg_mul, neg_le_neg_iff, la, one_div_mul_eq_div, le_div_iff₀ (GW_pos _ _)]
  --> ⊢ 12 * GW 2 z ≤ ∑ k ∈ range 3, (x k - GX 2 z k) ^ 2
  exact ((sqrt_le_iff.1 this).2.trans_eq (sq_abs _)).trans (single_le_sum (f := fun k => (x k - GX 2 z k) ^ 2) (fun _ _ => sq_nonneg _) (mem_range.2 hk))
theorem box_ok {H X Y Z} (t : boxtest H X Y Z = 0) {x : ℕ → ℝ} (h0 : Inn H X (x 0)) (h1 : Inn H Y (x 1)) (h2 : Inn H Z (x 2)) : Good x := by
  unfold boxtest at t; extract_lets h c f g up slope r0 cg cv e p low at t
  --> h : ℝ;  c : ℕ → ℝ;  f : ℕ → ℕ;  g : ℕ → ℝ;  up : ℝ;  slope r0 cg cv e p low : ℕ → ℝ
  --> t : (if up < par 0 ∧ up + slope 0 + lfar < par 0 ∧ ∑ A ∈ range 5, cv A < low 0 + 0.53 then 0 else 1) = 0
  obtain ⟨-, U, L⟩ := of_not_not fun h => absurd ((if_neg h).symm.trans t) one_ne_zero
  --> U : up + slope 0 + lfar < par 0;  L : ∑ A ∈ range 5, cv A < low 0 + 0.53
  clear t
  have hx : ∀ k < 3, |x k - c k| ≤ h := by
    have {X x} (i : Inn H X x) : |x - (co X + h)| ≤ h := by
      simp only [Inn, co, h, abs_le, Nat.cast_add] at i ⊢; /-> i : ↑X / 262144 - 32 ≤ x ∧ x < (↑X + ↑H) / 262144 - 32  ⊢ -(↑H / 524288) ≤ x - (↑X / 262144 - 32 + ↑H / 524288) ∧ x - (↑X / 262144 - 32 + ↑H / 524288) ≤ ↑H / 524288 -/ constructor <;> linarith [i.1, i.2]
    intro k hk; interval_cases k; /-> k : ℕ;  hk : 0 < 3  ⊢ |x 0 - c 0| ≤ h -/ exacts [this h0, this h1, this h2]
  constructor
  --> ⊢ ∑ z ∈ range nl, th z * ex (la z) (GX 2 z) x ≤ par 0
  · have := suml (n := nl) (f := fun z => th z * ex (la z) (GX 2 z) x) (g := fun z =>
      (if f z = 0 then g z * (exp (2 * la z * h * ∑ k ∈ range 3, |c k - GX 2 z k|) - 2 * la z * h * ∑ k ∈ range 3, |c k - GX 2 z k|) else 0) + th z * exp (-12) -
      2 * ∑ k ∈ range 3, (if f z = 0 then g z * la z * (c k - GX 2 z k) else 0) * (x k - c k)) fun z hz => by
        --> z : ℕ;  hz : z < nl
        --> ⊢ th z * ex (la z) (GX 2 z) x ≤ (if f z = 0 then g z * (rexp (2 * la z * h * ∑ k ∈ range 3, |c k - GX 2 z k|) - 2 * la z * h * ∑ k ∈ range 3, |c k - GX 2 z k|) else 0) + th z * rexp (-12) - 2 * ∑ k ∈ range 3, (if f z = 0 then g z * la z * (c k - GX 2 z k) else 0) * (x k - c k)
        have t0 := (F.1 z hz).1
        --> t0 : 0 < th z
        by_cases hf : f z = 0 <;> simp only [g, hf, if_true, if_false]
        --> hf : f z = 0
        --> ⊢ th z * ex (la z) (GX 2 z) x ≤ th z * rexp (-la z * ∑ k ∈ range 3, (c k - GX 2 z k) ^ 2) * … + th z * rexp (-12) - 2 * ∑ x_1 ∈ range 3, th z * rexp (-la z * ∑ k ∈ range 3, (c k - GX 2 z k) ^ 2) * la z * (c x_1 - GX 2 z x_1) * (x x_1 - c x_1)
        · have := ex_up hx (la_pos z) (GX 2 z) t0; have : 0 < th z * exp (-12) := by positivity
          unfold ex at *; /-> this✝ : th z * rexp (-la z * ∑ k ∈ range 3, (x k - GX 2 z k) ^ 2) ≤ th z * rexp (-la z * ∑ k ∈ range 3, (c k - GX 2 z k) ^ 2) * … - 2 * ∑ k ∈ range 3, th z * rexp (-la z * ∑ k ∈ range 3, (c k - GX 2 z k) ^ 2) * la z * (c k - GX 2 z k) * (x k - c k)  ⊢ th z * rexp (-la z * ∑ k ∈ range 3, (x k - GX 2 z k) ^ 2) ≤ … -/ linarith
        --> hf : ¬f z = 0
        --> ⊢ th z * ex (la z) (GX 2 z) x ≤ 0 + th z * rexp (-12) - 2 * ∑ x_1 ∈ range 3, 0 * (x x_1 - c x_1)
        · simp only [zero_mul, sum_const_zero, mul_zero, sub_zero, zero_add]
          --> ⊢ th z * ex (la z) (GX 2 z) x ≤ th z * rexp (-12)
          rcases of_not_not fun h => hf (if_neg h) with h | h | h | h | h | h
          --> hx : ∀ k < 3, |x k - c k| ≤ h✝;  h : X + H ≤ xlo z 0
          exacts [ex_far F hz (by norm_num) (.inl (h0.2.le.trans (co_mono h))), ex_far F hz (by norm_num) (.inr ((co_mono h).trans h0.1)),
            ex_far F hz (by norm_num) (.inl (h2.2.le.trans (co_mono h))), ex_far F hz (by norm_num) (.inr ((co_mono h).trans h2.1)),
            ex_far F hz (by norm_num) (.inl (h1.2.le.trans (co_mono h))), ex_far F hz (by norm_num) (.inr ((co_mono h).trans h1.1))]
    --> this : ∑ i ∈ range nl, th i * ex (la i) (GX 2 i) x ≤ ∑ i ∈ range nl, ((if f i = 0 then g i * (rexp (2 * la i * h * ∑ k ∈ range 3, |c k - GX 2 i k|) - 2 * la i * h * ∑ k ∈ range 3, |c k - GX 2 i k|) else 0) + th i * rexp (-12) - 2 * ∑ k ∈ range 3, (if f i = 0 then g i * la i * (c k - GX 2 i k) else 0) * (x k - c k))
    rw [sum_sub_distrib, sum_add_distrib, ← mul_sum, sum_comm] at this; simp only [← sum_mul _ _ (x _ - c _)] at this
    --> this : … ≤ (∑ x ∈ range nl, if f x = 0 then g x * (rexp (2 * la x * h * ∑ k ∈ range 3, |c k - GX 2 x k|) - 2 * la x * h * ∑ k ∈ range 3, |c k - GX 2 x k|) else 0) + ∑ x ∈ range nl, th x * rexp (-12) - 2 * ∑ x_1 ∈ range 3, (∑ i ∈ range nl, if f i = 0 then g i * la i * (c x_1 - GX 2 i x_1) else 0) * (x x_1 - c x_1)
    have l := (abs_le.1 (lin_le hx fun k => ∑ z ∈ range nl, if f z = 0 then g z * la z * (c k - GX 2 z k) else 0)).1
    --> l : -(h * ∑ k ∈ range 3, |∑ z ∈ range nl, if f z = 0 then g z * la z * (c k - GX 2 z k) else 0|) ≤ ∑ k ∈ range 3, (∑ z ∈ range nl, if f z = 0 then g z * la z * (c k - GX 2 z k) else 0) * (x k - c k)
    simp only [up, slope, lfar] at U; /-> U : (∑ z ∈ range nl, if f z = 0 then g z * (rexp (2 * la z * h * ∑ k ∈ range 3, |c k - GX 2 z k|) - 2 * la z * h * ∑ k ∈ range 3, |c k - GX 2 z k|) else 0) + 2 * h * ∑ k ∈ range 3, |∑ z ∈ range nl, if f z = 0 then g z * la z * (c k - GX 2 z k) else 0| + ∑ z ∈ range nl, th z * rexp (-12) < par 0 -/ linarith
  --> ⊢ ∑ A ∈ range 5, NZ A * (1 + gam A) / max (√(∑ k ∈ range 3, (x k - NX A k) ^ 2)) 4e-4 ≤ ∑ z ∈ range nl, th z * la z * ex (la z) (GX 2 z) x + ∑ j ∈ range 2, phc j * ex (phb j) (NX 5) x + 0.53
  · have a := suml (n := nl) (g := fun z => th z * la z * ex (la z) (GX 2 z) x) (f := fun z =>
      e z - 2 * ∑ k ∈ range 3, (if f z = 0 then e z * la z * (c k - GX 2 z k) else 0) * (x k - c k)) fun z hz => by
        --> z : ℕ;  hz : z < nl
        --> ⊢ e z - 2 * ∑ k ∈ range 3, (if f z = 0 then e z * la z * (c k - GX 2 z k) else 0) * (x k - c k) ≤ th z * la z * ex (la z) (GX 2 z) x
        have t0 := mul_pos (F.1 z hz).1 (la_pos z)
        --> t0 : 0 < th z * la z
        by_cases hf : f z = 0 <;> simp only [e, g, hf, if_true, if_false]
        --> hf : f z = 0
        --> ⊢ th z * rexp (-la z * ∑ k ∈ range 3, (c k - GX 2 z k) ^ 2) * la z * rexp (-la z * (3 * h * h)) - 2 * ∑ x_1 ∈ range 3, th z * rexp (-la z * ∑ k ∈ range 3, (c k - GX 2 z k) ^ 2) * la z * rexp (-la z * (3 * h * h)) * la z * (c x_1 - GX 2 z x_1) * (x x_1 - c x_1) ≤ th z * la z * ex (la z) (GX 2 z) x
        · rw [mul_right_comm (th z) _ (la z)]; /-> ⊢ th z * la z * … * rexp (-la z * (3 * h * h)) - 2 * ∑ x_1 ∈ range 3, th z * la z * … * rexp (-la z * (3 * h * h)) * la z * (c x_1 - GX 2 z x_1) * (x x_1 - c x_1) ≤ th z * la z * ex (la z) (GX 2 z) x -/ exact ex_low hx (la_pos z) (GX 2 z) t0
        --> hf : ¬f z = 0  ⊢ 0 - 2 * ∑ x_1 ∈ range 3, 0 * (x x_1 - c x_1) ≤ th z * la z * ex (la z) (GX 2 z) x
        · simpa [ex] using (mul_pos t0 (exp_pos _ : 0 < ex (la z) (GX 2 z) x)).le
    --> a : ∑ i ∈ range nl, (e i - 2 * ∑ k ∈ range 3, (if f i = 0 then e i * la i * (c k - GX 2 i k) else 0) * (x k - c k)) ≤ ∑ i ∈ range nl, th i * la i * ex (la i) (GX 2 i) x
    have b := suml (n := 2) (g := fun j => phc j * ex (phb j) (NX 5) x) (f := fun j =>
      p j - 2 * ∑ k ∈ range 3, p j * phb j * (c k - NX 5 k) * (x k - c k)) fun j _ => ex_low hx (phb_pos j) _ (phc_pos j)
    --> b : ∑ i ∈ range 2, (p i - 2 * ∑ k ∈ range 3, p i * phb i * (c k - NX 5 k) * (x k - c k)) ≤ ∑ i ∈ range 2, phc i * ex (phb i) (NX 5) x
    rw [sum_sub_distrib, ← mul_sum, sum_comm] at a b; simp only [← sum_mul _ _ (x _ - c _)] at a b
    --> a : ∑ x ∈ range nl, e x - 2 * ∑ x_1 ∈ range 3, (∑ i ∈ range nl, if f i = 0 then e i * la i * (c x_1 - GX 2 i x_1) else 0) * (x x_1 - c x_1) ≤ …
    --> b : ∑ x ∈ range 2, p x - 2 * ∑ x_1 ∈ range 3, (∑ i ∈ range 2, p i * phb i * (c x_1 - NX 5 x_1)) * (x x_1 - c x_1) ≤ …
    have l := (abs_le.1 (lin_le hx fun k => (∑ z ∈ range nl, if f z = 0 then e z * la z * (c k - GX 2 z k) else 0) + ∑ j ∈ range 2, p j * phb j * (c k - NX 5 k) - ∑ A ∈ range 5, cg A * (c k - NX A k))).2
    --> l : ∑ k ∈ range 3, ((∑ z ∈ range nl, if f z = 0 then e z * la z * (c k - GX 2 z k) else 0) + ∑ j ∈ range 2, p j * phb j * (c k - NX 5 k) - ∑ A ∈ range 5, cg A * (c k - NX A k)) * (x k - c k) ≤ h * ∑ k ∈ range 3, |(∑ z ∈ range nl, if f z = 0 then e z * la z * (c k - GX 2 z k) else 0) + ∑ j ∈ range 2, p j * phb j * (c k - NX 5 k) - ∑ A ∈ range 5, cg A * (c k - NX A k)|
    simp only [sub_mul _ _ (x _ - c _), add_mul, sum_add_distrib, sum_sub_distrib] at l
    --> l : ∑ x_1 ∈ range 3, (∑ z ∈ range nl, if f z = 0 then e z * la z * (c x_1 - GX 2 z x_1) else 0) * (x x_1 - c x_1) + ∑ x_1 ∈ range 3, (∑ j ∈ range 2, p j * phb j * (c x_1 - NX 5 x_1)) * (x x_1 - c x_1) - ∑ x_1 ∈ range 3, (∑ A ∈ range 5, cg A * (c x_1 - NX A x_1)) * (x x_1 - c x_1) ≤ …
    have d := suml (n := 5) (f := fun A => NZ A * (1 + gam A) / max (√(∑ k ∈ range 3, (x k - NX A k) ^ 2)) 0.0004)
      (g := fun A => cv A - 2 * ∑ k ∈ range 3, cg A * (c k - NX A k) * (x k - c k)) fun A _ => by
        --> A : ℕ;  x✝ : A < 5  ⊢ … ≤ cv A - 2 * ∑ k ∈ range 3, cg A * (c k - NX A k) * (x k - c k)
        have := NZ_pos A; have := gam_pos A
        --> this✝ : 0 < NZ A;  this : 0 < gam A
        rw [div_eq_mul_one_div]; refine (mul_le_mul_of_nonneg_left (coul_up hx (NX A) (r := r0 A) rfl) (by positivity)).trans_eq ?_
        --> ⊢ NZ A * (1 + gam A) * ((if 5 * h + 5e-4 < r0 A then 1 / r0 A + (1.75 * h) ^ 2 / (r0 A ^ 2 * (r0 A - 1.75 * h)) else 1 / max (√(∑ k ∈ range 3, max (|c k - NX A k| - h) 0 ^ 2)) 4e-4) - (2 * if 5 * h + 5e-4 < r0 A then 1 / (2 * r0 A ^ 3) else 0) * ∑ k ∈ range 3, (c k - NX A k) * (x k - c k)) = …
        simp only [mul_assoc (cg A), ← mul_sum]; simp only [cv, cg]; /-> ⊢ … = (NZ A * (1 + gam A) * if 5 * h + 5e-4 < r0 A then 1 / r0 A + (1.75 * h) ^ 2 / (r0 A ^ 2 * (r0 A - 1.75 * h)) else 1 / max (√(∑ k ∈ range 3, max (|c k - NX A k| - h) 0 ^ 2)) 4e-4) - 2 * ((NZ A * (1 + gam A) * if 5 * h + 5e-4 < r0 A then 1 / (2 * r0 A ^ 3) else 0) * ∑ i ∈ range 3, (c i - NX A i) * (x i - c i)) -/ ring
    --> d : ∑ i ∈ range 5, NZ i * (1 + gam i) / max (√(∑ k ∈ range 3, (x k - NX i k) ^ 2)) 4e-4 ≤ ∑ i ∈ range 5, (cv i - 2 * ∑ k ∈ range 3, cg i * (c k - NX i k) * (x k - c k))
    rw [sum_sub_distrib, ← mul_sum, sum_comm] at d; simp only [← sum_mul _ _ (x _ - c _)] at d
    --> d : … ≤ ∑ x ∈ range 5, cv x - 2 * ∑ x_1 ∈ range 3, (∑ i ∈ range 5, cg i * (c x_1 - NX i x_1)) * (x x_1 - c x_1)
    simp only [low] at L; /-> L : ∑ A ∈ range 5, cv A < ∑ z ∈ range nl, e z + ∑ j ∈ range 2, p j - 2 * h * ∑ k ∈ range 3, |(∑ z ∈ range nl, if f z = 0 then e z * la z * (c k - GX 2 z k) else 0) + ∑ j ∈ range 2, p j * phb j * (c k - NX 5 k) - ∑ A ∈ range 5, cg A * (c k - NX A k)| + 0.53 -/ linarith
theorem boxes_ok {x : ℕ → ℝ} (o1 : x 0 ≤ x 1) (o2 : x 1 ≤ x 2) (k) : ∀ {X Y Z}, boxes k X Y Z = 0 → Inn (2 ^ k) X (x 0) → Inn (2 ^ k) Y (x 1) → Inn (2 ^ k) Z (x 2) → Good x := by
  induction k using Nat.strong_induction_on with | _ k ih =>
  --> ih : ∀ m < k, ∀ {X Y Z : ℕ}, boxes m X Y Z = 0 → Inn (2 ^ m) X (x 0) → Inn (2 ^ m) Y (x 1) → Inn (2 ^ m) Z (x 2) → Good x
  intro X Y Z t h0 h1 h2
  --> X Y Z : ℕ;  t : boxes k X Y Z = 0;  h0 : Inn (2 ^ k) X (x 0);  h1 : Inn (2 ^ k) Y (x 1)
  --> h2 : Inn (2 ^ k) Z (x 2)
  rw [boxes] at t; split_ifs at t with a b
  --> a : Y + 2 ^ k ≤ X ∨ Z + 2 ^ k ≤ Y ∨ boxtest (2 ^ k) X Y Z = 0;  t : 0 = 0
  · rcases a with a | a | a
    --> a : Y + 2 ^ k ≤ X
    · linarith [co_mono a, h0.1, h1.2]
    --> a : Z + 2 ^ k ≤ Y
    · linarith [co_mono a, h1.1, h2.2]
    --> a : boxtest (2 ^ k) X Y Z = 0
    · exact box_ok F a h0 h1 h2
  --> a : ¬(Y + 2 ^ k ≤ X ∨ Z + 2 ^ k ≤ Y ∨ boxtest (2 ^ k) X Y Z = 0);  b : ¬k = 0
  --> t : ∑ a ∈ range 2, ∑ b ∈ range 2, ∑ c ∈ range 2, boxes (k - 1) (X + a * 2 ^ (k - 1)) (Y + b * 2 ^ (k - 1)) (Z + c * 2 ^ (k - 1)) = 0
  have s {X x} (h : Inn (2 ^ k) X x) : ∃ a ∈ range 2, Inn (2 ^ (k - 1)) (X + a * 2 ^ (k - 1)) x := by
    by_cases c : x < co (X + 2 ^ (k - 1))
    --> c : x < co (X + 2 ^ (k - 1))
    · exact ⟨0, by simp, by simpa using h.1, by simpa⟩
    --> c : ¬x < co (X + 2 ^ (k - 1))
    · refine ⟨1, by simp, by simpa using c, h.2.trans_eq (congrArg _ ?_)⟩
      --> ⊢ X + 2 ^ k = X + 1 * 2 ^ (k - 1) + 2 ^ (k - 1)
      obtain ⟨j, rfl⟩ := Nat.exists_eq_succ_of_ne_zero b; simp [pow_succ]; ring
  obtain ⟨a, ha, h0⟩ := s h0; obtain ⟨b', hb, h1⟩ := s h1; obtain ⟨c, hc, h2⟩ := s h2
  --> a : ℕ;  ha : a ∈ range 2;  h0 : Inn (2 ^ (k - 1)) (X + a * 2 ^ (k - 1)) (x 0);  b' : ℕ
  --> hb : b' ∈ range 2;  h1 : Inn (2 ^ (k - 1)) (Y + b' * 2 ^ (k - 1)) (x 1);  c : ℕ;  hc : c ∈ range 2
  --> h2 : Inn (2 ^ (k - 1)) (Z + c * 2 ^ (k - 1)) (x 2)
  simp only [sum_eq_zero_iff] at t
  --> t : ∀ i ∈ range 2, ∀ i_1 ∈ range 2, ∀ i_2 ∈ range 2, boxes (k - 1) (X + i * 2 ^ (k - 1)) (Y + i_1 * 2 ^ (k - 1)) (Z + i_2 * 2 ^ (k - 1)) = 0
  exact ih _ (by omega) (t a ha b' hb c hc) h0 h1 h2
theorem good_sorted {x : ℕ → ℝ} (o1 : x 0 ≤ x 1) (o2 : x 1 ≤ x 2) : Good x := by
  by_cases h : ∀ k < 3, -32 ≤ x k ∧ x k < 32
  --> h : ∀ k < 3, -32 ≤ x k ∧ x k < 32
  · have s (k) (hk : k < 3) : ∃ a < 32, Inn (2 ^ 19) (a * 524288) (x k) := by
      obtain ⟨a, b⟩ := h k hk
      --> a : -32 ≤ x k;  b : x k < 32
      have p : 0 ≤ x k / 2 + 16 := by linarith
      refine ⟨⌊x k / 2 + 16⌋₊, (Nat.floor_lt p).2 (by push_cast; linarith), ?_, ?_⟩ <;> unfold co <;> push_cast <;>
        linarith [Nat.floor_le p, Nat.lt_floor_add_one (x k / 2 + 16)]
    obtain ⟨a, ha, h0⟩ := s 0 (by norm_num); obtain ⟨b, hb, h1⟩ := s 1 (by norm_num); obtain ⟨c, hc, h2⟩ := s 2 (by norm_num)
    --> a : ℕ;  ha : a < 32;  h0 : Inn (2 ^ 19) (a * 524288) (x 0);  b : ℕ;  hb : b < 32
    --> h1 : Inn (2 ^ 19) (b * 524288) (x 1);  c : ℕ;  hc : c < 32;  h2 : Inn (2 ^ 19) (c * 524288) (x 2)
    have t := F.2.2.1 ((a * 1024 + b * 32 + c) * 20495 % 32768) (Nat.mod_lt _ (by norm_num))
    --> t : boxes 19 ((a * 1024 + b * 32 + c) * 20495 % 32768 * 7919 % 32768 / 1024 * 524288) ((a * 1024 + b * 32 + c) * 20495 % 32768 * 7919 % 32768 / 32 % 32 * 524288) ((a * 1024 + b * 32 + c) * 20495 % 32768 * 7919 % 32768 % 32 * 524288) = 0
    rw [Nat.mod_mul_mod, mul_assoc, ← Nat.mul_mod_mod, show 20495 * 7919 % 32768 = 1 by norm_num, mul_one] at t
    --> t : boxes 19 ((a * 1024 + b * 32 + c) % 32768 / 1024 * 524288) ((a * 1024 + b * 32 + c) % 32768 / 32 % 32 * 524288) ((a * 1024 + b * 32 + c) % 32768 % 32 * 524288) = 0
    refine boxes_ok F o1 o2 19 ?_ h0 h1 h2
    --> ⊢ boxes 19 (a * 524288) (b * 524288) (c * 524288) = 0
    convert t using 3 <;> omega
  --> h : ¬∀ k < 3, -32 ≤ x k ∧ x k < 32
  · obtain ⟨k, hk, h⟩ : ∃ k < 3, x k < -32 ∨ 32 ≤ x k := by simpa only [not_forall, not_and_or, not_le, not_lt, exists_prop] using h
    constructor
    --> ⊢ ∑ z ∈ range nl, th z * ex (la z) (GX 2 z) x ≤ par 0
    · refine le_trans (suml fun z hz => ex_far F hz hk (h.imp (fun h => ?_) fun h => ?_)) F.2.1.le
      --> z : ℕ;  hz : z < nl;  h : x k < -32  ⊢ x k ≤ co (xlo z k)
      · unfold co; have : (0 : ℝ) ≤ xlo z k := by positivity
        --> ⊢ x k ≤ ↑(xlo z k) / 262144 - 32
        linarith
      --> z : ℕ;  hz : z < nl;  h : 32 ≤ x k  ⊢ co (xhi z k) ≤ x k
      · linarith [((F.1 z hz).2 k hk).2.2]
    --> ⊢ ∑ A ∈ range 5, NZ A * (1 + gam A) / max (√(∑ k ∈ range 3, (x k - NX A k) ^ 2)) 4e-4 ≤ ∑ z ∈ range nl, th z * la z * ex (la z) (GX 2 z) x + ∑ j ∈ range 2, phc j * ex (phb j) (NX 5) x + 0.53
    · have a : 0 ≤ ∑ z ∈ range nl, th z * la z * ex (la z) (GX 2 z) x := sum_nonneg fun z hz => (mul_pos (mul_pos (F.1 z (mem_range.1 hz)).1 (la_pos z)) (exp_pos _)).le
      have b : 0 ≤ ∑ j ∈ range 2, phc j * ex (phb j) (NX 5) x := sum_nonneg fun z hz => (mul_pos (phc_pos z) (exp_pos _)).le
      refine (suml (g := fun A => NZ A * (1 + gam A) / 30) fun A _ => ?_).trans (le_trans (b := 0.53) (by norm_num [sum_range_succ, NZ, gam]) (by linarith))
      --> A : ℕ;  x✝ : A < 5
      --> ⊢ NZ A * (1 + gam A) / max (√(∑ k ∈ range 3, (x k - NX A k) ^ 2)) 4e-4 ≤ NZ A * (1 + gam A) / 30
      have := NZ_pos A; have := gam_pos A
      --> this✝ : 0 < NZ A;  this : 0 < gam A
      gcongr
      --> ⊢ 30 ≤ max (√(∑ k ∈ range 3, (x k - NX A k) ^ 2)) 4e-4
      refine le_max_of_le_left (le_sqrt_of_sq_le (le_trans ?_ (single_le_sum (f := fun k => (x k - NX A k) ^ 2) (fun _ _ => sq_nonneg _) (mem_range.2 hk))))
      --> ⊢ 30 ^ 2 ≤ (x k - NX A k) ^ 2
      have : -2 ≤ NX A k ∧ NX A k ≤ 2 := by unfold NX; /-> ⊢ (-2 ≤ if A = 0 then -48e-3 else if A = 3 then 1.68 else if A = 5 then -3e-2 else if k = if A = 1 then 1 else if A = 2 then 0 else 2 then 1.104 else -1.2) ∧ (if A = 0 then -48e-3 else if A = 3 then 1.68 else if A = 5 then -3e-2 else if k = if A = 1 then 1 else if A = 2 then 0 else 2 then 1.104 else -1.2) ≤ 2 -/ split_ifs <;> norm_num
      rcases h with h | h <;> nlinarith [this.1, this.2]
theorem good_all (g : GF) (x : ℕ → ℝ) : Good x := by
  obtain ⟨σ, hσ, o1, o2⟩ : ∃ σ < 6, x (P3 σ 0) ≤ x (P3 σ 1) ∧ x (P3 σ 1) ≤ x (P3 σ 2) := by
    simp only [Nat.exists_lt_succ_right]; norm_num [P3]; /-> ⊢ ((((x 0 ≤ x 1 ∧ x 1 ≤ x 2 ∨ x 0 ≤ x 2 ∧ x 2 ≤ x 1) ∨ x 1 ≤ x 0 ∧ x 0 ≤ x 2) ∨ x 1 ≤ x 2 ∧ x 2 ≤ x 0) ∨ x 2 ≤ x 0 ∧ x 0 ≤ x 1) ∨ x 2 ≤ x 1 ∧ x 1 ≤ x 0 -/ grind
  obtain ⟨U, L⟩ := good_sorted F (x := fun k => x (P3 σ k)) o1 o2
  --> U : (∑ z ∈ range nl, th z * ex (la z) (GX 2 z) fun k => x (P3 σ k)) ≤ par 0
  --> L : ∑ A ∈ range 5, NZ A * (1 + gam A) / max (√(∑ k ∈ range 3, ((fun k => x (P3 σ k)) k - NX A k) ^ 2)) 4e-4 ≤ ((∑ z ∈ range nl, th z * la z * ex (la z) (GX 2 z) fun k => x (P3 σ k)) + ∑ j ∈ range 2, phc j * ex (phb j) (NX 5) fun k => x (P3 σ k)) + 0.53
  have e1 {z} (hz : z < nl) : la (pm 2 σ z) = la z := by simp only [la, g.par g.cnl hσ hz]
  have e2 {z z' : ℕ → ℝ} (h : ∀ k < 3, z' k = z (P3 σ k)) : ∑ k ∈ range 3, (x (P3 σ k) - z' k) ^ 2 = ∑ k ∈ range 3, (x k - z k) ^ 2 := sum_P3 hσ fun k hk => by rw [h k hk]
  rw [g.sum g.cnl hσ] at U L; rw [← sum_pn hσ] at L
  --> U : (∑ a ∈ range nl, th (pm 2 σ a) * ex (la (pm 2 σ a)) (GX 2 (pm 2 σ a)) fun k => x (P3 σ k)) ≤ par 0
  --> L : ∑ k ∈ range 5, NZ (pn σ k) * (1 + gam (pn σ k)) / max (√(∑ k_1 ∈ range 3, ((fun k => x (P3 σ k)) k_1 - NX (pn σ k) k_1) ^ 2)) 4e-4 ≤ ((∑ a ∈ range nl, th (pm 2 σ a) * la (pm 2 σ a) * ex (la (pm 2 σ a)) (GX 2 (pm 2 σ a)) fun k => x (P3 σ k)) + …) + 0.53
  refine ⟨le_of_eq_of_le (sumc fun z hz => ?_) U, le_of_eq_of_le (sumc fun A hA => ?_) (L.trans_eq ?_)⟩
  --> z : ℕ;  hz : z < nl
  --> ⊢ th z * ex (la z) (GX 2 z) x = th (pm 2 σ z) * ex (la (pm 2 σ z)) (GX 2 (pm 2 σ z)) fun k => x (P3 σ k)
  · simp only [ex, e1 hz, e2 (g.par g.cnl hσ hz).2.2, F.2.2.2.1 σ hσ z hz]
  --> A : ℕ;  hA : A < 5
  --> ⊢ NZ A * (1 + gam A) / max (√(∑ k ∈ range 3, (x k - NX A k) ^ 2)) 4e-4 = NZ (pn σ A) * (1 + gam (pn σ A)) / max (√(∑ k ∈ range 3, ((fun k => x (P3 σ k)) k - NX (pn σ A) k) ^ 2)) 4e-4
  · simp only [e2 (NX_pn hσ hA), NZ, gam, pn_zero σ hσ A hA]
  --> ⊢ ((∑ a ∈ range nl, th (pm 2 σ a) * la (pm 2 σ a) * ex (la (pm 2 σ a)) (GX 2 (pm 2 σ a)) fun k => x (P3 σ k)) + ∑ j ∈ range 2, phc j * ex (phb j) (NX 5) fun k => x (P3 σ k)) + 0.53 = ∑ z ∈ range nl, th z * la z * ex (la z) (GX 2 z) x + ∑ j ∈ range 2, phc j * ex (phb j) (NX 5) x + 0.53
  · congr 2
    --> ⊢ (∑ a ∈ range nl, th (pm 2 σ a) * la (pm 2 σ a) * ex (la (pm 2 σ a)) (GX 2 (pm 2 σ a)) fun k => x (P3 σ k)) = ∑ z ∈ range nl, th z * la z * ex (la z) (GX 2 z) x
    · exact sumc fun z hz => by simp only [ex, e1 hz, e2 (g.par g.cnl hσ hz).2.2, F.2.2.2.1 σ hσ z hz]
    --> ⊢ (∑ j ∈ range 2, phc j * ex (phb j) (NX 5) fun k => x (P3 σ k)) = ∑ j ∈ range 2, phc j * ex (phb j) (NX 5) x
    · simp only [ex, e2 (z := NX 5) (z' := NX 5) (by simp [NX])]
end
def Phi (x : Space) : ℝ := ∑ j ∈ range 2, phc j * exp (-phb j * ‖x - RN 5‖ ^ 2)
@[fun_prop] theorem trial_Phi : Trial Phi := by
  have := phb_pos 0; have := phb_pos 1
  --> this✝ : 0 < phb 0;  this : 0 < phb 1
  unfold Phi; simp only [sum_range_succ, sum_range_zero, zero_add]; /-> ⊢ Trial fun x => phc 0 * rexp (-phb 0 * ‖x - RN 5‖ ^ 2) + phc 1 * rexp (-phb 1 * ‖x - RN 5‖ ^ 2) -/ fun_prop (disch := assumption)
def PF := VF Phi trial_Phi.weight
theorem poinc {w : ℝ} (hw : 0 < w) (P) (d : Tf) : 1 / w * (∫ x, exp (-(1 / w) * ‖x - P‖ ^ 2) * d.f x ^ 2) ≤
    (∫ x, exp (-(1 / w) * ‖x - P‖ ^ 2) * gradSq d.f x) / 2 + 1 / w * (√π * √w) ^ 3 * SF (CL w P) d ^ 2 := by
  have := gaussian_poincare (one_div_pos.2 hw) P 1 d.trial
  --> this : (2 * (1 / w) * ↑1 * ∫ (x : Space), rexp (-(1 / w) * ‖x - P‖ ^ 2) * d.f x ^ 2) - ∑ m ∈ shellsBelow 1, 2 * (1 / w) * (↑1 - ↑(m 0) - ↑(m 1) - ↑(m 2)) * (∫ (x : Space), oscillatorState (fun x => 1 / w) P m x * rexp (-(1 / w / 2) * ‖x - P‖ ^ 2) * d.f x) ^ 2 ≤ ∫ (x : Space), rexp (-(1 / w) * ‖x - P‖ ^ 2) * gradSq d.f x
  have e (x) : oscillatorState (fun _ => 1 / w) P ![0, 0, 0] x * exp (-(1 / w / 2) * ‖x - P‖ ^ 2) * d.f x = √(√(1 / w / π)) ^ 3 * (√π * √w) ^ 3 * (cl w P x * d.f x) := by
    have : exp (-w⁻¹ * ‖x - P‖ ^ 2) = (∏ k, exp (-(1 / w / 2) * (x k - P k) ^ 2)) * exp (-(1 / w / 2) * ‖x - P‖ ^ 2) := by
      rw [← exp_sum, ← exp_add, ← mul_sum, nsq]; congr 1; /-> ⊢ -w⁻¹ * ∑ k, (x.ofLp k - P.ofLp k) ^ 2 = -(1 / w / 2) * ∑ i, (x.ofLp i - P.ofLp i) ^ 2 + -(1 / w / 2) * ∑ k, (x.ofLp k - P.ofLp k) ^ 2 -/ ring
    rw [cl, this]; simp [oscillatorState, oscillatorMode, Fin.prod_univ_three, -sqrt_div', -sqrt_div, -mul_inv_rev]; field_simp
  --> e : ∀ (x : Space), oscillatorState (fun x => 1 / w) P ![0, 0, 0] x * rexp (-(1 / w / 2) * ‖x - P‖ ^ 2) * d.f x = √√(1 / w / π) ^ 3 * (√π * √w) ^ 3 * (cl w P x * d.f x)
  simp only [sum_shellsBelow, sum_range_one, Nat.sub_zero, e, integral_const_mul] at this
  --> this : … - 2 * (1 / w) * (↑1 - ↑(![0, 0, 0] 0) - ↑(![0, 0, 0] 1) - ↑(![0, 0, 0] 2)) * (√√(1 / w / π) ^ 3 * (√π * √w) ^ 3 * ∫ (a : Space), cl w P a * d.f a) ^ 2 ≤ …
  rw [SF_eq, CL_f hw]
  --> ⊢ … ≤ … + 1 / w * (√π * √w) ^ 3 * (∫ (x : Space), cl w P x * d.f x) ^ 2
  have k : (√(√(1 / w / π)) ^ 3 * (√π * √w) ^ 3) ^ 2 = (√π * √w) ^ 3 := by
    rw [mul_pow, pow_right_comm, sq_sqrt (sqrt_nonneg _), sqrt_div (by positivity), one_div, sqrt_inv]; /-> ⊢ ((√w)⁻¹ / √π) ^ 3 * ((√π * √w) ^ 3) ^ 2 = (√π * √w) ^ 3 -/ field_simp
  rw [mul_pow _ _ 2, k] at this
  --> this : … - … * ((√π * √w) ^ 3 * (∫ (a : Space), cl w P a * d.f a) ^ 2) ≤ …
  simp only [Matrix.cons_val, Nat.cast_zero, Nat.cast_one] at this; /-> this : (2 * (1 / w) * 1 * …) - 2 * (1 / w) * (1 - 0 - 0 - 0) * … ≤ … -/ linarith
theorem hardy' (d : Tf) (R : Space) : ∫ x, 1 / ‖x - R‖ ^ 2 * d.f x ^ 2 ≤ 8 * KF d d := by
  have W : Weight fun x : Space => -(1 / 8) * (1 / ‖x - R‖ ^ 2) := by fun_prop
  have k {u} (hu : Trial u) : form₁ (fun x : Space => -(1 / 8) * (1 / ‖x - R‖ ^ 2)) u u = (∫ x, gradSq u x) / 2 + -(1 / 8) * ∫ x, 1 / ‖x - R‖ ^ 2 * u x ^ 2 := by
    rw [form₁_self W hu]; /-> ⊢ (∫ (x : Space), gradSq u x) / 2 + ∫ (x : Space), -(1 / 8) * (1 / ‖x - R‖ ^ 2) * u x ^ 2 = … -/ simp only [mul_assoc, integral_const_mul]
  obtain ⟨_, A⟩ := d.trial.exists_approximates
  --> w✝ : ℕ → Space → ℝ;  A : Approximates w✝ d.f
  have := ge_of_tendsto' (b := 0) (A.tendsto_form₁ A W) fun i => by rw [k (A.test i).trial]; /-> i : ℕ  ⊢ 0 ≤ (∫ (x : Space), gradSq (w✝ i) x) / 2 + -(1 / 8) * ∫ (x : Space), 1 / ‖x - R‖ ^ 2 * w✝ i x ^ 2 -/ linarith [hardy (A.test i) R]
  --> this : 0 ≤ form₁ (fun x => -(1 / 8) * (1 / ‖x - R‖ ^ 2)) d.f d.f
  rw [k d.trial] at this; rw [KF_self]; /-> this : 0 ≤ (∫ (x : Space), gradSq d.f x) / 2 + -(1 / 8) * ∫ (x : Space), 1 / ‖x - R‖ ^ 2 * d.f x ^ 2  ⊢ ∫ (x : Space), 1 / ‖x - R‖ ^ 2 * d.f x ^ 2 ≤ 8 * ((∫ (x : Space), gradSq d.f x) / 2) -/ linarith
theorem coercive (F : Lat.Facts) (g : GF) (d : Tf) : ∑ A ∈ range 5, NZ A * (1 + gam A) * CF A d d ≤
    (par 0 + 0.011) * KF d d + ∑ z ∈ range nl, lD z * SF (gf 2 z) d ^ 2 + PF d d + 0.53 * SF d d := by
  let E (z) (x : Space) := exp (-la z * ‖x - pt (GX 2 z)‖ ^ 2)
  have tE (z) : Trial (E z) := by have := la_pos z; /-> this : 0 < la z -/ fun_prop (disch := assumption)
  have G (x : Space) : ∑ z ∈ range nl, th z * E z x ≤ par 0 ∧ ∑ A ∈ range 5, NZ A * (1 + gam A) / max ‖x - RN A‖ 0.0004 ≤ ∑ z ∈ range nl, th z * la z * E z x + Phi x + 0.53 := by
    obtain ⟨y, rfl⟩ : ∃ y, x = pt y := ⟨fun k => x (Fin.ofNat 3 k), by ext k; /-> k : Fin 3  ⊢ x.ofLp k = (pt fun k => x.ofLp (Fin.ofNat 3 k)).ofLp k -/ simp [pt]⟩
    --> ⊢ ∑ z ∈ range nl, th z * E z (pt y) ≤ par 0 ∧ ∑ A ∈ range 5, NZ A * (1 + gam A) / max ‖pt y - RN A‖ 4e-4 ≤ ∑ z ∈ range nl, th z * la z * E z (pt y) + Phi (pt y) + 0.53
    simpa only [Good, ex, ← pt_d, sqrt_sq (norm_nonneg _), E, Phi, RN] using good_all F g y
  have Pz (z) := poinc (GW_pos 2 z) (pt (GX 2 z)) d
  --> Pz : ∀ (z : ℕ), 1 / GW 2 z * ∫ (x : Space), rexp (-(1 / GW 2 z) * ‖x - pt (GX 2 z)‖ ^ 2) * d.f x ^ 2 ≤ (∫ (x : Space), rexp (-(1 / GW 2 z) * ‖x - pt (GX 2 z)‖ ^ 2) * gradSq d.f x) / 2 + 1 / GW 2 z * (√π * √(GW 2 z)) ^ 3 * (SF (CL (GW 2 z) (pt (GX 2 z)))) d ^ 2
  replace Pz (z) : la z * (∫ x, E z x * d.f x ^ 2) ≤ (∫ x, E z x * gradSq d.f x) / 2 + la z * _ * _ := Pz z
  --> Pz : ∀ (z : ℕ), la z * ∫ (x : Space), E z x * d.f x ^ 2 ≤ (∫ (x : Space), E z x * gradSq d.f x) / 2 + la z * (√π * √(GW 2 z)) ^ 3 * …
  clear_value E
  have rg : Rapid (gradSq d.f) := by unfold gradSq; /-> ⊢ Rapid fun x => ∑ k, pd (unit k) d.f x ^ 2 -/ fun_prop
  have a : ∫ x, ∑ z ∈ range nl, th z * (E z x * gradSq d.f x) ≤ ∫ x, par 0 * gradSq d.f x := integral_mono (by fun_prop) (by fun_prop) fun x => by
    --> x : Space  ⊢ ∑ z ∈ range nl, th z * (E z x * gradSq d.f x) ≤ par 0 * gradSq d.f x
    simp only [← mul_assoc, ← sum_mul]; /-> ⊢ (∑ i ∈ range nl, th i * E i x) * gradSq d.f x ≤ par 0 * gradSq d.f x -/ exact mul_le_mul_of_nonneg_right (G x).1 (by unfold gradSq; /-> ⊢ 0 ≤ ∑ k, pd (unit k) d.f x ^ 2 -/ positivity)
  have b : ∫ x, ∑ A ∈ range 5, NZ A * (1 + gam A) * (1 / ‖x - RN A‖ * d.f x ^ 2 - 0.0001 * (1 / ‖x - RN A‖ ^ 2 * d.f x ^ 2)) ≤
      ∫ x, (∑ z ∈ range nl, th z * la z * (E z x * d.f x ^ 2) + Phi x * d.f x ^ 2 + 0.53 * d.f x ^ 2) := integral_mono (by fun_prop) (by fun_prop) fun x => by
    --> x : Space
    --> ⊢ ∑ A ∈ range 5, NZ A * (1 + gam A) * (1 / ‖x - RN A‖ * d.f x ^ 2 - 1e-4 * (1 / ‖x - RN A‖ ^ 2 * d.f x ^ 2)) ≤ ∑ z ∈ range nl, th z * la z * (E z x * d.f x ^ 2) + Phi x * d.f x ^ 2 + 0.53 * d.f x ^ 2
    simp only [← mul_assoc, ← sub_mul, ← sum_mul, ← add_mul]
    --> ⊢ (∑ i ∈ range 5, NZ i * (1 + gam i) * (1 / ‖x - RN i‖ - 1e-4 * (1 / ‖x - RN i‖ ^ 2))) * d.f x ^ 2 ≤ (∑ i ∈ range nl, th i * la i * E i x + Phi x + 0.53) * d.f x ^ 2
    refine mul_le_mul_of_nonneg_right (le_trans (suml fun A _ => ?_) (G x).2) (sq_nonneg _)
    --> A : ℕ;  x✝ : A < 5
    --> ⊢ NZ A * (1 + gam A) * (1 / ‖x - RN A‖ - 1e-4 * (1 / ‖x - RN A‖ ^ 2)) ≤ NZ A * (1 + gam A) / max ‖x - RN A‖ 4e-4
    have := NZ_pos A; have := gam_pos A
    --> this✝ : 0 < NZ A;  this : 0 < gam A
    rw [div_eq_mul_one_div (NZ A * _), ← one_div_pow]; gcongr _ * ?_
    --> ⊢ 1 / ‖x - RN A‖ - 1e-4 * (1 / ‖x - RN A‖) ^ 2 ≤ 1 / max ‖x - RN A‖ 4e-4
    rcases max_choice ‖x - RN A‖ 0.0004 with h | h <;> rw [h] <;> generalize 1 / ‖x - RN A‖ = t <;> norm_num <;> nlinarith [sq_nonneg (t - 5000)]
  rw [integral_finsetSum _ fun _ _ => by fun_prop] at a b
  --> a : ∑ i ∈ range nl, ∫ (a : Space), th i * (E i a * gradSq d.f a) ≤ ∫ (x : Space), par 0 * gradSq d.f x
  --> b : ∑ i ∈ range 5, ∫ (a : Space), NZ i * (1 + gam i) * (1 / ‖a - RN i‖ * d.f a ^ 2 - 1e-4 * (1 / ‖a - RN i‖ ^ 2 * d.f a ^ 2)) ≤ …
  rw [integral_add (by fun_prop) (by fun_prop), integral_add (by fun_prop) (by fun_prop), integral_finsetSum _ fun _ _ => by fun_prop] at b
  --> b : … ≤ ((∑ i ∈ range nl, ∫ (a : Space), th i * la i * (E i a * d.f a ^ 2)) + ∫ (a : Space), Phi a * d.f a ^ 2) + ∫ (a : Space), 0.53 * d.f a ^ 2
  have sp (A) := integral_sub (μ := volume) (f := fun x => 1 / ‖x - RN A‖ * d.f x ^ 2) (g := fun x => 0.0001 * (1 / ‖x - RN A‖ ^ 2 * d.f x ^ 2)) (by fun_prop) (by fun_prop)
  --> sp : ∀ (A : ℕ), ∫ (a : Space), 1 / ‖a - RN A‖ * d.f a ^ 2 - 1e-4 * (1 / ‖a - RN A‖ ^ 2 * d.f a ^ 2) = (∫ (a : Space), 1 / ‖a - RN A‖ * d.f a ^ 2) - ∫ (a : Space), 1e-4 * (1 / ‖a - RN A‖ ^ 2 * d.f a ^ 2)
  simp only [integral_const_mul, sp] at a b
  --> a : ∑ x ∈ range nl, th x * ∫ (a : Space), E x a * gradSq d.f a ≤ par 0 * ∫ (a : Space), gradSq d.f a
  --> b : ∑ x ∈ range 5, NZ x * (1 + gam x) * ((∫ (a : Space), 1 / ‖a - RN x‖ * d.f a ^ 2) - 1e-4 * ∫ (a : Space), 1 / ‖a - RN x‖ ^ 2 * d.f a ^ 2) ≤ ((∑ x ∈ range nl, th x * la x * ∫ (a : Space), E x a * d.f a ^ 2) + ∫ (a : Space), Phi a * d.f a ^ 2) + 0.53 * ∫ (a : Space), d.f a ^ 2
  have c : ∑ z ∈ range nl, th z * la z * (∫ x, E z x * d.f x ^ 2) ≤ (∑ z ∈ range nl, th z * ∫ x, E z x * gradSq d.f x) / 2 + ∑ z ∈ range nl, lD z * SF (gf 2 z) d ^ 2 := by
    rw [sum_div, ← sum_add_distrib]; refine suml fun z hz => ?_
    --> z : ℕ;  hz : z < nl
    --> ⊢ … ≤ (th z * ∫ (x : Space), E z x * gradSq d.f x) / 2 + lD z * (SF (gf 2 z)) d ^ 2
    have : GQ 2 z ≠ 0 := fun h => by simpa [lD, h] using F.2.2.2.2.1 z hz
    rw [mul_assoc]; refine (mul_le_mul_of_nonneg_left (Pz z) (F.1 z hz).1.le).trans_eq ?_
    --> ⊢ th z * ((∫ (x : Space), E z x * gradSq d.f x) / 2 + la z * (√π * √(GW 2 z)) ^ 3 * (SF (CL (GW 2 z) (pt (GX 2 z)))) d ^ 2) = …
    simp only [gf, lD, map_smul, LinearMap.smul_apply, smul_eq_mul]; /-> ⊢ … = … + th z * la z * (√π * √(GW 2 z)) ^ 3 / GQ 2 z ^ 2 * (GQ 2 z * (SF (CL (GW 2 z) (pt (GX 2 z)))) d) ^ 2 -/ field_simp
  have H := fun A => hardy' d (RN A)
  --> H : ∀ (A : ℕ), ∫ (x : Space), 1 / ‖x - RN A‖ ^ 2 * d.f x ^ 2 ≤ 8 * (KF d) d
  simp only [CF, PF, SF_eq, VF_eq, ← sq]
  --> ⊢ ∑ x ∈ range 5, NZ x * (1 + gam x) * ∫ (x_1 : Space), 1 / ‖x_1 - RN x‖ * d.f x_1 ^ 2 ≤ ((par 0 + 11e-3) * (KF d) d + ∑ x ∈ range nl, lD x * (∫ (x_1 : Space), (gf 2 x).f x_1 * d.f x_1) ^ 2 + ∫ (x : Space), Phi x * d.f x ^ 2) + 0.53 * ∫ (x : Space), d.f x ^ 2
  have s5 (f : ℕ → ℝ) : ∑ A ∈ range 5, NZ A * (1 + gam A) * f A = 8.96 * f 0 + 1.15 * (f 1 + f 2 + f 3 + f 4) := by norm_num [sum_range_succ, NZ, gam]; /-> ⊢ 224 / 25 * f 0 + 23 / 20 * f 1 + 23 / 20 * f 2 + 23 / 20 * f 3 + 23 / 20 * f 4 = 224 / 25 * f 0 + 23 / 20 * (f 1 + f 2 + f 3 + f 4) -/ ring
  rw [s5] at b ⊢
  --> ⊢ (8.96 * ∫ (x : Space), 1 / ‖x - RN 0‖ * d.f x ^ 2) + 1.15 * ((((∫ (x : Space), 1 / ‖x - RN 1‖ * d.f x ^ 2) + ∫ (x : Space), 1 / ‖x - RN 2‖ * d.f x ^ 2) + ∫ (x : Space), 1 / ‖x - RN 3‖ * d.f x ^ 2) + ∫ (x : Space), 1 / ‖x - RN 4‖ * d.f x ^ 2) ≤ …
  simp only [SF_eq] at c
  --> c : … ≤ … + ∑ x ∈ range nl, lD x * (∫ (x_1 : Space), (gf 2 x).f x_1 * d.f x_1) ^ 2
  linarith [H 0, H 1, H 2, H 3, H 4, congrArg (par 0 * ·) (KF_self d), KF_nonneg d]
theorem gauss_sum {ι : Type} (s : Finset ι) (c b : ι → ℝ) (hb : ∀ i, 0 ≤ b i) {w : ℝ} (hw : 0 < w) (P Q : Space) :
    ∫ x, (∑ i ∈ s, c i * exp (-b i * ‖x - Q‖ ^ 2)) * cl w P x = ∑ i ∈ s, c i * cG (b i) w (‖P - Q‖ ^ 2) := by
  simp only [sum_mul, mul_assoc]
  --> ⊢ ∫ (x : Space), ∑ x_1 ∈ s, c x_1 * (rexp (-b x_1 * ‖x - Q‖ ^ 2) * cl w P x) = …
  rw [integral_finsetSum _ fun i _ => (((trial_cl hw).rapid.integrable).bdd_mul (c := 1) (Continuous.aestronglyMeasurable (by fun_prop))
    (.of_forall fun x => by have := hb i; rw [norm_eq_abs, abs_exp, exp_le_one_iff, neg_mul, neg_nonpos]; positivity)).const_mul _]
  --> ⊢ ∑ i ∈ s, ∫ (a : Space), c i * (rexp (-b i * ‖a - Q‖ ^ 2) * cl w P a) = ∑ i ∈ s, c i * cG (b i) w (‖P - Q‖ ^ 2)
  simp only [integral_const_mul, cl_gauss hw (hb _)]

end H4
end
end

-- Module Al2
section
noncomputable section
namespace H4
open QM Finset Numerics Real MeasureTheory
theorem bil_sym {n} {X : ℕ → ℕ → ℝ} (h : ∀ a b, X a b = X b a) (x y) : bil n n X x y = bil n n X y x := by rw [← bil_tr X]; simp only [h]
theorem maxmin {X : ℕ → ℕ → ℝ} (h : ∀ a b, X a b = X b a) (a b) : X (max a b) (min a b) = X a b := by
  rcases le_total a b with k | k <;> simp [k, h b a]
theorem bil_lin {n m} {X : ℕ → ℕ → ℝ} (k l) (c d : ℕ → ℝ) (x y : ℕ → ℕ → ℝ) :
    bil n m X (fun a => ∑ i ∈ range k, c i * x i a) (fun a => ∑ j ∈ range l, d j * y j a) = ∑ i ∈ range k, c i * ∑ j ∈ range l, d j * bil n m X (x i) (y j) := by
  simp only [bil, sum_mul]; simp only [mul_sum]; rw [sum_comm_cycle]; refine sumc fun i _ => ?_; rw [sum_comm_cycle]; /-> i : ℕ;  x✝ : i < k  ⊢ ∑ z ∈ range l, ∑ x_1 ∈ range n, ∑ y_1 ∈ range m, c i * x i x_1 * X x_1 y_1 * (d z * y z y_1) = ∑ x_1 ∈ range l, ∑ x_2 ∈ range n, ∑ i_1 ∈ range m, c i * (d x_1 * (x i x_2 * X x_2 i_1 * y x_1 i_1)) -/ sring
theorem bil_bil {n m k l} (X : ℕ → ℕ → ℕ → ℕ → ℝ) (x y u v) : bil n m (fun a b => bil k l (X a b) x y) u v = bil k l (fun c d => bil n m (fun a b => X a b c d) u v) x y := by
  simp only [bil, sum_mul, mul_sum]; rw [sum_comm_cycle]; refine sumc fun i _ => ?_; rw [sum_comm_cycle]; /-> i : ℕ;  x✝ : i < k  ⊢ ∑ z ∈ range l, ∑ x_1 ∈ range n, ∑ y_1 ∈ range m, u x_1 * (x i * X x_1 y_1 i z * y z) * v y_1 = ∑ x_1 ∈ range l, ∑ x_2 ∈ range n, ∑ i_1 ∈ range m, x i * (u x_2 * X x_2 i_1 i x_1 * v i_1) * y x_1 -/ sring
theorem sumr {ι : Type*} {s : Finset ι} {f g : ι → ℝ} (h : ∀ i, f i = g i) : ∑ i ∈ s, f i = ∑ i ∈ s, g i := sum_congr rfl fun i _ => h i
open Lean Elab Tactic Meta in
elab "is_sum" : tactic => do
  let t := (← instantiateMVars (← getMainTarget)).consumeMData
  unless t.isAppOfArity ``Eq 3 && (t.getArg! 1).headBeta.isAppOf ``Finset.sum && (t.getArg! 2).headBeta.isAppOf ``Finset.sum do throwError "not a sum"
macro_rules | `(tactic| sring) => `(tactic| ((repeat (is_sum; refine sumr fun _ => ?_)); beta_reduce; ring1))

end H4
end
end

-- Module MoB
def MoB.Facts : Prop :=
  (∀ «a» : ℕ, «a» < Numerics.«n» → (∀ «b» : ℕ, «b» < Numerics.«n» → (((Numerics.«bsg» «a» «b») < (6 : ℕ)) ∧ (((Numerics.«bsg» «b» «a») = (Numerics.«bsg» «a» «b»)) ∧ (((((Numerics.«bta» (Numerics.«bid» «a» «b»)) = (Numerics.«pm» (0 : ℕ) (Numerics.«bsg» «a» «b») «a»)) ∧ … (the rest restates the numerics in Lean)
section
noncomputable section
namespace H4
open QM Finset Numerics Real MeasureTheory
def bJ (p q r s : ℕ) : ℝ := bil n n (fun a b => bil n n (eri cF 0 0 a b) (bC p) (bC q)) (bC r) (bC s)
theorem bJ_r (p q r s) : bJ p q r s = bJ p q s r := bil_sym (fun a b => by congr 1; ext c d; exact eri_l ..) _ _
theorem bJ_l (p q r s) : bJ p q r s = bJ q p r s := by unfold bJ; congr 1; ext a b; /-> a b : ℕ  ⊢ bil n n (eri cF 0 0 a b) (bC p) (bC q) = bil n n (eri cF 0 0 a b) (bC q) (bC p) -/ exact bil_sym (eri_r _ _ a b) _ _
theorem bJ_s (p q r s) : bJ p q r s = bJ r s p q := by unfold bJ; rw [bil_bil]; congr 1; ext a b; congr 1; ext c d; /-> a b c d : ℕ  ⊢ eri cF 0 0 c d a b = eri cF 0 0 a b c d -/ exact eri_swap ..
section
variable (g : GF) (F : MoB.Facts)
include g F
theorem bV_eq {a b c d} (ha : a < n) (hb : b < n) (hc : c < n) (hd : d < n) : bV a b c d = eri cF 0 0 a b c d := by
  have e : be = eri cF 0 0 := rfl
  have v1 (t) {c d} (hc : c < n) (hd : d < n) : bV1 t c d = eri cF 0 0 (bta t) (btb t) c d := by
    rw [bV1, bV0, e]; obtain ⟨o, sy, h | h, -⟩ := F.1 c hc d hd <;>
      simp +contextual only [h.1, h.2, g.inv g.cn o hc, g.inv g.cn o hd, sy, and_self, if_true, eri_r _ _ _ _ d c, ite_self]
  have v2 {a b c d} (ha : a < n) (hb : b < n) (hc : c < n) (hd : d < n) : bV1 (bid a b) (pm 0 (bsg a b) c) (pm 0 (bsg a b) d) = eri cF 0 0 a b c d := by
    obtain ⟨o, -, h | h, -⟩ := F.1 a ha b hb <;> rw [v1 _ (g.cn.lt _ o _ hc) (g.cn.lt _ o _ hd), h.1, h.2]
    --> o : bsg a b < 6;  h : bta (bid a b) = pm 0 (bsg a b) a ∧ btb (bid a b) = pm 0 (bsg a b) b
    --> ⊢ eri cF 0 0 (pm 0 (bsg a b) a) (pm 0 (bsg a b) b) (pm 0 (bsg a b) c) (pm 0 (bsg a b) d) = eri cF 0 0 a b c d
    · exact g.re g.cn g.cn o _ ha hb hc hd
    --> o : bsg a b < 6;  h : bta (bid a b) = pm 0 (bsg a b) b ∧ btb (bid a b) = pm 0 (bsg a b) a
    --> ⊢ eri cF 0 0 (pm 0 (bsg a b) b) (pm 0 (bsg a b) a) (pm 0 (bsg a b) c) (pm 0 (bsg a b) d) = eri cF 0 0 a b c d
    · rw [eri_l]; /-> ⊢ eri cF 0 0 (pm 0 (bsg a b) a) (pm 0 (bsg a b) b) (pm 0 (bsg a b) c) (pm 0 (bsg a b) d) = eri cF 0 0 a b c d -/ exact g.re g.cn g.cn o _ ha hb hc hd
  rw [bV, v2 ha hb hc hd, v2 hc hd ha hb, eri_swap, ite_self]
theorem bt_lt {a b} (ha : a < n) (hb : b < n) : bta (bid a b) < n ∧ btb (bid a b) < n := by
  obtain ⟨o, -, h | h, -⟩ := F.1 a ha b hb <;> simp only [h.1, h.2, g.cn.lt _ o _ ha, g.cn.lt _ o _ hb, and_self]
theorem bU3_eq {p q r s} (hp : p < n) (hq : q < n) (hr : r < n) (hs : s < n) (ok : blv p + blv q ≤ 2) (nd : bneed (bpi p q) s = 1) :
    bU3 (bpi p q) r s = bJ p q r s := by
  have ⟨F1, F2, F3, F4, F5, _⟩ := F
  --> F1 : ∀ a < n, ∀ b < n, bsg a b < 6 ∧ bsg b a = bsg a b ∧ (bta (bid a b) = pm 0 (bsg a b) a ∧ btb (bid a b) = pm 0 (bsg a b) b ∨ bta (bid a b) = pm 0 (bsg a b) b ∧ btb (bid a b) = pm 0 (bsg a b) a) ∧ bia (tix a b) = max a b ∧ bib (tix a b) = min a b
  --> F2 : ∀ A < n, ∀ j < bsn A, bsi A j < n
  --> F3 : ∀ p < n, blo p + bun p ≤ n ∧ ∀ i < 2, bix p i < n ∧ blv (bix p i) = blv p
  --> F4 : ∀ p < n, ∀ o < 6, ∀ a < n, bC0 p a = ∑ i ∈ range 2, bD o p i * bC0 (bix p i) (pm 0 o a)
  --> F5 : ∀ p < n, ∀ q < n, 2 < blv p + blv q ∨ bpp (bpi p q) = max p q ∧ bpq (bpi p q) = min p q
  --> right✝ : True
  let sp (A a : ℕ) : ℝ := ∑ j ∈ range (bsn A), if bsi A j = a then bsv A j else 0
  have s1 {A} (hA : A < n) {x y : ℕ → ℝ} (h : ∀ a < n, x a = y a) : ∑ j ∈ range (bsn A), bsv A j * x (bsi A j) = ∑ a ∈ range n, sp A a * y a := by
    simp only [sp, sum_mul]; rw [sum_comm]; /-> ⊢ … = ∑ y_1 ∈ range (bsn A), ∑ x ∈ range n, (if bsi A y_1 = x then bsv A y_1 else 0) * y x -/ exact sumc fun j hj => by rw [sum_pick (F2 A hA j hj), h _ (F2 A hA j hj)]
  have tx {X : ℕ → ℕ → ℝ} (sy : ∀ a b, X a b = X b a) {a b} (ha : a < n) (hb : b < n) : X (bia (tix a b)) (bib (tix a b)) = X a b := by
    obtain ⟨-, -, -, h, h'⟩ := F1 a ha b hb; /-> h : bia (tix a b) = max a b;  h' : bib (tix a b) = min a b -/ rw [h, h', maxmin sy]
  have tl {a b} (ha : a < n) (hb : b < n) : bia (tix a b) < n ∧ bib (tix a b) < n := by obtain ⟨-, -, -, h, h'⟩ := F1 a ha b hb; omega
  have tr {X Y : ℕ → ℕ → ℝ} (sy : ∀ a b, Y a b = Y b a) (h : ∀ a < n, ∀ b < n, X a b = Y a b) {T : ℕ → ℝ}
      (hT : ∀ k, T k = ∑ i ∈ range (bsn (bia k)), bsv (bia k) i * ∑ j ∈ range (bsn (bib k)), bsv (bib k) j * X (bsi (bia k) i) (bsi (bib k) j))
      {p q} (hp : p < n) (hq : q < n) :
      ∑ i ∈ range (bun p), bu p i * ∑ j ∈ range (bun q), bu q j * T (tix (blo p + i) (blo q + j)) = bil n n Y (bC0 p) (bC0 q) := by
    refine Eq.trans ?_ (bil_lin _ _ (bu p) (bu q) (fun i => sp (blo p + i)) fun i => sp (blo q + i)).symm
    --> ⊢ … = ∑ i ∈ range (bun p), bu p i * ∑ j ∈ range (bun q), bu q j * bil n n Y (sp (blo p + i)) (sp (blo q + j))
    refine sumc fun i hi => congrArg _ (sumc fun j hj => congrArg _ ?_)
    --> i : ℕ;  hi : i < bun p;  j : ℕ;  hj : j < bun q
    --> ⊢ T (tix (blo p + i) (blo q + j)) = bil n n Y (sp (blo p + i)) (sp (blo q + j))
    have hA : blo p + i < n := by have := (F3 p hp).1; /-> this : blo p + bun p ≤ n -/ omega
    have hB : blo q + j < n := by have := (F3 q hq).1; /-> this : blo q + bun q ≤ n -/ omega
    rw [← tx (X := fun A B => bil n n Y (sp A) (sp B)) (fun _ _ => bil_sym sy _ _) hA hB, hT,
      s1 (tl hA hB).1 fun a ha => s1 (tl hA hB).2 (h a ha), bil]; /-> ⊢ ∑ a ∈ range n, sp (bia (tix (blo p + i) (blo q + j))) a * ∑ a_1 ∈ range n, sp (bib (tix (blo p + i) (blo q + j))) a_1 * Y a a_1 = ∑ i_1 ∈ range n, ∑ j_1 ∈ range n, sp (bia (tix (blo p + i) (blo q + j))) i_1 * Y i_1 j_1 * sp (bib (tix (blo p + i) (blo q + j))) j_1 -/ ssring
  let H (p q a b) := bil n n (eri cF 0 0 a b) (bC0 p) (bC0 q)
  have pq {p q} (hp : p < n) (hq : q < n) (ok : blv p + blv q ≤ 2) := (F5 p hp q hq).resolve_left (by omega)
  --> pq : ∀ {p q : ℕ}, p < n → q < n → blv p + blv q ≤ 2 → bpp (bpi p q) = max p q ∧ bpq (bpi p q) = min p q
  have t3 {p q t} (hp : p < n) (hq : q < n) (ok : blv p + blv q ≤ 2) (ht : bta t < n ∧ btb t < n) : bT3 (bpi p q) t = H p q (bta t) (btb t) := by
    rw [bT3, (pq hp hq ok).1, (pq hp hq ok).2, ← maxmin (X := fun p q => H p q _ _) (fun _ _ => bil_sym (eri_r _ _ _ _) _ _) p q]
    --> ⊢ ∑ i ∈ range (bun (max p q)), bu (max p q) i * bT2 t (min p q) (blo (max p q) + i) = H (max p q) (min p q) (bta t) (btb t)
    exact tr (eri_r _ _ _ _) (fun c hc d hd => bV_eq g F ht.1 ht.2 hc hd) (T := bT1 t) (fun _ => rfl) (by omega) (by omega)
  rw [← maxmin (X := fun p q => bJ p q r s) (fun _ _ => bJ_l ..) p q]
  --> ⊢ bU3 (bpi p q) r s = bJ (max p q) (min p q) r s
  obtain ⟨e1, e2⟩ := pq hp hq ok
  --> e1 : bpp (bpi p q) = max p q;  e2 : bpq (bpi p q) = min p q
  have ok' : blv (max p q) + blv (min p q) ≤ 2 := by rcases le_total p q with h | h <;> simp [h] <;> omega
  have hp' : max p q < n := by omega
  have hq' : min p q < n := by omega
  generalize bpi p q = P at e1 e2 nd; generalize max p q = p' at e1 ok' hp'; generalize min p q = q' at e2 ok' hq'
  --> P : ℕ;  nd : bneed P s = 1;  p' : ℕ;  e1 : bpp P = p';  hp' : p' < n;  q' : ℕ;  e2 : bpq P = q'
  --> ok' : blv p' + blv q' ≤ 2;  hq' : q' < n  ⊢ bU3 P r s = bJ p' q' r s
  have sy (a b) : H p' q' a b = H p' q' b a := by simp only [H]; congr 1; ext c d; /-> c d : ℕ  ⊢ eri cF 0 0 a b c d = eri cF 0 0 b a c d -/ exact eri_l ..
  have u0 : ∀ a < n, ∀ b < n, bU0 P (tix a b) = H p' q' a b := fun a ha b hb => by
    --> a : ℕ;  ha : a < n;  b : ℕ;  hb : b < n  ⊢ bU0 P (tix a b) = H p' q' a b
    rw [← tx sy ha hb, bU0, e1, e2]; obtain ⟨ha, hb⟩ := tl ha hb
    --> ha : bia (tix a b) < n;  hb : bib (tix a b) < n
    --> ⊢ ∑ i ∈ range 2, bD (bsg (bia (tix a b)) (bib (tix a b))) p' i * ∑ j ∈ range 2, bD (bsg (bia (tix a b)) (bib (tix a b))) q' j * bT3 (bpi (bix p' i) (bix q' j)) (bid (bia (tix a b)) (bib (tix a b))) = H p' q' (bia (tix a b)) (bib (tix a b))
    generalize bia (tix a b) = a' at ha; generalize bib (tix a b) = b' at hb
    --> a' : ℕ;  ha : a' < n;  b' : ℕ;  hb : b' < n
    --> ⊢ ∑ i ∈ range 2, bD (bsg a' b') p' i * ∑ j ∈ range 2, bD (bsg a' b') q' j * bT3 (bpi (bix p' i) (bix q' j)) (bid a' b') = H p' q' a' b'
    obtain ⟨o, -, h, -⟩ := F1 a' ha b' hb
    --> o : bsg a' b' < 6
    --> h : bta (bid a' b') = pm 0 (bsg a' b') a' ∧ btb (bid a' b') = pm 0 (bsg a' b') b' ∨ bta (bid a' b') = pm 0 (bsg a' b') b' ∧ btb (bid a' b') = pm 0 (bsg a' b') a'
    have e : H p' q' a' b' = bil n n (eri cF 0 0 (bta (bid a' b')) (btb (bid a' b')))
        (fun c => ∑ i ∈ range 2, bD (bsg a' b') p' i * bC0 (bix p' i) c) fun c => ∑ i ∈ range 2, bD (bsg a' b') q' i * bC0 (bix q' i) c := by
      refine ((g.sum g.cn o _).trans (sumc fun c hc => (g.sum g.cn o _).trans (sumc fun d hd => ?_))).symm
      --> c : ℕ;  hc : c < n;  d : ℕ;  hd : d < n
      --> ⊢ … (pm 0 (bsg a' b') c) * eri cF 0 0 (bta (bid a' b')) (btb (bid a' b')) (pm 0 (bsg a' b') c) (pm 0 (bsg a' b') d) * (fun c => …) (pm 0 (bsg a' b') d) = bC0 p' c * eri cF 0 0 a' b' c d * bC0 q' d
      beta_reduce; rw [← F4 p' hp' _ o c hc, ← F4 q' hq' _ o d hd, ← g.re g.cn g.cn o _ ha hb hc hd]
      --> ⊢ bC0 p' c * … * bC0 q' d = bC0 p' c * eri cF 0 0 (pm 0 (bsg a' b') a') (pm 0 (bsg a' b') b') (pm 0 (bsg a' b') c) (pm 0 (bsg a' b') d) * bC0 q' d
      rcases h with h | h <;> rw [h.1, h.2]; /-> h : bta (bid a' b') = pm 0 (bsg a' b') b' ∧ btb (bid a' b') = pm 0 (bsg a' b') a'  ⊢ bC0 p' c * eri cF 0 0 (pm 0 (bsg a' b') b') (pm 0 (bsg a' b') a') (pm 0 (bsg a' b') c) (pm 0 (bsg a' b') d) * bC0 q' d = … -/ rw [eri_l]
    rw [e, bil_lin]; refine sumc fun i hi => congrArg _ (sumc fun j hj => congrArg _ ?_)
    --> i : ℕ;  hi : i < 2;  j : ℕ;  hj : j < 2
    --> ⊢ … = bil n n (eri cF 0 0 (bta (bid a' b')) (btb (bid a' b'))) (bC0 (bix p' i)) (bC0 (bix q' j))
    have a := (F3 p' hp').2 i hi; have b := (F3 q' hq').2 j hj
    --> ha✝ : a✝ < n;  hb✝ : b✝ < n;  a : bix p' i < n ∧ blv (bix p' i) = blv p'
    --> b : bix q' j < n ∧ blv (bix q' j) = blv q'
    exact t3 a.1 b.1 (by omega) (bt_lt g F ha hb)
  simp only [bU3, bU2, bU2x, nd, if_true, ite_self, bU2e]
  --> ⊢ bnr (bpp P) * bnr (bpq P) * bnr r * bnr s * ∑ i ∈ range (bun r), bu r i * ∑ j ∈ range (bun s), bu s j * bU1 P (tix (blo r + i) (blo s + j)) = bJ p' q' r s
  rw [tr sy u0 (T := bU1 P) (fun _ => rfl) hr hs, e1, e2]; simp only [bJ, H, bil, bC]; /-> ⊢ bnr p' * bnr q' * bnr r * bnr s * ∑ i ∈ range n, ∑ j ∈ range n, (bC0 r i * ∑ i_1 ∈ range n, ∑ j_1 ∈ range n, bC0 p' i_1 * eri cF 0 0 i j i_1 j_1 * bC0 q' j_1) * bC0 s j = ∑ i ∈ range n, ∑ j ∈ range n, (bnr r * bC0 r i * ∑ i_1 ∈ range n, ∑ j_1 ∈ range n, bnr p' * bC0 p' i_1 * eri cF 0 0 i j i_1 j_1 * (bnr q' * bC0 q' j_1)) * (bnr s * bC0 s j) -/ ssring
end


end H4
end
end

-- Module One
def One.Facts : Prop :=
  ((∀ «o» : ℕ, «o» < (6 : ℕ) → (∀ «a» : ℕ, «a» < Numerics.«m» → (∀ «b» : ℕ, «b» < Numerics.«m» → ((Numerics.«MP» (Numerics.«pm» (0 : ℕ) «o» «a») (Numerics.«pm» (0 : ℕ) «o» «b»)) = (Numerics.«MP» «a» «b»))))) ∧ ((∀ «o» : ℕ, «o» < (6 : ℕ) → (∀ «A» : ℕ, «A» < (5 : ℕ) → (∀ «a» : … (the rest restates the numerics in Lean)
section
noncomputable section
namespace H4
open QM Finset Numerics Real MeasureTheory
set_option maxHeartbeats 250000
structure OF : Prop where
  g : GF
  l : Lat.Facts
  f : One.Facts
variable (F : OF)
include F
theorem MP_r : ∀ σ < 6, Rl σ 0 m 0 m MP MP := F.f.1.1
theorem MA_r : ∀ σ < 6, ∀ A < 5, Rl σ 0 m 0 m (MA A) (MA (pn σ A)) := F.f.1.2.1
theorem Ti_r : ∀ σ < 6, Rl σ 0 m 0 m Ti Ti := F.f.1.2.2.1
theorem Ki_r : ∀ σ < 6, Rl σ 0 m 0 m Ki Ki := F.f.1.2.2.2.1
theorem Wm_r : ∀ σ < 6, Rl σ 0 m 0 n Wm Wm := F.f.1.2.2.2.2.1
theorem CC_r : ∀ σ < 6, Rl σ 0 n 0 n CC CC := F.f.1.2.2.2.2.2
theorem S1e_r : ∀ σ < 6, Rl σ 0 m 0 m (S1e) (S1e) := fun σ hσ => F.g.rS F.g.cm F.g.cm hσ
theorem S1_r : ∀ σ < 6, Rl σ 0 m 0 m (S1) (S1) := S1e_r F
theorem T1e_r : ∀ σ < 6, Rl σ 0 m 0 m (T1e) (T1e) := fun σ hσ => F.g.rT F.g.cm F.g.cm hσ
theorem T1_r : ∀ σ < 6, Rl σ 0 m 0 m (T1) (T1) := T1e_r F
theorem G1e_r : ∀ σ < 6, Rl σ 0 m 0 m (G1e) (G1e) := fun σ hσ => F.g.rG F.g.cm F.g.cm hσ
theorem G1_e : ∀ a < m, ∀ b < m, G1 a b = G1e a b := fun a ha b hb => by
  --> ⊢ G1 a b = G1e a b
  have h := F.g.rep 0 (by norm_num) a ha
  --> h : gs 0 a < 6 ∧ gr 0 (gw 0 a) = pm 0 (gs 0 a) a
  rw [G1, G1r, h.2]; /-> ⊢ G1e (pm 0 (gs 0 a) a) (pm 0 (gs 0 a) b) = G1e a b -/ exact G1e_r F _ h.1 a ha b hb
theorem G1_r : ∀ σ < 6, Rl σ 0 m 0 m (G1) (G1) := fun σ hσ => Rl.congr F.g.cm F.g.cm hσ (G1_e F) (G1_e F) (G1e_r F σ hσ)
theorem P1e_r : ∀ σ < 6, Rl σ 0 m 0 m (P1e) (P1e) := fun σ hσ => fun a ha b hb => sumc fun j _ => congrArg _ (F.g.rV F.g.cm hσ _ (by simp [NX]) a ha b hb)
theorem P1_e : ∀ a < m, ∀ b < m, P1 a b = P1e a b := fun a ha b hb => by
  --> ⊢ P1 a b = P1e a b
  have h := F.g.rep 0 (by norm_num) a ha
  --> h : gs 0 a < 6 ∧ gr 0 (gw 0 a) = pm 0 (gs 0 a) a
  rw [P1, P1r, h.2]; /-> ⊢ P1e (pm 0 (gs 0 a) a) (pm 0 (gs 0 a) b) = P1e a b -/ exact P1e_r F _ h.1 a ha b hb
theorem P1_r : ∀ σ < 6, Rl σ 0 m 0 m (P1) (P1) := fun σ hσ => Rl.congr F.g.cm F.g.cm hσ (P1_e F) (P1_e F) (P1e_r F σ hσ)
theorem P2e_r : ∀ σ < 6, Rl σ 0 m 0 m (P2e) (P2e) := …  -- left out, as it's much like another proof
theorem P2_e : ∀ a < m, ∀ b < m, P2 a b = P2e a b := …  -- left out, as it's much like another proof
theorem P2_r : ∀ σ < 6, Rl σ 0 m 0 m (P2) (P2) := fun σ hσ => Rl.congr F.g.cm F.g.cm hσ (P2_e F) (P2_e F) (P2e_r F σ hσ)
theorem VAe_r : ∀ σ < 6, ∀ A < 5, Rl σ 0 m 0 m (VAe A) (VAe (pn σ A)) := fun σ hσ A hA => F.g.rV F.g.cm hσ _ (NX_pn hσ hA)
theorem VA_e : ∀ A < 5, ∀ a < m, ∀ b < m, VA A a b = VAe A a b := fun A hA a ha b hb => by
  --> ⊢ VA A a b = VAe A a b
  have h := F.g.rep 0 (by norm_num) a ha
  --> h : gs 0 a < 6 ∧ gr 0 (gw 0 a) = pm 0 (gs 0 a) a
  rw [VA, VAr, h.2]; /-> ⊢ VAe (pn (gs 0 a) A) (pm 0 (gs 0 a) a) (pm 0 (gs 0 a) b) = VAe A a b -/ exact VAe_r F _ h.1 A hA a ha b hb
theorem VA_r : ∀ σ < 6, ∀ A < 5, Rl σ 0 m 0 m (VA A) (VA (pn σ A)) := fun σ hσ A hA => Rl.congr F.g.cm F.g.cm hσ (VA_e F A hA) (VA_e F _ (pn_lt σ hσ A hA)) (VAe_r F σ hσ A hA)
theorem RAe_r : ∀ σ < 6, ∀ A < 5, Rl σ 0 m 0 m (RAe A) (RAe (pn σ A)) := fun σ hσ A hA => F.g.rV F.g.cm hσ _ (NX_pn hσ hA)
theorem RA_e : ∀ A < 5, ∀ a < m, ∀ b < m, RA A a b = RAe A a b := fun A hA a ha b hb => by
  --> ⊢ RA A a b = RAe A a b
  have h := F.g.rep 0 (by norm_num) a ha
  --> h : gs 0 a < 6 ∧ gr 0 (gw 0 a) = pm 0 (gs 0 a) a
  rw [RA, RAr, h.2]; /-> ⊢ RAe (pn (gs 0 a) A) (pm 0 (gs 0 a) a) (pm 0 (gs 0 a) b) = RAe A a b -/ exact RAe_r F _ h.1 A hA a ha b hb
theorem RA_r : ∀ σ < 6, ∀ A < 5, Rl σ 0 m 0 m (RA A) (RA (pn σ A)) := fun σ hσ A hA => Rl.congr F.g.cm F.g.cm hσ (RA_e F A hA) (RA_e F _ (pn_lt σ hσ A hA)) (RAe_r F σ hσ A hA)
theorem UAe_r : ∀ σ < 6, ∀ A < 5, Rl σ 0 m 0 m (UAe A) (UAe (pn σ A)) := fun σ hσ A hA => (S1_r F σ hσ).op (2 * · - ·) (Rl.mm F.g F.g.cm hσ (MA_r F σ hσ A hA) (RA_r F σ hσ A hA))
theorem UA_e : ∀ A < 5, ∀ a < m, ∀ b < m, UA A a b = UAe A a b := fun A hA a ha b hb => by
  --> ⊢ UA A a b = UAe A a b
  have h := F.g.rep 0 (by norm_num) a ha
  --> h : gs 0 a < 6 ∧ gr 0 (gw 0 a) = pm 0 (gs 0 a) a
  rw [UA, UAr, h.2]; /-> ⊢ UAe (pn (gs 0 a) A) (pm 0 (gs 0 a) a) (pm 0 (gs 0 a) b) = UAe A a b -/ exact UAe_r F _ h.1 A hA a ha b hb
theorem UA_r : ∀ σ < 6, ∀ A < 5, Rl σ 0 m 0 m (UA A) (UA (pn σ A)) := fun σ hσ A hA => Rl.congr F.g.cm F.g.cm hσ (UA_e F A hA) (UA_e F _ (pn_lt σ hσ A hA)) (UAe_r F σ hσ A hA)
theorem DAe_r : ∀ σ < 6, ∀ A < 5, Rl σ 0 m 0 m (DAe A) (DAe (pn σ A)) := fun σ hσ A hA => (VA_r F σ hσ A hA).op (· - ·) (Rl.mm F.g F.g.cm hσ (MA_r F σ hσ A hA) (UA_r F σ hσ A hA))
theorem DA_e : ∀ A < 5, ∀ a < m, ∀ b < m, DA A a b = DAe A a b := fun A hA a ha b hb => by
  --> ⊢ DA A a b = DAe A a b
  have h := F.g.rep 0 (by norm_num) a ha
  --> h : gs 0 a < 6 ∧ gr 0 (gw 0 a) = pm 0 (gs 0 a) a
  rw [DA, DAr, h.2]; /-> ⊢ DAe (pn (gs 0 a) A) (pm 0 (gs 0 a) a) (pm 0 (gs 0 a) b) = DAe A a b -/ exact DAe_r F _ h.1 A hA a ha b hb
theorem DA_r : ∀ σ < 6, ∀ A < 5, Rl σ 0 m 0 m (DA A) (DA (pn σ A)) := fun σ hσ A hA => Rl.congr F.g.cm F.g.cm hσ (DA_e F A hA) (DA_e F _ (pn_lt σ hσ A hA)) (DAe_r F σ hσ A hA)
theorem UPe_r : ∀ σ < 6, Rl σ 0 m 0 m (UPe) (UPe) := fun σ hσ => (P1_r F σ hσ).op (2 * · - ·) (Rl.mm F.g F.g.cm hσ (MP_r F σ hσ) (S1_r F σ hσ))
theorem UP_e : ∀ a < m, ∀ b < m, UP a b = UPe a b := fun a ha b hb => by
  --> ⊢ UP a b = UPe a b
  have h := F.g.rep 0 (by norm_num) a ha
  --> h : gs 0 a < 6 ∧ gr 0 (gw 0 a) = pm 0 (gs 0 a) a
  rw [UP, UPr, h.2]; /-> ⊢ UPe (pm 0 (gs 0 a) a) (pm 0 (gs 0 a) b) = UPe a b -/ exact UPe_r F _ h.1 a ha b hb
theorem UP_r : ∀ σ < 6, Rl σ 0 m 0 m (UP) (UP) := fun σ hσ => Rl.congr F.g.cm F.g.cm hσ (UP_e F) (UP_e F) (UPe_r F σ hσ)
theorem DPe_r : ∀ σ < 6, Rl σ 0 m 0 m (DPe) (DPe) := fun σ hσ => (P2_r F σ hσ).op (· - ·) (Rl.mm F.g F.g.cm hσ (MP_r F σ hσ) (UP_r F σ hσ))
theorem DP_e : ∀ a < m, ∀ b < m, DP a b = DPe a b := fun a ha b hb => by
  --> ⊢ DP a b = DPe a b
  have h := F.g.rep 0 (by norm_num) a ha
  --> h : gs 0 a < 6 ∧ gr 0 (gw 0 a) = pm 0 (gs 0 a) a
  rw [DP, DPr, h.2]; /-> ⊢ DPe (pm 0 (gs 0 a) a) (pm 0 (gs 0 a) b) = DPe a b -/ exact DPe_r F _ h.1 a ha b hb
theorem DP_r : ∀ σ < 6, Rl σ 0 m 0 m (DP) (DP) := fun σ hσ => Rl.congr F.g.cm F.g.cm hσ (DP_e F) (DP_e F) (DPe_r F σ hσ)
theorem S2e_r : ∀ σ < 6, Rl σ 0 m 0 m (S2e) (S2e) := fun σ hσ => (S1_r F σ hσ).op (· + 0.3 * ·) (G1_r F σ hσ)
theorem S2_r : ∀ σ < 6, Rl σ 0 m 0 m (S2) (S2) := S2e_r F
theorem T2e_r : ∀ σ < 6, Rl σ 0 m 0 m (T2e) (T2e) := fun σ hσ => ((T1_r F σ hσ).op (· + 0.3 * ·) (S1_r F σ hσ)).op (· + 0.3 * ·) (S2_r F σ hσ)
theorem T2_r : ∀ σ < 6, Rl σ 0 m 0 m (T2) (T2) := T2e_r F
theorem T3e_r : ∀ σ < 6, Rl σ 0 m 0 m (T3e) (T3e) := fun σ hσ => Rl.mm F.g F.g.cm hσ (Ti_r F σ hσ) (T2_r F σ hσ)
theorem T3_e : ∀ a < m, ∀ b < m, T3 a b = T3e a b := fun a ha b hb => by
  --> ⊢ T3 a b = T3e a b
  have h := F.g.rep 0 (by norm_num) a ha
  --> h : gs 0 a < 6 ∧ gr 0 (gw 0 a) = pm 0 (gs 0 a) a
  rw [T3, T3r, h.2]; /-> ⊢ T3e (pm 0 (gs 0 a) a) (pm 0 (gs 0 a) b) = T3e a b -/ exact T3e_r F _ h.1 a ha b hb
theorem T3_r : ∀ σ < 6, Rl σ 0 m 0 m (T3) (T3) := fun σ hσ => Rl.congr F.g.cm F.g.cm hσ (T3_e F) (T3_e F) (T3e_r F σ hσ)
theorem T4e_r : ∀ σ < 6, Rl σ 0 m 0 m (T4e) (T4e) := fun σ hσ => (Ti_r F σ hσ).op (2 * · - ·) (Rl.mm F.g F.g.cm hσ (Ti_r F σ hσ) (T3_r F σ hσ))
theorem T4_e : ∀ a < m, ∀ b < m, T4 a b = T4e a b := …  -- left out, as it's much like another proof
theorem T4_r : ∀ σ < 6, Rl σ 0 m 0 m (T4) (T4) := fun σ hσ => Rl.congr F.g.cm F.g.cm hσ (T4_e F) (T4_e F) (T4e_r F σ hσ)
theorem Tle_r : ∀ σ < 6, Rl σ 0 m 0 m (Tle) (Tle) := fun σ hσ => (T4_r F σ hσ).op (fun x y => (x + y) / 2) (T4_r F σ hσ).tr
theorem Tl_r : ∀ σ < 6, Rl σ 0 m 0 m (Tl) (Tl) := Tle_r F
theorem Y0e_r : ∀ σ < 6, Rl σ 0 m 0 m (Y0e) (Y0e) := fun σ hσ => Rl.mm F.g F.g.cm hσ (S2_r F σ hσ) (Tl_r F σ hσ)
theorem Y0_e : ∀ a < m, ∀ b < m, Y0 a b = Y0e a b := fun a ha b hb => by
  --> ⊢ Y0 a b = Y0e a b
  have h := F.g.rep 0 (by norm_num) a ha
  --> h : gs 0 a < 6 ∧ gr 0 (gw 0 a) = pm 0 (gs 0 a) a
  rw [Y0, Y0r, h.2]; /-> ⊢ Y0e (pm 0 (gs 0 a) a) (pm 0 (gs 0 a) b) = Y0e a b -/ exact Y0e_r F _ h.1 a ha b hb
theorem Y0_r : ∀ σ < 6, Rl σ 0 m 0 m (Y0) (Y0) := fun σ hσ => Rl.congr F.g.cm F.g.cm hσ (Y0_e F) (Y0_e F) (Y0e_r F σ hσ)
theorem R0e_r : ∀ σ < 6, Rl σ 0 m 0 m (R0e) (R0e) := fun σ hσ => (G1_r F σ hσ).op (· - ·) (Rl.mm F.g F.g.cm hσ (S2_r F σ hσ) (Y0_r F σ hσ))
theorem R0_e : ∀ a < m, ∀ b < m, R0 a b = R0e a b := …  -- left out, as it's much like another proof
theorem R0_r : ∀ σ < 6, Rl σ 0 m 0 m (R0) (R0) := fun σ hσ => Rl.congr F.g.cm F.g.cm hσ (R0_e F) (R0_e F) (R0e_r F σ hσ)
theorem Ide_r : ∀ σ < 6, Rl σ 0 m 0 m (Ide) (Ide) := fun σ hσ => fun a ha b hb => if_congr ⟨fun h => by rw [← F.g.inv F.g.cm hσ ha, h, F.g.inv F.g.cm hσ hb], congrArg _⟩ rfl rfl
theorem Id_r : ∀ σ < 6, Rl σ 0 m 0 m (Id) (Id) := Ide_r F
theorem Ffe_r : ∀ σ < 6, Rl σ 0 m 0 m (Ffe) (Ffe) := fun σ hσ => ((Rl.sumA hσ NZ (fun A hA => by simp only [NZ, pn_zero σ hσ A hA]) (MA_r F σ hσ)).op (· - ·) (MP_r F σ hσ)).op (· - 0.28 * ·) (Id_r F σ hσ)
theorem Ff_r : ∀ σ < 6, Rl σ 0 m 0 m (Ff) (Ff) := Ffe_r F
theorem FRe_r : ∀ σ < 6, Rl σ 0 m 0 m (FRe) (FRe) := fun σ hσ => Rl.mm F.g F.g.cm hσ (Ff_r F σ hσ) (R0_r F σ hσ)
theorem FR_e : ∀ a < m, ∀ b < m, FR a b = FRe a b := …  -- left out, as it's much like another proof
theorem FR_r : ∀ σ < 6, Rl σ 0 m 0 m (FR) (FR) := fun σ hσ => Rl.congr F.g.cm F.g.cm hσ (FR_e F) (FR_e F) (FRe_r F σ hσ)
theorem FRFe_r : ∀ σ < 6, Rl σ 0 m 0 m (FRFe) (FRFe) := fun σ hσ => Rl.mm F.g F.g.cm hσ (Ff_r F σ hσ) (FR_r F σ hσ)
theorem FRF_e : ∀ a < m, ∀ b < m, FRF a b = FRFe a b := …  -- left out, as it's much like another proof
theorem FRF_r : ∀ σ < 6, Rl σ 0 m 0 m (FRF) (FRF) := fun σ hσ => Rl.congr F.g.cm F.g.cm hσ (FRF_e F) (FRF_e F) (FRFe_r F σ hσ)
omit F in
theorem sand_symm {k l : ℕ} {X Y W : ℕ → ℕ → ℝ} (h : ∀ a < k, ∀ b < l, Y a b = ∑ i ∈ range l, X a i * W b i) (s : ∀ a b, W a b = W b a)
    {a b} (ha : a < k) (hb : b < k) : ∑ i ∈ range l, X a i * Y b i = ∑ i ∈ range l, X b i * Y a i := by
  rw [sumc fun i hi => congrArg (X a i * ·) (h b hb i hi), sumc fun i hi => congrArg (X b i * ·) (h a ha i hi)]
  --> ⊢ ∑ i ∈ range l, X a i * ∑ i_1 ∈ range l, X b i_1 * W i i_1 = ∑ i ∈ range l, X b i * ∑ i_1 ∈ range l, X a i_1 * W i i_1
  simp only [mul_sum]; rw [sum_comm]; /-> ⊢ ∑ y ∈ range l, ∑ x ∈ range l, X a x * (X b y * W x y) = ∑ x ∈ range l, ∑ i ∈ range l, X b x * (X a i * W x i) -/ exact sumc fun i _ => sumc fun j _ => by rw [s]; /-> i : ℕ;  x✝¹ : i < l;  j : ℕ;  x✝ : j < l  ⊢ X a j * (X b i * W i j) = X b i * (X a j * W i j) -/ ring
omit F in
theorem sand {k l : ℕ} {X Y W : ℕ → ℕ → ℝ} (h : ∀ a < k, ∀ b < l, Y a b = ∑ i ∈ range l, X a i * W b i) (x) :
    bil k k (fun a b => ∑ i ∈ range l, X a i * Y b i) x x = bil l l W (vm k x X) (vm k x X) := by
  rw [bil_mm, dot_comm, ← bil_vm, bil_of_mm h, dot_comm, ← bil_vm]
omit F in
theorem Tl_s (a b) : Tl a b = Tl b a := by simp only [Tl, Tle, add_comm]
omit F in
theorem Ki_s (a b) : Ki a b = Ki b a := by simp only [Ki, os, max_comm]
theorem SLe_r : ∀ σ < 6, Rl σ 2 nl 0 m (SLe) (SLe) := fun σ hσ => (F.g.rS F.g.cnl F.g.cm hσ).op (· + 0.3 * ·) (F.g.rG F.g.cnl F.g.cm hσ)
theorem SL_e : ∀ a < nl, ∀ b < m, SL a b = SLe a b := fun a ha b hb => by
  --> ⊢ SL a b = SLe a b
  have h := F.g.rep 2 (by norm_num) a ha
  --> h : gs 2 a < 6 ∧ gr 2 (gw 2 a) = pm 2 (gs 2 a) a
  rw [SL, SLr, h.2]; /-> ⊢ SLe (pm 2 (gs 2 a) a) (pm 0 (gs 2 a) b) = SLe a b -/ exact SLe_r F _ h.1 a ha b hb
theorem SL_r : ∀ σ < 6, Rl σ 2 nl 0 m (SL) (SL) := fun σ hσ => Rl.congr F.g.cnl F.g.cm hσ (SL_e F) (SL_e F) (SLe_r F σ hσ)
theorem YLe_r : ∀ σ < 6, Rl σ 2 nl 0 m (YLe) (YLe) := fun σ hσ => Rl.mm F.g F.g.cm hσ (SL_r F σ hσ) (Tl_r F σ hσ)
theorem YL_e : ∀ a < nl, ∀ b < m, YL a b = YLe a b := fun a ha b hb => by
  --> ⊢ YL a b = YLe a b
  have h := F.g.rep 2 (by norm_num) a ha
  --> h : gs 2 a < 6 ∧ gr 2 (gw 2 a) = pm 2 (gs 2 a) a
  rw [YL, YLr, h.2]; /-> ⊢ YLe (pm 2 (gs 2 a) a) (pm 0 (gs 2 a) b) = YLe a b -/ exact YLe_r F _ h.1 a ha b hb
theorem YL_r : ∀ σ < 6, Rl σ 2 nl 0 m (YL) (YL) := fun σ hσ => Rl.congr F.g.cnl F.g.cm hσ (YL_e F) (YL_e F) (YLe_r F σ hσ)
theorem RLe_r : ∀ σ < 6, Rl σ 2 nl 2 nl (RLe) (RLe) := fun σ hσ => (F.g.rG F.g.cnl F.g.cnl hσ).op (· - ·) (Rl.mm F.g F.g.cm hσ (SL_r F σ hσ) (YL_r F σ hσ))
theorem RL_e : ∀ a < nl, ∀ b < nl, RL a b = RLe a b := F.g.half (by norm_num) (RLe_r F) (fun a ha b hb => by rw [RLe, RLe, oG_comm, sand_symm (YL_e F) Tl_s ha hb])
theorem RL_r : ∀ σ < 6, Rl σ 2 nl 2 nl (RL) (RL) := fun σ hσ => Rl.congr F.g.cnl F.g.cnl hσ (RL_e F) (RL_e F) (RLe_r F σ hσ)
theorem SQe_r : ∀ σ < 6, Rl σ 1 nq 0 m (SQe) (SQe) := fun σ hσ => F.g.rS F.g.cnq F.g.cm hσ
theorem SQ_e : ∀ a < nq, ∀ b < m, SQ a b = SQe a b := fun a ha b hb => by
  --> ⊢ SQ a b = SQe a b
  have h := F.g.rep 1 (by norm_num) a ha
  --> h : gs 1 a < 6 ∧ gr 1 (gw 1 a) = pm 1 (gs 1 a) a
  rw [SQ, SQr, h.2]; /-> ⊢ SQe (pm 1 (gs 1 a) a) (pm 0 (gs 1 a) b) = SQe a b -/ exact SQe_r F _ h.1 a ha b hb
theorem SQ_r : ∀ σ < 6, Rl σ 1 nq 0 m (SQ) (SQ) := fun σ hσ => Rl.congr F.g.cnq F.g.cm hσ (SQ_e F) (SQ_e F) (SQe_r F σ hσ)
theorem SXe_r : ∀ σ < 6, Rl σ 1 nq 0 m (SXe) (SXe) := fun σ hσ => (F.g.rS F.g.cnq F.g.cm hσ).op (· + 0.3 * ·) (F.g.rG F.g.cnq F.g.cm hσ)
theorem SX_e : ∀ a < nq, ∀ b < m, SX a b = SXe a b := fun a ha b hb => by
  --> ⊢ SX a b = SXe a b
  have h := F.g.rep 1 (by norm_num) a ha
  --> h : gs 1 a < 6 ∧ gr 1 (gw 1 a) = pm 1 (gs 1 a) a
  rw [SX, SXr, h.2]; /-> ⊢ SXe (pm 1 (gs 1 a) a) (pm 0 (gs 1 a) b) = SXe a b -/ exact SXe_r F _ h.1 a ha b hb
theorem SX_r : ∀ σ < 6, Rl σ 1 nq 0 m (SX) (SX) := fun σ hσ => Rl.congr F.g.cnq F.g.cm hσ (SX_e F) (SX_e F) (SXe_r F σ hσ)
theorem YXe_r : ∀ σ < 6, Rl σ 1 nq 0 m (YXe) (YXe) := fun σ hσ => Rl.mm F.g F.g.cm hσ (SX_r F σ hσ) (Tl_r F σ hσ)
theorem YX_e : ∀ a < nq, ∀ b < m, YX a b = YXe a b := fun a ha b hb => by
  --> ⊢ YX a b = YXe a b
  have h := F.g.rep 1 (by norm_num) a ha
  --> h : gs 1 a < 6 ∧ gr 1 (gw 1 a) = pm 1 (gs 1 a) a
  rw [YX, YXr, h.2]; /-> ⊢ YXe (pm 1 (gs 1 a) a) (pm 0 (gs 1 a) b) = YXe a b -/ exact YXe_r F _ h.1 a ha b hb
theorem YX_r : ∀ σ < 6, Rl σ 1 nq 0 m (YX) (YX) := fun σ hσ => Rl.congr F.g.cnq F.g.cm hσ (YX_e F) (YX_e F) (YXe_r F σ hσ)
theorem YQe_r : ∀ σ < 6, Rl σ 1 nq 0 m (YQe) (YQe) := fun σ hσ => Rl.mm F.g F.g.cm hσ (SQ_r F σ hσ) (Ki_r F σ hσ)
theorem YQ_e : ∀ a < nq, ∀ b < m, YQ a b = YQe a b := fun a ha b hb => by
  --> ⊢ YQ a b = YQe a b
  have h := F.g.rep 1 (by norm_num) a ha
  --> h : gs 1 a < 6 ∧ gr 1 (gw 1 a) = pm 1 (gs 1 a) a
  rw [YQ, YQr, h.2]; /-> ⊢ YQe (pm 1 (gs 1 a) a) (pm 0 (gs 1 a) b) = YQe a b -/ exact YQe_r F _ h.1 a ha b hb
theorem YQ_r : ∀ σ < 6, Rl σ 1 nq 0 m (YQ) (YQ) := fun σ hσ => Rl.congr F.g.cnq F.g.cm hσ (YQ_e F) (YQ_e F) (YQe_r F σ hσ)
theorem GGe_r : ∀ σ < 6, Rl σ 1 nq 1 nq (GGe) (GGe) := fun σ hσ => ((F.g.rG F.g.cnq F.g.cnq hσ).op (· - ·) (Rl.mm F.g F.g.cm hσ (SX_r F σ hσ) (YX_r F σ hσ))).op (· / par 3 + ·) (Rl.mm F.g F.g.cm hσ (SQ_r F σ hσ) (YQ_r F σ hσ))
theorem GG_e : ∀ a < nq, ∀ b < nq, GG a b = GGe a b := F.g.half (by norm_num) (GGe_r F) (fun a ha b hb => by rw [GGe, GGe, oG_comm, sand_symm (YX_e F) Tl_s ha hb, sand_symm (YQ_e F) Ki_s ha hb])
theorem GG_r : ∀ σ < 6, Rl σ 1 nq 1 nq (GG) (GG) := fun σ hσ => Rl.congr F.g.cnq F.g.cnq hσ (GG_e F) (GG_e F) (GGe_r F σ hσ)
theorem PQe_r : ∀ σ < 6, Rl σ 1 nq 0 n (PQe) (PQe) := fun σ hσ => Rl.mm F.g F.g.cm hσ (SQ_r F σ hσ) (Wm_r F σ hσ).tr
theorem PQ_e : ∀ a < nq, ∀ b < n, PQ a b = PQe a b := fun a ha b hb => by
  --> ⊢ PQ a b = PQe a b
  have h := F.g.rep 1 (by norm_num) a ha
  --> h : gs 1 a < 6 ∧ gr 1 (gw 1 a) = pm 1 (gs 1 a) a
  rw [PQ, PQr, h.2]; /-> ⊢ PQe (pm 1 (gs 1 a) a) (pm 0 (gs 1 a) b) = PQe a b -/ exact PQe_r F _ h.1 a ha b hb
theorem PQ_r : ∀ σ < 6, Rl σ 1 nq 0 n (PQ) (PQ) := fun σ hσ => Rl.congr F.g.cnq F.g.cn hσ (PQ_e F) (PQ_e F) (PQe_r F σ hσ)
omit F
def app (k : ℕ) {α : Type} (x y : ℕ → α) (i : ℕ) : α := if i < k then x i else y (i - k)
theorem sum_app {k l : ℕ} {f g h : ℕ → ℝ} (a : ∀ i < k, f i = g i) (b : ∀ i, f (k + i) = h i) :
    ∑ i ∈ range (k + l), f i = ∑ i ∈ range k, g i + ∑ i ∈ range l, h i := by rw [sum_range_add, sumc a]; simp only [b]
theorem bil_app {k l : ℕ} {X A B C D : ℕ → ℕ → ℝ} (x y : ℕ → ℝ) (a : ∀ i < k, ∀ j < k, X i j = A i j) (b : ∀ i < k, ∀ j, X i (k + j) = B i j)
    (c : ∀ i, ∀ j < k, X (k + i) j = C i j) (d : ∀ i j, X (k + i) (k + j) = D i j) :
    bil (k + l) (k + l) X (app k x y) (app k x y) = (bil k k A x x + bil k l B x y) + (bil l k C y x + bil l l D y y) := by
  unfold bil; rw [← sum_add_distrib, ← sum_add_distrib]
  --> ⊢ ∑ i ∈ range (k + l), ∑ j ∈ range (k + l), app k x y i * X i j * app k x y j = ∑ x_1 ∈ range k, (∑ j ∈ range k, x x_1 * A x_1 j * x j + ∑ j ∈ range l, x x_1 * B x_1 j * y j) + ∑ x_1 ∈ range l, (∑ j ∈ range k, y x_1 * C x_1 j * x j + ∑ j ∈ range l, y x_1 * D x_1 j * y j)
  exact sum_app (fun i hi => sum_app (fun j hj => by simp [app, hi, hj, a]) fun j => by simp [app, hi, b])
    fun i => sum_app (fun j hj => by simp [app, hj, c]) fun j => by simp [app, d]
theorem bil_sc {k l : ℕ} (A) (x y : ℕ → ℝ) (s t : ℝ) : bil k l A (fun i => s * x i) (fun i => t * y i) = s * t * bil k l A x y := by unfold bil; /-> ⊢ ∑ i ∈ range k, ∑ j ∈ range l, (fun i => s * x i) i * A i j * (fun i => t * y i) j = s * t * ∑ i ∈ range k, ∑ j ∈ range l, x i * A i j * y j -/ ssring
theorem green2 (s k) (x v : ℕ → ℝ) (d : Tf) : 2 * (SF (lc k x (gf s)) d + SF (lc m v (gf 0)) d) ≤
    KF d d + bil k k (oG s · s ·) x x + 2 * bil k m (oG s · 0 ·) x v + bil m m (oG 0 · 0 ·) v v := by
  have h := green_le (k + m) (fun i => app k x v i * app k (GQ s) (GQ 0) i) (app k (GW s) (GW 0)) (fun i => pt (app k (GX s) (GX 0) i))
    (fun i => by unfold app; split_ifs <;> apply GW_pos) d
  --> h : 2 * ∑ i ∈ range (k + m), app k x v i * app k (GQ s) (GQ 0) i * (SF (CL (app k (GW s) (GW 0) i) (pt (app k (GX s) (GX 0) i)))) d ≤ (KF d) d + bil (k + m) (k + m) (fun i j => cC (app k (GW s) (GW 0) i + app k (GW s) (GW 0) j) (‖pt (app k (GX s) (GX 0) i) - pt (app k (GX s) (GX 0) j)‖ ^ 2) / (2 * π)) (fun i => app k x v i * app k (GQ s) (GQ 0) i) fun i => app k x v i * app k (GQ s) (GQ 0) i
  have e (A : ℕ → ℕ → ℝ) (c q : ℕ → ℝ) : bil (k + m) (k + m) A (fun i => c i * q i) (fun i => c i * q i) = bil (k + m) (k + m) (fun i j => q i * q j * A i j) c c := by unfold bil; /-> ⊢ ∑ i ∈ range (k + m), ∑ j ∈ range (k + m), (fun i => c i * q i) i * A i j * (fun i => c i * q i) j = ∑ i ∈ range (k + m), ∑ j ∈ range (k + m), c i * (fun i j => q i * q j * A i j) i j * c j -/ sring
  rw [e, bil_app (A := (oG s · s ·)) (B := (oG s · 0 ·)) (C := fun i j => oG s j 0 i) (D := (oG 0 · 0 ·)) x v,
    sum_app (g := fun i => x i * SF (gf s i) d) (h := fun i => v i * SF (gf 0 i) d), bil_tr (oG s · 0 ·), ← lc_l, ← lc_l] at h
  --> h : 2 * ((SF (lc k x (gf s))) d + (SF (lc m v (gf 0))) d) ≤ (KF d) d + (bil k k (fun x1 x2 => oG s x1 s x2) x x + bil k m (fun x1 x2 => oG s x1 0 x2) x v + (bil k m (fun x1 x2 => oG s x1 0 x2) x v + bil m m (fun x1 x2 => oG 0 x1 0 x2) v v))
  · linarith
  --> h : … ≤ (KF d) d + (bil k k (fun x1 x2 => oG s x1 s x2) x x + bil k m (fun x1 x2 => oG s x1 0 x2) x v + (bil m k (fun i j => oG s j 0 i) v x + bil m m (fun x1 x2 => oG 0 x1 0 x2) v v))
  --> ⊢ ∀ i < k, app k x v i * app k (GQ s) (GQ 0) i * (SF (CL (app k (GW s) (GW 0) i) (pt (app k (GX s) (GX 0) i)))) d = x i * (SF (gf s i)) d
  · intro i hi; /-> i : ℕ;  hi : i < k -/ simp [app, hi, gf, mul_assoc]
  --> h : … ≤ (KF d) d + (bil k k (fun x1 x2 => oG s x1 s x2) x x + bil k m (fun x1 x2 => oG s x1 0 x2) x v + (bil m k (fun i j => oG s j 0 i) v x + bil m m (fun x1 x2 => oG 0 x1 0 x2) v v))
  --> ⊢ ∀ (i : ℕ), app k x v (k + i) * app k (GQ s) (GQ 0) (k + i) * (SF (CL (app k (GW s) (GW 0) (k + i)) (pt (app k (GX s) (GX 0) (k + i))))) d = v i * (SF (gf 0 i)) d
  · intro i; /-> i : ℕ -/ simp [app, gf, mul_assoc]
  --> h : … ≤ (KF d) d + bil (k + m) (k + m) (fun i j => app k (GQ s) (GQ 0) i * app k (GQ s) (GQ 0) j * (… / (2 * π))) (app k x v) (app k x v)
  --> ⊢ ∀ i < k, ∀ j < k, app k (GQ s) (GQ 0) i * app k (GQ s) (GQ 0) j * (cC (app k (GW s) (GW 0) i + app k (GW s) (GW 0) j) (‖pt (app k (GX s) (GX 0) i) - pt (app k (GX s) (GX 0) j)‖ ^ 2) / (2 * π)) = oG s i s j
  · intro i hi j hj; /-> i : ℕ;  hi : i < k;  j : ℕ;  hj : j < k -/ simp [app, hi, hj, oG, pt_d, dd]
  --> h : … ≤ (KF d) d + bil (k + m) (k + m) (fun i j => app k (GQ s) (GQ 0) i * app k (GQ s) (GQ 0) j * (… / (2 * π))) (app k x v) (app k x v)
  --> ⊢ ∀ i < k, ∀ (j : ℕ), app k (GQ s) (GQ 0) i * app k (GQ s) (GQ 0) (k + j) * (cC (app k (GW s) (GW 0) i + app k (GW s) (GW 0) (k + j)) (‖pt (app k (GX s) (GX 0) i) - pt (app k (GX s) (GX 0) (k + j))‖ ^ 2) / (2 * π)) = oG s i 0 j
  · intro i hi j; /-> i : ℕ;  hi : i < k;  j : ℕ -/ simp [app, hi, oG, pt_d, dd]
  --> h : … ≤ (KF d) d + bil (k + m) (k + m) (fun i j => app k (GQ s) (GQ 0) i * app k (GQ s) (GQ 0) j * (… / (2 * π))) (app k x v) (app k x v)
  --> ⊢ ∀ (i j : ℕ), j < k → app k (GQ s) (GQ 0) (k + i) * app k (GQ s) (GQ 0) j * (cC (app k (GW s) (GW 0) (k + i) + app k (GW s) (GW 0) j) (‖pt (app k (GX s) (GX 0) (k + i)) - pt (app k (GX s) (GX 0) j)‖ ^ 2) / (2 * π)) = oG s j 0 i
  · intro i j hj; rw [oG_comm]; /-> i j : ℕ;  hj : j < k  ⊢ … = oG 0 i s j -/ simp [app, hj, oG, pt_d, dd]
  --> h : … ≤ (KF d) d + bil (k + m) (k + m) (fun i j => app k (GQ s) (GQ 0) i * app k (GQ s) (GQ 0) j * (… / (2 * π))) (app k x v) (app k x v)
  --> ⊢ ∀ (i j : ℕ), app k (GQ s) (GQ 0) (k + i) * app k (GQ s) (GQ 0) (k + j) * (cC (app k (GW s) (GW 0) (k + i) + app k (GW s) (GW 0) (k + j)) (‖pt (app k (GX s) (GX 0) (k + i)) - pt (app k (GX s) (GX 0) (k + j))‖ ^ 2) / (2 * π)) = oG 0 i 0 j
  · intro i j; /-> i j : ℕ -/ simp [app, oG, pt_d, dd]
theorem bS (s k t l x y) : bil k l (oS s · t ·) x y = SF (lc k x (gf s)) (lc l y (gf t)) := bil_form SF (g := gf s) (g' := gf t) (fun a _ b _ => oS_eq s a t b) x y
theorem bS1 (k l x y) : bil k l S1 x y = SF (lc k x (gf 0)) (lc l y (gf 0)) := bS 0 k 0 l x y
theorem bT1 (x y) : bil m m T1 x y = KF (lc m x (gf 0)) (lc m y (gf 0)) := bil_form KF (A := T1) (g := gf 0) (g' := gf 0) (fun a _ b _ => oT_eq 0 a 0 b) x y
def Orth (d : Tf) := ∀ v, KF (lc m v (gf 0)) d + 0.3 * SF (lc m v (gf 0)) d = 0
def RF (A : ℕ) := VF (fun x => ‖x - RN A‖) (by fun_prop)
def PF2 := VF (fun x => Phi x * Phi x) (by fun_prop)
theorem crossC (A) (w f d : Tf) {t : ℝ} (ht : 0 < t) : 2 * CF A w d ≤ 2 * SF f d + t * CF A d d + (CF A w w - (2 * SF w f - RF A f f)) / t := by
  have k (u : Tf) : 2 * SF u f ≤ CF A u u + RF A f f := by
    simp only [SF_eq, CF, RF, VF_eq]; rw [← integral_add (by fun_prop) (by fun_prop), ← integral_const_mul]
    --> ⊢ ∫ (a : Space), 2 * (u.f a * f.f a) ≤ ∫ (a : Space), 1 / ‖a - RN A‖ * (u.f a * u.f a) + ‖a - RN A‖ * (f.f a * f.f a)
    refine integral_mono_ae (by fun_prop) (by fun_prop) ?_
    --> ⊢ (fun a => 2 * (u.f a * f.f a)) ≤ᵐ[volume] fun a => …
    filter_upwards [MeasureTheory.volume.ae_ne (RN A)] with x hx
    --> x : Space;  hx : x ≠ RN A
    --> ⊢ 2 * (u.f x * f.f x) ≤ 1 / ‖x - RN A‖ * (u.f x * u.f x) + ‖x - RN A‖ * (f.f x * f.f x)
    have : 0 < ‖x - RN A‖ := norm_pos_iff.2 (sub_ne_zero.2 hx)
    field_simp; /-> ⊢ 2 * u.f x * f.f x * ‖x - RN A‖ ≤ u.f x ^ 2 + f.f x ^ 2 * ‖x - RN A‖ ^ 2 -/ nlinarith [sq_nonneg (u.f x - ‖x - RN A‖ * f.f x)]
  have := k (w - t • d)
  --> this : 2 * (SF (w - t • d)) f ≤ ((CF A) (w - t • d)) (w - t • d) + ((RF A) f) f
  simp only [map_sub, map_smul, LinearMap.sub_apply, LinearMap.smul_apply, smul_eq_mul, SF_comm d f, show CF A d w = CF A w d from VF_comm ..] at this
  --> this : 2 * ((SF w) f - t * (SF f) d) ≤ ((CF A) w) w - t * ((CF A) w) d - t * (((CF A) w) d - t * ((CF A) d) d) + ((RF A) f) f
  field_simp; /-> ⊢ 2 * ((CF A) w) d * t ≤ t * (2 * (SF f) d + t * ((CF A) d) d) + (((CF A) w) w - (2 * (SF w) f - ((RF A) f) f)) -/ linarith
theorem crossP (w f d : Tf) : 2 * SF f d - 0.05 * SF d d - 20 * (PF2 w w - (2 * PF w f - SF f f)) ≤ 2 * PF w d := by
  have k (u : Tf) : 2 * PF w u ≤ PF2 w w + SF u u := by
    simp only [SF_eq, PF, PF2, VF_eq]; rw [← integral_add (by fun_prop) (by fun_prop), ← integral_const_mul]
    --> ⊢ ∫ (a : Space), 2 * (Phi a * (w.f a * u.f a)) ≤ ∫ (a : Space), Phi a * Phi a * (w.f a * w.f a) + u.f a * u.f a
    exact integral_mono (by fun_prop) (by fun_prop) fun x => by simp only; /-> x : Space  ⊢ 2 * (Phi x * (w.f x * u.f x)) ≤ Phi x * Phi x * (w.f x * w.f x) + u.f x * u.f x -/ nlinarith [sq_nonneg (u.f x - Phi x * w.f x)]
  have := k (f - (0.05 : ℝ) • d)
  --> this : 2 * (PF w) (f - 5e-2 • d) ≤ (PF2 w) w + (SF (f - 5e-2 • d)) (f - 5e-2 • d)
  simp only [map_sub, map_smul, LinearMap.sub_apply, LinearMap.smul_apply, smul_eq_mul, SF_comm d f] at this; /-> this : 2 * ((PF w) f - 5e-2 * (PF w) d) ≤ (PF2 w) w + ((SF f) f - 5e-2 * (SF f) d - 5e-2 * ((SF f) d - 5e-2 * (SF d) d)) -/ linarith
def phi (p : ℕ) : Tf := lc n (bC p) (gf 0)
def bt (a : ℕ) : Tf := lc n (CC a) (gf 0)
def pz (z : ℕ) : Tf := lc n (PQ z) bt
def qz (z : ℕ) : Tf := gf 1 z - pz z
def AF (u : Tf) : ℝ := KF u u + PF u u + 0.58 * SF u u - ∑ A ∈ range 5, NZ A * CF A u u
include F
theorem dual (s k) {S Y : ℕ → ℕ → ℝ} (hS : ∀ a < k, ∀ b < m, S a b = oS s a 0 b + 0.3 * oG s a 0 b)
    (hY : ∀ a < k, ∀ b < m, Y a b = ∑ i ∈ range m, S a i * Tl b i) {d} (o : Orth d) (x) {t : ℝ} (ht : 0 < t) :
    2 * SF (lc k x (gf s)) d ≤ t * KF d d + bil k k (fun a b => oG s a s b - ∑ i ∈ range m, S a i * Y b i) x x / t := by
  rw [bil_sub, sand hY]
  --> ⊢ 2 * (SF (lc k x (gf s))) d ≤ t * (KF d) d + (bil k k (fun a => oG s a s) x x - bil m m Tl (vm k x S) (vm k x S)) / t
  have e1 (y) : bil m m Tl y y = 2 * bil m m Ti y y - bil m m T2 (vm m y Ti) (vm m y Ti) := by
    unfold Tl Tle; rw [bil_div, bil_add, bil_tr T4, bil_congr (T4_e F)]; unfold T4e; rw [bil_sub, bil_mul, sand (T3_e F)]; /-> ⊢ (… + (2 * bil m m Ti y y - bil m m T2 (vm m y Ti) (vm m y Ti))) / 2 = 2 * bil m m Ti y y - bil m m T2 (vm m y Ti) (vm m y Ti) -/ ring
  rw [e1, bil_vm (A := Ti), dot_comm, ← bil_vm, bil_congr hS]
  --> ⊢ 2 * (SF (lc k x (gf s))) d ≤ t * (KF d) d + (bil k k (fun a => oG s a s) x x - (2 * bil k m (fun i j => oS s i 0 j + 0.3 * oG s i 0 j) x (vm m (vm k x S) Ti) - bil m m T2 (vm m (vm k x S) Ti) (vm m (vm k x S) Ti))) / t
  generalize vm m (vm k x S) Ti = v
  --> v : ℕ → ℝ
  --> ⊢ 2 * (SF (lc k x (gf s))) d ≤ t * (KF d) d + (bil k k (fun a => oG s a s) x x - (2 * bil k m … x v - bil m m T2 v v)) / t
  unfold T2 T2e S2 S2e; simp only [bil_add, bil_mul]; rw [bS1, bT1, bS, bil_congr (G1_e F)]; unfold G1e
  --> ⊢ 2 * (SF (lc k x (gf s))) d ≤ t * (KF d) d + (bil k k (fun a => oG s a s) x x - (2 * ((SF (lc k x (gf s))) (lc m v (gf 0)) + 0.3 * bil k m (fun i => oG s i 0) x v) - ((KF (lc m v (gf 0))) (lc m v (gf 0)) + 0.3 * (SF (lc m v (gf 0))) (lc m v (gf 0)) + 0.3 * ((SF (lc m v (gf 0))) (lc m v (gf 0)) + 0.3 * bil m m (fun a b => oG 0 a 0 b) v v)))) / t
  have h := green2 s k (fun i => 1 * x i) (fun i => -0.3 * v i) (t • d + lc m v (gf 0))
  have e : lc m (fun i => -0.3 * v i) (gf 0) = (-0.3 : ℝ) • lc m v (gf 0) := by simp only [lc, smul_sum, smul_smul]
  rw [bil_sc, bil_sc, bil_sc, e] at h
  --> h : 2 * ((SF (lc k (fun i => 1 * x i) (gf s))) (t • d + lc m v (gf 0)) + (SF (-0.3 • lc m v (gf 0))) (t • d + lc m v (gf 0))) ≤ (KF (t • d + lc m v (gf 0))) (t • d + lc m v (gf 0)) + 1 * 1 * bil k k (fun x1 x2 => oG s x1 s x2) x x + 2 * (1 * -0.3 * bil k m (fun x1 x2 => oG s x1 0 x2) x v) + -0.3 * -0.3 * bil m m (fun x1 x2 => oG 0 x1 0 x2) v v
  simp only [one_mul, map_add, map_smul, LinearMap.add_apply, LinearMap.smul_apply, smul_eq_mul, KF_comm d (lc _ _ _)] at h
  --> h : 2 * (t * (SF (lc k (fun i => x i) (gf s))) d + (SF (lc k (fun i => x i) (gf s))) (lc m v (gf 0)) + (t * (-0.3 * (SF (lc m v (gf 0))) d) + -0.3 * (SF (lc m v (gf 0))) (lc m v (gf 0)))) ≤ t * (t * (KF d) d + (KF (lc m v (gf 0))) d) + (t * (KF (lc m v (gf 0))) d + (KF (lc m v (gf 0))) (lc m v (gf 0))) + … + 2 * (-0.3 * …) + …
  rw [← sub_le_iff_le_add', le_div_iff₀ ht]; /-> ⊢ (2 * (SF (lc k x (gf s))) d - t * (KF d) d) * t ≤ bil k k (fun a => oG s a s) x x - … -/ linear_combination h + 2 * t * o v
theorem lat_le {d} (o : Orth d) : ∑ z ∈ range nl, lD z * SF (gf 2 z) d ^ 2 ≤ par 1 * KF d d := by
  obtain ⟨-, ⟨p1, -⟩, B, I, R, M, -⟩ := F.f
  --> p1 : 0 < par 1;  B : ∀ w < 3, psd (lbs w) fun i j => LBs w i j
  --> I : ∀ z < nl, ∀ w < 4, ∀ a < w / 2 + 1, lix z w a < lbs (min w 2)
  --> R : ∑ y ∈ range nl, ∑ z ∈ range nl, ((if y = z then 0.99999 * par 1 / lD y else 0) - RL y z - Ldec y z) ^ 2 < 1e-9 ^ 2
  --> M : ∀ z < nl, 1e-9 < 1e-5 * par 1 / lD z
  let x (z) := lD z * SF (gf 2 z) d
  have h := dual F 2 nl (SL_e F) (YL_e F) o x p1
  --> h : 2 * (SF (lc nl x (gf 2))) d ≤ par 1 * (KF d) d + bil nl nl (fun a b => oG 2 a 2 b - ∑ i ∈ range m, SL a i * YL b i) x x / par 1
  have e : bil nl nl RL x x = bil nl nl (fun a b => oG 2 a 2 b - ∑ i ∈ range m, SL a i * YL b i) x x := bil_congr (RL_e F) x x
  have a : 0 ≤ bil nl nl Ldec x x := by
    unfold Ldec; rw [bil_sum]; refine sum_nonneg fun w hw => ?_
    --> w : ℕ;  hw : w ∈ range 4
    --> ⊢ 0 ≤ bil nl nl (fun y z => ∑ a ∈ range (w / 2 + 1), ∑ b ∈ range (w / 2 + 1), lcf y w a * LBs (min w 2) (lix y w a) (lix z w b) * lcf z w b) x x
    refine (psd_reindex (B (min w 2) (by omega)) (range nl ×ˢ range (w / 2 + 1)) (fun p => lix p.1 w p.2)
      (fun p hp => by simp at hp hw; exact I _ hp.1 w hw _ (by omega)) fun p => x p.1 * lcf p.1 w p.2).trans_eq ?_
    --> ⊢ ∑ a ∈ range nl ×ˢ range (w / 2 + 1), ∑ b ∈ range nl ×ˢ range (w / 2 + 1), x a.1 * lcf a.1 w a.2 * LBs (min w 2) (lix a.1 w a.2) (lix b.1 w b.2) * (x b.1 * lcf b.1 w b.2) = …
    simp only [sum_product, bil]; refine sumc fun y _ => ?_; rw [sum_comm]; /-> y : ℕ;  x✝ : y < nl  ⊢ ∑ y_1 ∈ range nl, ∑ x_1 ∈ range (w / 2 + 1), ∑ x_2 ∈ range (w / 2 + 1), x y * lcf y w x_1 * LBs (min w 2) (lix y w x_1) (lix y_1 w x_2) * (x y_1 * lcf y_1 w x_2) = ∑ x_1 ∈ range nl, (x y * ∑ a ∈ range (w / 2 + 1), ∑ b ∈ range (w / 2 + 1), lcf y w a * LBs (min w 2) (lix y w a) (lix x_1 w b) * lcf x_1 w b) * x x_1 -/ ssring
  have b := (quad_sq_le (n := nl) x).trans (mul_le_mul_of_nonneg_right R.le (sq_nonneg _))
  --> b : quad nl (fun i j => (if i = j then 0.99999 * par 1 / lD i else 0) - RL i j - Ldec i j) x ^ 2 ≤ 1e-9 ^ 2 * (∑ i ∈ range nl, x i ^ 2) ^ 2
  rw [← mul_pow, quad_bil, bil_sub, bil_sub, bil_diag] at b
  --> b : (∑ i ∈ range nl, 0.99999 * par 1 / lD i * x i ^ 2 - bil nl nl RL x x - bil nl nl Ldec x x) ^ 2 ≤ (1e-9 * ∑ i ∈ range nl, x i ^ 2) ^ 2
  replace b := (abs_le_of_sq_le_sq' b (by positivity)).1
  --> b : -(1e-9 * ∑ i ∈ range nl, x i ^ 2) ≤ … - bil nl nl Ldec x x
  have c : ∑ z ∈ range nl, 0.99999 * par 1 / lD z * x z ^ 2 + 0.000000001 * ∑ z ∈ range nl, x z ^ 2 ≤ (∑ z ∈ range nl, lD z * SF (gf 2 z) d ^ 2) * par 1 := by
    rw [mul_sum, sum_mul, ← sum_add_distrib]; refine suml fun z hz => ?_
    --> z : ℕ;  hz : z < nl
    --> ⊢ 0.99999 * par 1 / lD z * x z ^ 2 + 1e-9 * x z ^ 2 ≤ lD z * (SF (gf 2 z)) d ^ 2 * par 1
    have := F.l.2.2.2.2.1 z hz
    --> this : 0 < lD z
    grw [(M z hz).le]; apply le_of_eq; simp only [x]; field_simp; /-> ⊢ (SF (gf 2 z)) d ^ 2 * (0.99999 + 1e-5) = (SF (gf 2 z)) d ^ 2 -/ ring
  have k : bil nl nl RL x x / par 1 ≤ ∑ z ∈ range nl, lD z * SF (gf 2 z) d ^ 2 := by rw [div_le_iff₀ p1]; /-> ⊢ bil nl nl RL x x ≤ (∑ z ∈ range nl, lD z * (SF (gf 2 z)) d ^ 2) * par 1 -/ linarith
  rw [← e, lc_l, show ∑ i ∈ range nl, x i * SF (gf 2 i) d = ∑ z ∈ range nl, lD z * SF (gf 2 z) d ^ 2 by simp only [x]; sring] at h
  --> h : 2 * ∑ z ∈ range nl, lD z * (SF (gf 2 z)) d ^ 2 ≤ par 1 * (KF d) d + bil nl nl RL x x / par 1
  linarith
theorem dual0 {d} (o : Orth d) (x) : 2 * SF (lc m x (gf 0)) d ≤ par 2 * KF d d + bil m m R0 x x / par 2 := by
  rw [bil_congr (A := R0) (A' := fun a b => oG 0 a 0 b - ∑ i ∈ range m, S2 a i * Y0 b i) fun a ha b hb => by rw [R0_e F a ha b hb, R0e, G1_e F a ha b hb, G1e]]
  --> ⊢ 2 * (SF (lc m x (gf 0))) d ≤ par 2 * (KF d) d + bil m m (fun a b => oG 0 a 0 b - ∑ i ∈ range m, S2 a i * Y0 b i) x x / par 2
  exact dual F 0 m (fun a ha b hb => by rw [S2, S2e, G1_e F a ha b hb]; rfl) (Y0_e F) o x F.f.2.1.2.1
theorem one_step (w) {d} (o : Orth d) : bil m m AA w w + bil m m R0 (vm m w Ff) (vm m w Ff) / par 2 -
    2 * SF (lc m (vm m w Ff) (gf 0)) d + (par 2 + par 3) * KF d d ≤ AF (lc m w (gf 0) + d) := by
  have bP (x y) : bil m m P1 x y = PF (lc m x (gf 0)) (lc m y (gf 0)) := bil_form PF (fun a ha b hb => by
    --> x y : ℕ → ℝ;  a : ℕ;  ha : a < m;  b : ℕ;  hb : b < m  ⊢ P1 a b = (PF (gf 0 a)) (gf 0 b)
    rw [P1_e F a ha b hb, PF, VF_gf]; unfold Phi; rw [gauss_sum _ _ _ (fun j => (phb_pos j).le) (pw_pos ..), RN, pt_d, ← dn, P1e]; ssring) x y
  have bP2 (x y) : bil m m P2 x y = PF2 (lc m x (gf 0)) (lc m y (gf 0)) := bil_form PF2 (fun a ha b hb => by
    --> x y : ℕ → ℝ;  a : ℕ;  ha : a < m;  b : ℕ;  hb : b < m  ⊢ P2 a b = (PF2 (gf 0 a)) (gf 0 b)
    have (x : Space) : Phi x * Phi x = ∑ p ∈ range 2 ×ˢ range 2, phc p.1 * phc p.2 * exp (-(phb p.1 + phb p.2) * ‖x - RN 5‖ ^ 2) := by
      simp only [Phi, sum_mul_sum, sum_product, neg_add, add_mul, exp_add]; /-> ⊢ ∑ i ∈ range 2, ∑ j ∈ range 2, phc i * rexp (-phb i * ‖x - RN 5‖ ^ 2) * (phc j * rexp (-phb j * ‖x - RN 5‖ ^ 2)) = ∑ x_1 ∈ range 2, ∑ x_2 ∈ range 2, phc x_1 * phc x_2 * (rexp (-phb x_1 * ‖x - RN 5‖ ^ 2) * rexp (-phb x_2 * ‖x - RN 5‖ ^ 2)) -/ sring
    rw [P2_e F a ha b hb, PF2, VF_gf]; simp only [this]
    --> ⊢ P2e a b = oS 0 a 0 b * ∫ (x : Space), (∑ p ∈ range 2 ×ˢ range 2, phc p.1 * phc p.2 * rexp (-(phb p.1 + phb p.2) * ‖x - RN 5‖ ^ 2)) * cl (pw 0 a 0 b) (pt (px 0 a 0 b)) x
    rw [gauss_sum _ _ (fun p : ℕ × ℕ => phb p.1 + phb p.2) (fun j => (add_pos (phb_pos _) (phb_pos _)).le) (pw_pos ..), RN, pt_d, ← dn, P2e, sum_product]; ssring) x y
  have bV (A) (hA : A < 5) (x y) : bil m m (VA A) x y = CF A (lc m x (gf 0)) (lc m y (gf 0)) := bil_form _ (fun a ha b hb => (VA_e F A hA a ha b hb).trans (oV_eq ..)) x y
  have bR (A) (hA : A < 5) (x y) : bil m m (RA A) x y = RF A (lc m x (gf 0)) (lc m y (gf 0)) := bil_form _ (fun a ha b hb => by
    --> A : ℕ;  hA : A < 5;  x y : ℕ → ℝ;  a : ℕ;  ha : a < m;  b : ℕ;  hb : b < m
    --> ⊢ RA A a b = ((RF A) (gf 0 a)) (gf 0 b)
    rw [RA_e F A hA a ha b hb, RF, VF_gf, cl_r (pw_pos ..), RN, pt_d]; rfl) x y
  set W := lc m w (gf 0) with hW
  --> ⊢ … ≤ AF (W + d)
  have a : ∑ A ∈ range 5, NZ A * CF A (W + d) (W + d) ≤ bil m m (fun a b => ∑ A ∈ range 5, NZ A * (VA A a b + DA A a b / gam A)) w w +
      2 * ∑ A ∈ range 5, NZ A * SF (lc m (vm m w (MA A)) (gf 0)) d + ∑ A ∈ range 5, NZ A * (1 + gam A) * CF A d d := by
    rw [bil_sum, mul_sum, ← sum_add_distrib, ← sum_add_distrib]; refine suml fun A hA => ?_
    --> A : ℕ;  hA : A < 5
    --> ⊢ NZ A * ((CF A) (W + d)) (W + d) ≤ bil m m (fun a b => …) w w + 2 * (NZ A * …) + NZ A * (1 + gam A) * ((CF A) d) d
    rw [bil_mul, bil_add, bil_div, bil_congr (DA_e F A hA)]; unfold DAe
    --> ⊢ NZ A * ((CF A) (W + d)) (W + d) ≤ NZ A * (bil m m (VA A) w w + bil m m (fun a b => VA A a b - ∑ k ∈ range m, MA A a k * UA A b k) w w / gam A) + … + NZ A * (1 + gam A) * ((CF A) d) d
    rw [bil_sub, bil_mm, dot_comm, ← bil_vm, bil_congr (UA_e F A hA)]; unfold UAe
    --> ⊢ NZ A * ((CF A) (W + d)) (W + d) ≤ NZ A * (bil m m (VA A) w w + (bil m m (VA A) w w - bil m m (fun a b => 2 * S1 a b - ∑ k ∈ range m, MA A a k * RA A b k) w (vm m w (MA A))) / gam A) + … + NZ A * (1 + gam A) * ((CF A) d) d
    rw [bil_sub, bil_mul, bil_mm, dot_comm, ← bil_vm, bV A hA, bR A hA, bS1, ← hW]
    --> ⊢ NZ A * ((CF A) (W + d)) (W + d) ≤ NZ A * (((CF A) W) W + (((CF A) W) W - (2 * (SF W) (lc m (vm m w (MA A)) (gf 0)) - ((RF A) (lc m (vm m w (MA A)) (gf 0))) (lc m (vm m w (MA A)) (gf 0)))) / gam A) + … + NZ A * (1 + gam A) * ((CF A) d) d
    simp only [map_add, LinearMap.add_apply, show CF A d W = CF A W d from VF_comm ..]
    --> ⊢ NZ A * (((CF A) W) W + ((CF A) W) d + (((CF A) W) d + ((CF A) d) d)) ≤ …
    linarith [mul_le_mul_of_nonneg_left (crossC A W (lc m (vm m w (MA A)) (gf 0)) d (gam_pos A)) (NZ_pos A).le]
  have b : bil m m DP w w = PF2 W W - (2 * PF W (lc m (vm m w MP) (gf 0)) - SF (lc m (vm m w MP) (gf 0)) (lc m (vm m w MP) (gf 0))) := by
    rw [bil_congr (DP_e F)]; unfold DPe
    --> ⊢ bil m m (fun a b => P2 a b - ∑ k ∈ range m, MP a k * UP b k) w w = …
    rw [bil_sub, bil_mm, dot_comm, ← bil_vm, bil_congr (UP_e F)]; unfold UPe
    --> ⊢ bil m m P2 w w - bil m m (fun a b => 2 * P1 a b - ∑ k ∈ range m, MP a k * S1 b k) w (vm m w MP) = …
    rw [bil_sub, bil_mul, bil_mm, dot_comm, ← bil_vm, bP, bP2, bS1]
  have c : SF (lc m (vm m w Ff) (gf 0)) d = ∑ A ∈ range 5, NZ A * SF (lc m (vm m w (MA A)) (gf 0)) d - SF (lc m (vm m w MP) (gf 0)) d - 0.28 * SF W d := by
    have k (X) : SF (lc m (vm m w X) (gf 0)) d = bil m m X w fun b => SF (gf 0 b) d := by rw [bil_vm, lc_l, dot]
    simp only [k]; unfold Ff Ffe; rw [bil_sub, bil_sub, bil_sum]; simp only [bil_mul]; congr 2
    --> ⊢ (bil m m Numerics.Id w fun b => (SF (gf 0 b)) d) = (SF W) d
    rw [hW, lc_l]; /-> ⊢ (bil m m Numerics.Id w fun b => (SF (gf 0 b)) d) = ∑ i ∈ range m, w i * (SF (gf 0 i)) d -/ exact sumc fun i hi => by simp [Numerics.Id, Ide, hi]
  have e : bil m m FRF w w = _ := (bil_congr (FRF_e F) w w).trans (sand (FR_e F) w)
  --> e : bil m m FRF w w = bil m m R0 (vm m w Ff) (vm m w Ff)
  unfold AA AF; rw [bil_sub, bil_sub, bil_sub, bil_add, bil_add, bil_mul, bil_mul, bil_div, e, bT1, bP, bS1, ← hW, b, c]
  generalize ∑ A ∈ range 5, NZ A * CF A (W + d) (W + d) = X at *
  --> X : ℝ
  --> a : X ≤ bil m m (fun a b => ∑ A ∈ range 5, NZ A * (VA A a b + DA A a b / gam A)) w w + 2 * ∑ A ∈ range 5, NZ A * (SF (lc m (vm m w (MA A)) (gf 0))) d + ∑ A ∈ range 5, NZ A * (1 + gam A) * ((CF A) d) d
  --> ⊢ (long)
  simp only [map_add, LinearMap.add_apply, KF_comm d W, SF_comm d W, show PF d W = PF W d from VF_comm ..]
  have := o w; rw [← hW] at this
  --> this : (KF W) d + 0.3 * (SF W) d = 0  ⊢ (long)
  linarith [crossP W (lc m (vm m w MP) (gf 0)) d, coercive F.l F.g d, lat_le F o, mul_le_mul_of_nonneg_right F.f.2.1.2.2.2.le (KF_nonneg d), show 0 ≤ SF d d by rw [SF_eq]; /-> ⊢ 0 ≤ ∫ (x : Space), d.f x * d.f x -/ exact integral_nonneg fun _ => mul_self_nonneg _]
theorem one_body (u : Tf) (ξ : ℕ → ℝ) : bil n n HL (fun p => SF (phi p) u) (fun p => SF (phi p) u) + 2 * SF (lc nq ξ qz) u - bil nq nq GG ξ ξ ≤ AF u := by
  obtain ⟨-, ⟨-, p2, p3, -⟩, -, -, -, -, PD, Big, -⟩ := F.f
  --> p2 : 0 < par 2;  p3 : 0 < par 3
  --> PD : psd m fun a b => T1 a b + 0.3 * S1 a b - if a = b then 1e-12 else 0
  --> Big : psd (m + n + m) fun i j => if i < m + n then if j < m + n then ZZ i j else XM i (j - (m + n)) else if j < m + n then XM j (i - (m + n)) else Ki (i - (m + n)) (j - (m + n))
  have nm : n ≤ m := F.g.cn.le
  obtain ⟨w, hw⟩ := surj_pd (n := m) (A := fun a b => T1 a b + 0.3 * S1 a b) (ε := 0.000000000001) (by norm_num)
    (fun x => by have := psd_bil PD x; rw [bil_sub, bil_diag, ← mul_sum] at this; linarith) fun b => KF (gf 0 b) u + 0.3 * SF (gf 0 b) u
  --> w : ℕ → ℝ
  --> hw : ∀ j < m, vm m w (fun a b => T1 a b + 0.3 * S1 a b) j = (KF (gf 0 j)) u + 0.3 * (SF (gf 0 j)) u
  obtain ⟨d, hu⟩ : ∃ d, u = lc m w (gf 0) + d := ⟨_, (add_sub_cancel _ _).symm⟩
  have o : Orth d := fun v => by
    --> v : ℕ → ℝ  ⊢ (KF (lc m v (gf 0))) d + 0.3 * (SF (lc m v (gf 0))) d = 0
    have : bil m m (fun a b => T1 a b + 0.3 * S1 a b) w v = KF (lc m v (gf 0)) u + 0.3 * SF (lc m v (gf 0)) u := by
      rw [bil_vm, lc_l, lc_l, mul_sum, ← sum_add_distrib]; /-> ⊢ dot m (vm m w fun a b => T1 a b + 0.3 * S1 a b) v = ∑ x ∈ range m, (v x * (KF (gf 0 x)) u + 0.3 * (v x * (SF (gf 0 x)) u)) -/ exact sumc fun j hj => by rw [hw j hj]; /-> j : ℕ;  hj : j < m  ⊢ ((KF (gf 0 j)) u + 0.3 * (SF (gf 0 j)) u) * v j = v j * (KF (gf 0 j)) u + 0.3 * (v j * (SF (gf 0 j)) u) -/ ring
    rw [bil_add, bil_mul, bT1, bS1, hu, map_add, map_add, KF_comm, SF_comm] at this; /-> this : (KF (lc m v (gf 0))) (lc m w (gf 0)) + 0.3 * (SF (lc m v (gf 0))) (lc m w (gf 0)) = (KF (lc m v (gf 0))) (lc m w (gf 0)) + (KF (lc m v (gf 0))) d + 0.3 * ((SF (lc m v (gf 0))) (lc m w (gf 0)) + (SF (lc m v (gf 0))) d) -/ linarith
  have nn (x y) : bil n n NN x y = bil n n R0 x y / par 2 + bil n n (fun a b => if a = b then 0.000000000000000001 else 0) x y := by unfold NN; /-> ⊢ bil n n (fun a b => R0 a b / par 2 + if a = b then 1e-18 else 0) x y = … -/ rw [bil_add, bil_div]
  have cut (x f : ℕ → ℝ) : ∑ i ∈ range m, (if i < n then x i else 0) * f i = ∑ i ∈ range n, x i * f i := by
    rw [← sum_subset (range_subset_range.2 nm) fun i _ hi => by simp [mem_range.not.1 hi]]; /-> ⊢ ∑ x_1 ∈ range n, (if x_1 < n then x x_1 else 0) * f x_1 = ∑ i ∈ range n, x i * f i -/ exact sumc fun i hi => by simp [hi]
  have cl (x y k) : bil m k R0 (fun i => if i < n then x i else 0) y = bil n k R0 x y := by simp only [bil_vm, dot, vm, cut]
  have cr (x y k) : bil k m R0 y (fun i => if i < n then x i else 0) = bil k n R0 y x := by simp only [bil, mul_comm (_ * _), cut]
  obtain ⟨l, hl⟩ := surj_pd (n := n) (A := NN) (ε := 0.000000000000000001) (by norm_num) (fun x => by
    --> x : ℕ → ℝ  ⊢ 1e-18 * ∑ i ∈ range n, x i ^ 2 ≤ bil n n NN x x
    have := dual0 F (d := 0) (fun v => by simp) fun i => if i < n then x i else 0
    --> this : 2 * (SF (lc m (fun i => if i < n then x i else 0) (gf 0))) 0 ≤ par 2 * (KF 0) 0 + (bil m m R0 (fun i => if i < n then x i else 0) fun i => if i < n then x i else 0) / par 2
    rw [cl, cr] at this; simp only [map_zero] at this; rw [nn, bil_diag, ← mul_sum]; linarith) fun a => SF (gf 0 a) u - vm m w JJ a
  --> l : ℕ → ℝ;  hl : ∀ j < n, vm n l NN j = (SF (gf 0 j)) u - vm m w JJ j
  have hy : ∀ a < n, vm (m + n) (app m w l) YY a = SF (gf 0 a) u := fun a ha => by
    --> a : ℕ;  ha : a < n  ⊢ vm (m + n) (app m w l) YY a = (SF (gf 0 a)) u
    rw [← eq_sub_iff_add_eq'.1 (hl a ha)]; /-> ⊢ vm (m + n) (app m w l) YY a = vm m w JJ a + vm n l NN a -/ exact sum_app (fun i hi => by simp [app, YY, hi]) fun i => by simp [app, YY]
  have big := psd_schur (n := m + n) (m := m) (A := ZZ) (B := Ki) (C := XM) Big (app m w l) (vm nq ξ SQ)
  --> big : 2 * ∑ i ∈ range (m + n), ∑ j ∈ range m, app m w l i * XM i j * vm nq ξ SQ j ≤ quad (m + n) ZZ (app m w l) + quad m Ki (vm nq ξ SQ)
  change 2 * bil _ _ _ _ _ ≤ bil _ _ _ _ _ + bil _ _ _ _ _ at big
  --> big : 2 * bil (m + n) m XM (app m w l) (vm nq ξ SQ) ≤ bil (m + n) (m + n) ZZ (app m w l) (app m w l) + bil m m Ki (vm nq ξ SQ) (vm nq ξ SQ)
  have z1 : bil (m + n) (m + n) ZZ (app m w l) (app m w l) = bil m m AA w w + bil n n NN l l - bil n n HL (fun p => SF (phi p) u) (fun p => SF (phi p) u) := by
    unfold ZZ; rw [bil_sub, sand (Y := YH) (X := YY) (W := HP) fun _ _ _ _ => rfl, bil_vec hy hy, bil_app (A := AA) (B := fun _ _ => 0) (C := fun _ _ => 0) (D := NN)]
    --> ⊢ (bil m m AA w w + bil m n (fun x x_1 => 0) w l + (bil n m (fun x x_1 => 0) l w + bil n n NN l l) - bil n n HP (fun i => (SF (gf 0 i)) u) fun j => (SF (gf 0 j)) u) = …
    · unfold HP; rw [sand (Y := HC) (X := fun a p => bC p a) (W := HL) fun _ _ _ _ => rfl]
      --> ⊢ … - bil n n HL (vm n (fun i => (SF (gf 0 i)) u) fun a p => bC p a) (vm n (fun i => (SF (gf 0 i)) u) fun a p => bC p a) = …
      have : vm n (fun a => SF (gf 0 a) u) (fun a p => bC p a) = fun p => SF (phi p) u := by ext p; rw [phi, lc_l, vm]; /-> p : ℕ  ⊢ ∑ i ∈ range n, (SF (gf 0 i)) u * bC p i = ∑ i ∈ range n, bC p i * (SF (gf 0 i)) u -/ sring
      rw [this]; /-> ⊢ (… - …) = bil m m AA w w + bil n n NN l l - bil n n HL (fun p => (SF (phi p)) u) fun p => (SF (phi p)) u -/ simp [bil]
    --> ⊢ ∀ i < m, ∀ j < m, (if i < m then if j < m then AA i j else 0 else if j < m then 0 else NN (i - m) (j - m)) = AA i j
    all_goals simp +contextual
  have z2 : bil (m + n) m XM (app m w l) (vm nq ξ SQ) = SF (lc nq ξ (gf 1)) (lc m w (gf 0)) - SF (lc nq ξ pz) u := by
    unfold XM; rw [bil_sub]; congr 1
    --> ⊢ bil (m + n) m Ide (app m w l) (vm nq ξ SQ) = (SF (lc nq ξ (gf 1))) (lc m w (gf 0))
    · rw [← bil_form SF (A := SQ) fun a ha b hb => (SQ_e F a ha b hb).trans (oS_eq ..), bil_vm, bil_vm, dot_comm]
      --> ⊢ dot m (vm nq ξ SQ) (vm (m + n) (app m w l) Ide) = dot m (vm nq ξ SQ) w
      exact sumc fun k hk => by simp [vm, Ide, app, hk, show k < m + n by omega]
    --> ⊢ bil (m + n) m (fun z k => ∑ a ∈ range n, YC z a * Wm k a) (app m w l) (vm nq ξ SQ) = (SF (lc nq ξ pz)) u
    · rw [bil_mm, ← bil_vm]; unfold YC; rw [bil_mm, dot_comm, ← bil_vm, bil_vec (fun _ _ => rfl) hy]
      --> ⊢ (bil n n CC (vm m (vm nq ξ SQ) Wm) fun j => (SF (gf 0 j)) u) = (SF (lc nq ξ pz)) u
      have : SF (lc nq ξ pz) u = bil nq n PQ ξ fun a => SF (bt a) u := by simp only [lc_l, pz, bil]; /-> ⊢ ∑ x ∈ range nq, ξ x * ∑ i ∈ range n, PQ x i * (SF (bt i)) u = ∑ x ∈ range nq, ∑ x_1 ∈ range n, ξ x * PQ x x_1 * (SF (bt x_1)) u -/ ssring
      rw [this, bil_of_mm (Y := fun b k => Wm k b) (PQ_e F), dot_comm, ← bil_vm, bil_tr Wm, bil_vm (A := Wm)]
      --> ⊢ … = dot n (vm m (vm nq ξ SQ) Wm) fun a => (SF (bt a)) u
      simp only [bil, dot, bt, lc_l]; /-> ⊢ ∑ x ∈ range n, ∑ x_1 ∈ range n, vm m (vm nq ξ SQ) Wm x * CC x x_1 * (SF (gf 0 x_1)) u = ∑ x ∈ range n, vm m (vm nq ξ SQ) Wm x * ∑ i ∈ range n, CC x i * (SF (gf 0 i)) u -/ ssring
  have z3 : bil n n NN l l = SF (lc n l (gf 0)) d - bil n m R0 l (vm m w Ff) / par 2 := by
    have : bil n n NN l l = SF (lc n l (gf 0)) u - bil m n JJ w l := by
      rw [bil_vm, bil_vm, lc_l, dot, dot, ← sum_sub_distrib]; /-> ⊢ ∑ i ∈ range n, vm n l NN i * l i = ∑ x ∈ range n, (l x * (SF (gf 0 x)) u - vm m w JJ x * l x) -/ exact sumc fun j hj => by rw [hl j hj]; /-> j : ℕ;  hj : j < n  ⊢ ((SF (gf 0 j)) u - vm m w JJ j) * l j = l j * (SF (gf 0 j)) u - vm m w JJ j * l j -/ ring
    rw [this, hu]; unfold JJ
    --> ⊢ (SF (lc n l (gf 0))) (lc m w (gf 0) + d) - bil m n (fun a b => S1 a b + FR a b / par 2) w l = …
    rw [bil_add, bil_div, bS1, bil_of_mm fun a ha b hb => FR_e F a ha b (hb.trans_le nm), dot_comm, ← bil_vm, map_add, SF_comm]; /-> ⊢ (SF (lc m w (gf 0))) (lc n l (gf 0)) + (SF (lc n l (gf 0))) d - ((SF (lc m w (gf 0))) (lc n l (gf 0)) + bil n m R0 l (vm m w Ff) / par 2) = … -/ ring
  have z4 := dual0 F o fun i => vm m w Ff i + if i < n then l i else 0
  --> z4 : 2 * (SF (lc m (fun i => vm m w Ff i + if i < n then l i else 0) (gf 0))) d ≤ par 2 * (KF d) d + (bil m m R0 (fun i => vm m w Ff i + if i < n then l i else 0) fun i => vm m w Ff i + if i < n then l i else 0) / par 2
  have ad (x y : ℕ → ℝ) : bil m m R0 (fun i => x i + y i) (fun i => x i + y i) = bil m m R0 x x + 2 * bil m m R0 y x + bil m m R0 y y := by
    have : bil m m R0 y x = bil m m R0 x y := by
      rw [← bil_tr R0]; exact bil_congr (fun a ha b hb => by
        --> a : ℕ;  ha : a < m;  b : ℕ;  hb : b < m  ⊢ R0 b a = R0 a b
        rw [R0_e F a ha b hb, R0_e F b hb a ha, R0e, R0e, G1_e F a ha b hb, G1_e F b hb a ha, G1e, G1e, oG_comm, sand_symm (Y0_e F) Tl_s ha hb]) _ _
    rw [two_mul]; nth_rw 1 [this]; unfold bil; /-> ⊢ ∑ i ∈ range m, ∑ j ∈ range m, (fun i => x i + y i) i * R0 i j * (fun i => x i + y i) j = ∑ i ∈ range m, ∑ j ∈ range m, x i * R0 i j * x j + (∑ i ∈ range m, ∑ j ∈ range m, x i * R0 i j * y j + ∑ i ∈ range m, ∑ j ∈ range m, y i * R0 i j * x j) + ∑ i ∈ range m, ∑ j ∈ range m, y i * R0 i j * y j -/ ssring
  rw [ad, cl, cl, cr, lc_l] at z4; simp only [add_mul, sum_add_distrib, cut, ← lc_l, add_div, mul_div_assoc] at z4
  --> z4 : 2 * ((SF (lc m (vm m w Ff) (gf 0))) d + (SF (lc n l (gf 0))) d) ≤ par 2 * (KF d) d + (bil m m R0 (vm m w Ff) (vm m w Ff) / par 2 + 2 * (bil n m R0 l (vm m w Ff) / par 2) + bil n n R0 l l / par 2)
  have z5 : bil n n R0 l l / par 2 ≤ bil n n NN l l := by rw [nn, bil_diag]; /-> ⊢ bil n n R0 l l / par 2 ≤ bil n n R0 l l / par 2 + ∑ i ∈ range n, 1e-18 * l i ^ 2 -/ exact le_add_of_nonneg_right (by positivity)
  have z6 := dual F 1 nq (SX_e F) (YX_e F) o ξ p3
  --> z6 : 2 * (SF (lc nq ξ (gf 1))) d ≤ par 3 * (KF d) d + bil nq nq (fun a b => oG 1 a 1 b - ∑ i ∈ range m, SX a i * YX b i) ξ ξ / par 3
  have z7 : SF (lc nq ξ qz) u = SF (lc nq ξ (gf 1)) (lc m w (gf 0)) + SF (lc nq ξ (gf 1)) d - SF (lc nq ξ pz) u := by
    rw [← map_add, ← hu]; simp only [lc_l, qz, map_sub, LinearMap.sub_apply]; /-> ⊢ ∑ x ∈ range nq, ξ x * ((SF (gf 1 x)) u - (SF (pz x)) u) = ∑ i ∈ range nq, ξ i * (SF (gf 1 i)) u - ∑ i ∈ range nq, ξ i * (SF (pz i)) u -/ ssring
  have z8 := one_step F w o
  --> z8 : bil m m AA w w + bil m m R0 (vm m w Ff) (vm m w Ff) / par 2 - 2 * (SF (lc m (vm m w Ff) (gf 0))) d + (par 2 + par 3) * (KF d) d ≤ AF (lc m w (gf 0) + d)
  rw [← hu] at z8; rw [bil_congr (GG_e F)]; unfold GGe; rw [bil_add, bil_div, sand (YQ_e F)]
  --> z8 : bil m m AA w w + bil m m R0 (vm m w Ff) (vm m w Ff) / par 2 - 2 * (SF (lc m (vm m w Ff) (gf 0))) d + (par 2 + par 3) * (KF d) d ≤ AF u
  --> ⊢ … - (bil nq nq (fun a b => oG 1 a 1 b - ∑ k ∈ range m, SX a k * YX b k) ξ ξ / par 3 + bil m m Ki (vm nq ξ SQ) (vm nq ξ SQ)) ≤ AF u
  linarith

end H4
end
end

-- Module Spin
section
noncomputable section
namespace H4
open QM Finset Numerics Real MeasureTheory
open Equiv
section
variable {X : Type}
def Pa (T : (Fin 10 → X) → ℝ) := ∀ i j : Fin 10, i ≠ j → (i.val < 5 ↔ j.val < 5) → ∀ x, T (x ∘ swap i j) = -T x
def opp (j : Fin 10) : Finset (Fin 10) := {i | ¬(i.val < 5 ↔ j.val < 5)}
def Fk (T : (Fin 10 → X) → ℝ) := ∀ j x, T x = ∑ i ∈ opp j, T (x ∘ swap i j)
theorem opp_card : ∀ j, (opp j).card = 5 := by decide
theorem mem_opp {i j} : i ∈ opp j ↔ ¬(i.val < 5 ↔ j.val < 5) := by simp only [opp, mem_filter, mem_univ, true_and]
theorem opp_hi : ∀ j : Fin 10, 5 ≤ j.val → opp j = ({i | i.val < 5} : Finset (Fin 10)) := by decide
theorem sum_opp {j i} (hi : i ∈ opp j) {f : Fin 10 → ℝ} {c : ℝ} (h : ∀ a ∈ opp j, a ≠ i → f a = c) : ∑ a ∈ opp j, f a = f i + 4 * c := by
  rw [← add_sum_erase _ _ hi, sum_congr rfl fun a ha => h a (mem_of_mem_erase ha) (ne_of_mem_erase ha), sum_const, card_erase_of_mem hi, opp_card]; /-> ⊢ f i + (5 - 1) • c = f i + 4 * c -/ simp
theorem sum_opp' {j} {f : Fin 10 → ℝ} {c : ℝ} (h : ∀ a ∈ opp j, f a = c) : ∑ a ∈ opp j, f a = 5 * c := by rw [sum_congr rfl h, sum_const, opp_card]; /-> ⊢ 5 • c = 5 * c -/ simp
structure Cov (b : Fin 10 → Fin 10 → Perm (Fin 10) → Perm (Fin 10) → ℝ) : Prop where
  cov : ∀ (σ : Perm (Fin 10)) i j τ ρ, b i j τ ρ = b (σ i) (σ j) (σ * τ) (σ * ρ)
  l : ∀ a c : Fin 10, a ≠ c → (a.val < 5 ↔ c.val < 5) → ∀ i j τ ρ, b i j (τ * swap a c) ρ = -b i j τ ρ
  r : ∀ a c : Fin 10, a ≠ c → (a.val < 5 ↔ c.val < 5) → ∀ i j τ ρ, b i j τ (ρ * swap a c) = -b i j τ ρ
variable {b : Fin 10 → Fin 10 → Perm (Fin 10) → Perm (Fin 10) → ℝ}
theorem Cov.conj (h : Cov b) (a c : Fin 10) (s : a.val < 5 ↔ c.val < 5) (i j k l p q) :
    b i j (swap k l) (swap p q) = b (swap a c i) (swap a c j) (swap (swap a c k) (swap a c l)) (swap (swap a c p) (swap a c q)) := by
  by_cases e : a = c
  --> e : a = c
  · simp [e]
  --> e : ¬a = c
  · rw [h.cov (swap a c), mul_swap_eq_swap_mul _ k, mul_swap_eq_swap_mul _ p, h.l a c e s, h.r a c e s, neg_neg]
theorem sw1 (a : Fin 10) : swap a a = 1 := swap_self a
theorem swn {a c x : Fin 10} (h : x.val ≠ a.val) (h' : x.val ≠ c.val) : swap a c x = x := swap_apply_of_ne_of_ne (Fin.ne_of_val_ne h) (Fin.ne_of_val_ne h')
macro "swp" t:term : tactic => `(tactic| simpa (disch := omega) only [swap_apply_left, swap_apply_right, swn, sw1, mul_one, swap_mul_self] using $t)
theorem Cov.move (h : Cov b) {i j k l : Fin 10} (o : ¬(i.val < 5 ↔ j.val < 5)) (s : i.val < 5 ↔ k.val < 5) (t : j.val < 5 ↔ l.val < 5) :
    b i j 1 1 = b k l 1 1 ∧ b i j (swap i j) 1 = b k l (swap k l) 1 :=
  ⟨Eq.trans (b := b k j 1 1) (by swp h.conj i k s i j 0 0 0 0) (by swp h.conj j l t k j 0 0 0 0),
   Eq.trans (b := b k j (swap k j) 1) (by swp h.conj i k s i j i j 0 0) (by swp h.conj j l t k j k j 0 0)⟩

theorem Cov.rel (h : Cov b) (fl : ∀ c i j, b i j 1 1 = ∑ a ∈ opp c, b i j (swap a c) 1) (fr : ∀ c i j, b i j 1 1 = ∑ a ∈ opp c, b i j 1 (swap a c))
    (i j k : Fin 10) (o : ¬(i.val < 5 ↔ j.val < 5)) (s : i.val < 5 ↔ k.val < 5) (ne : i.val ≠ k.val) : b i j 1 1 = b i j (swap i j) 1 + 4 / 5 * b i k 1 1 := by
  have e : b i j (swap k j) 1 = b i k 1 (swap j k) := by rw [swap_comm j k]; /-> ⊢ b i j (swap k j) 1 = b i k 1 (swap k j) -/ swp h.cov (swap k j) i j (swap k j) 1
  rw [fl j i j, fr k i k, sum_opp (mem_opp.2 o) (c := b i j (swap k j) 1), sum_opp' (c := b i k 1 (swap j k)), e]; /-> ⊢ b i j (swap i j) 1 + 4 * b i k 1 (swap j k) = b i j (swap i j) 1 + 4 / 5 * (5 * b i k 1 (swap j k)) -/ ring
  --> ⊢ ∀ a ∈ opp k, b i k 1 (swap a k) = b i k 1 (swap j k)
  · intro a ha; rw [mem_opp] at ha; /-> a : Fin 10;  ha : ¬(↑a < 5 ↔ ↑k < 5) -/ swp h.conj a j (by omega) i k 0 0 a k
  --> ⊢ ∀ a ∈ opp j, a ≠ i → b i j (swap a j) 1 = b i j (swap k j) 1
  · intro a ha n; rw [mem_opp] at ha; have := Fin.val_ne_of_ne n; /-> a : Fin 10;  ha : ¬(↑a < 5 ↔ ↑j < 5);  n : a ≠ i;  this : ↑a ≠ ↑i -/ swp h.conj a k (by omega) i j a j 0 0
theorem Cov.sing (h : Cov b) (fl : ∀ c i j, b i j 1 1 = ∑ a ∈ opp c, b i j (swap a c) 1) (fr : ∀ c i j, b i j 1 1 = ∑ a ∈ opp c, b i j 1 (swap a c))
    (i j : Fin 10) (hij : i ≠ j) : b i j 1 1 = if (i.val < 5 ↔ j.val < 5) then 5 / 4 * (b 0 5 1 1 - b 0 5 (swap 0 5) 1) else b 0 5 1 1 := by
  have h1 : Cov fun i j τ ρ => b i j ρ τ := ⟨fun _ _ _ _ _ => h.cov .., fun a c x y _ _ _ _ => h.r a c x y .., fun a c x y _ _ _ _ => h.l a c x y ..⟩
  have h2 : Cov fun i j τ ρ => b j i τ ρ := ⟨fun _ _ _ _ _ => h.cov .., fun a c x y _ _ _ _ => h.l a c x y .., fun a c x y _ _ _ _ => h.r a c x y ..⟩
  have a := h.rel fl fr 0 5 1 (by decide) (by decide) (by decide)
  --> a : b 0 5 1 1 = b 0 5 (swap 0 5) 1 + 4 / 5 * b 0 1 1 1
  have a1 := h1.rel fr fl 0 5 1 (by decide) (by decide) (by decide)
  --> a1 : b 0 5 1 1 = b 0 5 1 (swap 0 5) + 4 / 5 * b 0 1 1 1
  have a2 := h2.rel (fun _ _ _ => fl ..) (fun _ _ _ => fr ..) 0 5 1 (by decide) (by decide) (by decide)
  --> a2 : b 5 0 1 1 = b 5 0 (swap 0 5) 1 + 4 / 5 * b 1 0 1 1
  have c : b 0 5 1 (swap 0 5) = b 5 0 (swap 0 5) 1 := by swp h.cov (swap 0 5) 0 5 1 (swap 0 5)
  have d : b 0 1 1 1 = b 1 0 1 1 := by swp h.conj 0 1 (by decide) 0 1 0 0 0 0
  have k (i j : Fin 10) (o : ¬(i.val < 5 ↔ j.val < 5)) : b i j 1 1 = b 0 5 1 1 ∧ b i j (swap i j) 1 = b 0 5 (swap 0 5) 1 := by
    by_cases u : i.val < 5
    --> u : ↑i < 5
    · exact h.move o (by simpa) (by simp; /-> ⊢ 5 ≤ ↑j -/ omega)
    --> u : ¬↑i < 5
    · obtain ⟨x, y⟩ := h.move (k := 5) (l := 0) o (by simp; omega) (by simp; /-> ⊢ ↑j < 5 -/ omega)
      --> x : b i j 1 1 = b 5 0 1 1;  y : b i j (swap i j) 1 = b 5 0 (swap 5 0) 1
      rw [swap_comm 5 0] at y; /-> y : b i j (swap i j) 1 = b 5 0 (swap 0 5) 1 -/ constructor <;> linarith
  split_ifs with s
  --> s : ↑i < 5 ↔ ↑j < 5  ⊢ b i j 1 1 = 5 / 4 * (b 0 5 1 1 - b 0 5 (swap 0 5) 1)
  · obtain ⟨l, o⟩ : ∃ l : Fin 10, ¬(i.val < 5 ↔ l.val < 5) := by clear hij s; revert i; /-> ⊢ ∀ (i : Fin 10), ∃ l, ¬(↑i < 5 ↔ ↑l < 5) -/ decide
    linarith [h.rel fl fr i l j o s (Fin.val_ne_of_ne hij), (k i l o).1, (k i l o).2]
  --> s : ¬(↑i < 5 ↔ ↑j < 5)  ⊢ b i j 1 1 = b 0 5 1 1
  · exact (k i j s).1
theorem Pa.mul {T : (Fin 10 → X) → ℝ} (p : Pa T) {a c : Fin 10} (x : a ≠ c) (y : a.val < 5 ↔ c.val < 5) (t : Fin 10 → X) (τ : Perm (Fin 10)) :
    T (t ∘ ⇑(τ * swap a c)) = -T (t ∘ τ) := p a c x y (t ∘ τ)
theorem sum_perm [Fintype X] (σ : Perm (Fin 10)) (f : (Fin 10 → X) → ℝ) : ∑ t, f t = ∑ t : Fin 10 → X, f (t ∘ σ) :=
  ((σ.symm.arrowCongr (.refl X)).sum_comp f).symm
theorem fk_iff [Fintype X] {T : (Fin 10 → X) → ℝ} (p : Pa T) :
    ((∀ x, T x = ∑ i ∈ opp 5, T (x ∘ swap i 5)) ∨ ∑ t, T t * T t = 5 * ∑ t : Fin 10 → X, T (t ∘ swap 0 5) * T t) → Fk T := by
  obtain ⟨c, hc⟩ : ∃ c : Perm (Fin 10) → Perm (Fin 10) → ℝ, ∀ τ ρ, c τ ρ = ∑ t : Fin 10 → X, T (t ∘ τ) * T (t ∘ ρ) := ⟨_, fun _ _ => rfl⟩
  have h : Cov fun _ _ => c := ⟨fun σ _ _ _ _ => by rw [hc, hc]; exact sum_perm σ _, fun a d x y _ _ _ _ => by simp only [hc, p.mul x y, neg_mul, sum_neg_distrib],
    fun a d x y _ _ _ _ => by simp only [hc, p.mul x y, mul_neg, sum_neg_distrib]⟩
  --> h : Cov fun x x_1 => c
  have k (j i) (o : i ∈ opp j) : c (swap i j) 1 = c (swap 0 5) 1 := by
    rw [mem_opp] at o; by_cases u : i.val < 5
    --> o : ¬(↑i < 5 ↔ ↑j < 5);  u : ↑i < 5
    · exact (h.move (k := 0) (l := 5) o (by simpa) (by simp; omega)).2
    --> o : ¬(↑i < 5 ↔ ↑j < 5);  u : ¬↑i < 5
    · rw [swap_comm 0 5]; /-> ⊢ c (swap i j) 1 = c (swap 5 0) 1 -/ exact (h.move (k := 5) (l := 0) o (by simp; omega) (by simp; omega)).2
  intro H j x
  --> H : (∀ (x : Fin 10 → X), T x = ∑ i ∈ opp 5, T (x ∘ ⇑(swap i 5))) ∨ ∑ t, T t * T t = 5 * ∑ t, T (t ∘ ⇑(swap 0 5)) * T t
  --> j : Fin 10;  x : Fin 10 → X  ⊢ T x = ∑ i ∈ opp j, T (x ∘ ⇑(swap i j))
  have e : c 1 1 = 5 * c (swap 0 5) 1 := by
    rcases H with H | H
    --> H : ∀ (x : Fin 10 → X), T x = ∑ i ∈ opp 5, T (x ∘ ⇑(swap i 5))
    · rw [← sum_opp' (k 5)]; simp only [hc]; rw [sum_comm]; /-> ⊢ ∑ t, T (t ∘ ⇑1) * T (t ∘ ⇑1) = ∑ y, ∑ x ∈ opp 5, T (y ∘ ⇑(swap x 5)) * T (y ∘ ⇑1) -/ exact sum_congr rfl fun t _ => by rw [← sum_mul, ← H]; /-> t : Fin 10 → X;  x✝ : t ∈ univ  ⊢ T (t ∘ ⇑1) * T (t ∘ ⇑1) = T t * T (t ∘ ⇑1) -/ rfl
    --> H : ∑ t, T t * T t = 5 * ∑ t, T (t ∘ ⇑(swap 0 5)) * T t
    · rw [hc, hc]; /-> ⊢ ∑ t, T (t ∘ ⇑1) * T (t ∘ ⇑1) = 5 * ∑ t, T (t ∘ ⇑(swap 0 5)) * T (t ∘ ⇑1) -/ exact H
  have z : ∑ t : Fin 10 → X, (T t - ∑ i ∈ opp j, T (t ∘ swap i j)) ^ 2 = c 1 1 - 2 * ∑ i ∈ opp j, c (swap i j) 1 + ∑ i ∈ opp j, ∑ a ∈ opp j, c (swap a j) (swap i j) := by
    simp only [hc]; rw [sum_comm_cycle, sum_comm (s := opp j), mul_sum, ← sum_sub_distrib, ← sum_add_distrib]
    --> ⊢ … = ∑ x, (T (x ∘ ⇑1) * T (x ∘ ⇑1) - 2 * ∑ x_1 ∈ opp j, T (x ∘ ⇑(swap x_1 j)) * T (x ∘ ⇑1) + ∑ x_1 ∈ opp j, ∑ y ∈ opp j, T (x ∘ ⇑(swap y j)) * T (x ∘ ⇑(swap x_1 j)))
    refine sum_congr rfl fun t _ => ?_; simp only [← sum_mul, ← mul_sum, Perm.coe_one, Function.comp_id]; /-> t : Fin 10 → X;  x✝ : t ∈ univ  ⊢ … = T t * T t - 2 * ((∑ i ∈ opp j, T (t ∘ ⇑(swap i j))) * T t) + (∑ i ∈ opp j, T (t ∘ ⇑(swap i j))) * ∑ i ∈ opp j, T (t ∘ ⇑(swap i j)) -/ ring
  rw [sum_opp' (k j), sum_opp' (c := c 1 1 - 4 * c (swap 0 5) 1)] at z
  --> z : … = c 1 1 - 2 * (5 * c (swap 0 5) 1) + 5 * (c 1 1 - 4 * c (swap 0 5) 1)
  · exact sub_eq_zero.1 (sq_eq_zero_iff.1 ((sum_eq_zero_iff_of_nonneg fun _ _ => sq_nonneg _).1 (z.trans (by linarith)) x (mem_univ _)))
  --> z : … = c 1 1 - 2 * (5 * c (swap 0 5) 1) + …
  --> ⊢ ∀ a ∈ opp j, ∑ a_2 ∈ opp j, c (swap a_2 j) (swap a j) = c 1 1 - 4 * c (swap 0 5) 1
  intro i hi; rw [sum_opp hi (c := -c (swap 0 5) 1)]
  --> i : Fin 10;  hi : i ∈ opp j
  --> ⊢ c (swap i j) (swap i j) + 4 * -c (swap 0 5) 1 = c 1 1 - 4 * c (swap 0 5) 1
  · have := h.cov (swap i j) 0 0 1 1; simp only [mul_one] at this; /-> this : c 1 1 = c (swap i j) (swap i j) -/ linarith
  --> i : Fin 10;  hi : i ∈ opp j  ⊢ ∀ a ∈ opp j, a ≠ i → c (swap a j) (swap i j) = -c (swap 0 5) 1
  intro a ha ne; have := Fin.val_ne_of_ne ne; rw [← k j a ha]; rw [mem_opp] at hi ha
  --> hi : ¬(↑i < 5 ↔ ↑j < 5);  a : Fin 10;  ha : ¬(↑a < 5 ↔ ↑j < 5);  ne : a ≠ i;  this : ↑a ≠ ↑i
  --> ⊢ c (swap a j) (swap i j) = -c (swap a j) 1
  have e : swap i j * swap a j = swap a j * swap a i := by rw [mul_swap_eq_swap_mul (swap a j) a i, swap_apply_left, swn (by omega) (by omega), swap_comm]
  exact (h.cov (swap i j) 0 0 _ _).trans (by rw [e, swap_mul_self]; /-> ⊢ c (swap a j * swap a i) 1 = -c (swap a j) 1 -/ exact h.l a i ne (by omega) 0 0 _ _)
end
theorem fk_of {ψ : Config 10 → ℝ} (p : Pauli 5 ψ) (s : PureSpin 5 ψ) : Fk ψ := fun j x =>
  fk_iff (T := fun t : Fin 10 → Fin 10 => ψ (x ∘ t)) (fun a c u v t => p a c u v (x ∘ t)) (.inl fun t => by rw [opp_hi 5 le_rfl]; exact s 5 le_rfl (x ∘ t)) j id
structure St (ψ : Config 10 → ℝ) : Prop where
  t : Test ψ
  p : Pauli 5 ψ
  s : PureSpin 5 ψ
  n : ∫ x, ψ x ^ 2 = 1
open Function (update)
theorem St.gen {ψ} (S : St ψ) {Y : Type} [MeasureSpace Y] [SFinite (volume : Measure Y)] {f : Space → Space → ℝ} {g : Y → ℝ} {U : Fin 10 → Fin 10 → Config 10 → Y → Config 10}
    (hf : ∀ i j, FockSpace.Bounded fun x : Config 10 => f (x i) (x j)) (hg : FockSpace.Tame g) (hU : ∀ i j, Measurable fun p : Config 10 × Y => U i j p.1 p.2)
    (cU : ∀ (σ : Perm (Fin 10)) i j x y, U i j (x ∘ σ) y = U (σ i) (σ j) x y ∘ σ) (i j : Fin 10) (hij : i ≠ j) :
    let b (i j) (τ : Perm (Fin 10)) := ∫ x : Config 10, f (x i) (x j) * ψ (x ∘ τ) * ∫ y, g y * ψ (U i j x y)
    b i j 1 = if (i.val < 5 ↔ j.val < 5) then 5 / 4 * (b 0 5 1 - b 0 5 (swap 0 5)) else b 0 5 1 := by
  have T := FockSpace.tame S.t.rapid
  --> T : FockSpace.Tame ψ
  have P : Pa ψ := S.p
  have B (i j) (ρ : Perm (Fin 10)) : FockSpace.Bounded fun p : Config 10 × Y => ψ (U i j p.1 p.2 ∘ ρ) := (T.comp (FockSpace.preserving_perm ρ)).1.comp (hU i j)
  have I (i j) (τ ρ : Perm (Fin 10)) : Integrable fun x : Config 10 => f (x i) (x j) * ψ (x ∘ τ) * ∫ y, g y * ψ (U i j x y ∘ ρ) := by
    simpa only [mul_assoc, integral_const_mul] using ((((hf i j).mul_tame (T.comp (FockSpace.preserving_perm τ))).prod hg).mul (B i j ρ)).2.integral_prod_left
  refine Cov.sing (b := fun i j τ ρ => ∫ x : Config 10, f (x i) (x j) * ψ (x ∘ τ) * ∫ y, g y * ψ (U i j x y ∘ ρ)) ⟨fun σ i j τ ρ => ?_,
    fun a c u v _ _ _ _ => by simp only [P.mul u v, mul_neg, neg_mul, integral_neg], fun a c u v _ _ _ _ => by simp only [P.mul u v, mul_neg, neg_mul, integral_neg]⟩
    (fun c i j => ?_) (fun c i j => ?_) i j hij
  --> hij : i✝ ≠ j✝;  σ τ ρ : Perm (Fin 10)
  --> ⊢ ∫ (x : Config 10), f (x i) (x j) * ψ (x ∘ ⇑τ) * ∫ (y : Y), g y * ψ (U i j x y ∘ ⇑ρ) = ∫ (x : Config 10), f (x (σ i)) (x (σ j)) * ψ (x ∘ ⇑(σ * τ)) * ∫ (y : Y), g y * ψ (U (σ i) (σ j) x y ∘ ⇑(σ * ρ))
  · have M := FockSpace.preserving_perm (X := Space) σ
    --> M : MeasurePreserving (fun z => z ∘ ⇑σ) volume volume
    have := integral_map M.aemeasurable (by rw [M.map_eq]; /-> ⊢ AEStronglyMeasurable ?m.408 volume -/ exact (I i j τ ρ).1)
    --> this : ∫ (y : Fin 10 → Space), f (y i) (y j) * ψ (y ∘ ⇑τ) * ∫ (y_1 : Y), g y_1 * ψ (U i j y y_1 ∘ ⇑ρ) ∂Measure.map (fun z => z ∘ ⇑σ) volume = ∫ (x : Fin 10 → Space), f ((x ∘ ⇑σ) i) ((x ∘ ⇑σ) j) * ψ ((x ∘ ⇑σ) ∘ ⇑τ) * ∫ (y : Y), g y * ψ (U i j (x ∘ ⇑σ) y ∘ ⇑ρ) ∂volume
    rw [M.map_eq] at this; simp only [cU] at this; /-> this : ∫ (y : Fin 10 → Space), … ∂volume = ∫ (x : Fin 10 → Space), … * ∫ (y : Y), g y * ψ ((U (σ i) (σ j) x y ∘ ⇑σ) ∘ ⇑ρ) ∂volume -/ exact this
  --> hij : i✝ ≠ j✝;  c : Fin 10
  --> ⊢ ∫ (x : Config 10), f (x i) (x j) * ψ (x ∘ ⇑1) * ∫ (y : Y), g y * ψ (U i j x y ∘ ⇑1) = ∑ a ∈ opp c, ∫ (x : Config 10), f (x i) (x j) * ψ (x ∘ ⇑(swap a c)) * ∫ (y : Y), g y * ψ (U i j x y ∘ ⇑1)
  · rw [← integral_finsetSum _ fun _ _ => I ..]; congr 1; ext x; rw [← sum_mul, ← mul_sum, ← fk_of S.p S.s]; /-> x : Config 10  ⊢ … = f (x i) (x j) * ψ x * ∫ (y : Y), g y * ψ (U i j x y ∘ ⇑1) -/ rfl
  --> hij : i✝ ≠ j✝;  c : Fin 10
  --> ⊢ ∫ (x : Config 10), f (x i) (x j) * ψ (x ∘ ⇑1) * ∫ (y : Y), g y * ψ (U i j x y ∘ ⇑1) = ∑ a ∈ opp c, ∫ (x : Config 10), f (x i) (x j) * ψ (x ∘ ⇑1) * ∫ (y : Y), g y * ψ (U i j x y ∘ ⇑(swap a c))
  · rw [← integral_finsetSum _ fun _ _ => I ..]; congr 1; ext x
    --> x : Config 10
    --> ⊢ … = ∑ i_1 ∈ opp c, f (x i) (x j) * ψ (x ∘ ⇑1) * ∫ (y : Y), g y * ψ (U i j x y ∘ ⇑(swap i_1 c))
    rw [← mul_sum, ← integral_finsetSum (f := fun a y => g y * ψ (U i j x y ∘ swap a c)) _ fun a _ => (hg.mul ((B i j (swap a c)).comp measurable_prodMk_left)).2]
    --> ⊢ … = f (x i) (x j) * ψ (x ∘ ⇑1) * ∫ (a : Y), ∑ i_1 ∈ opp c, g a * ψ (U i j x a ∘ ⇑(swap i_1 c))
    simp only [← mul_sum, ← fk_of S.p S.s c]; /-> ⊢ … = f (x i) (x j) * ψ (x ∘ ⇑1) * ∫ (a : Y), g a * ψ (U i j x a) -/ rfl
theorem upd_perm (σ : Perm (Fin 10)) (i) (x : Config 10) (y) : update (x ∘ σ) i y = update x (σ i) y ∘ σ := (Function.update_comp_eq_of_injective x σ.injective i y).symm
theorem St.r1 {ψ} (S : St ψ) {f g} (hf : Rapid f) (hg : Rapid g) (i) : rdm₁ ψ i f g = rdm₁ ψ 0 f g := by
  obtain ⟨j, ne, o⟩ : ∃ j : Fin 10, i ≠ j ∧ ¬(i.val < 5 ↔ j.val < 5) := by revert i; /-> ⊢ ∀ (i : Fin 10), ∃ j, i ≠ j ∧ ¬(↑i < 5 ↔ ↑j < 5) -/ decide
  exact (S.gen (f := fun a _ => f a) (g := g) (U := fun i _ x y => update x i y) (fun i _ => (FockSpace.tame hf).1.comp (measurable_pi_apply i)) (FockSpace.tame hg)
    (fun _ _ => measurable_update') (fun _ _ _ _ _ => upd_perm ..) i j ne).trans (if_neg o)
def fl2 (f : Config 2 → ℝ) (y : Config 2) : ℝ := f ![y 1, y 0]
theorem int_perm {N} (σ : Perm (Fin N)) (f : Config N → ℝ) : ∫ x : Config N, f (x ∘ σ) = ∫ x, f x := by
  have := (volume_measurePreserving_piCongrLeft (fun _ : Fin N => Space) σ).symm.integral_comp' f
  exact this
theorem int_fl2 (f : Config 2 → ℝ) : ∫ y, fl2 f y = ∫ y, f y := by
  rw [← int_perm (swap 0 1) f]; congr 1; ext y; unfold fl2; congr 1; funext i; fin_cases i <;> rfl
theorem St.r2 {ψ} (S : St ψ) {f g} (hf : Rapid f) (hg : Rapid g) (i j) (ne : i ≠ j) :
    rdm₂ ψ i j f g = if (i.val < 5 ↔ j.val < 5) then 5 / 4 * (rdm₂ ψ 0 5 f g - rdm₂ ψ 0 5 (fl2 f) g) else rdm₂ ψ 0 5 f g := by
  refine (S.gen (f := fun a b => f ![a, b]) (g := g) (U := fun i j x y => update (update x i (y 0)) j (y 1))
    (fun i j => (FockSpace.tame hf).1.comp (Continuous.measurable (by fun_prop))) (FockSpace.tame hg)
    (fun _ _ => Continuous.measurable (by fun_prop)) (fun _ _ _ _ _ => by rw [upd_perm, upd_perm]) i j ne).trans ?_
  refine if_congr .rfl (congrArg _ (congrArg _ ?_)) rfl
  --> ⊢ (fun i j τ => ∫ (x : Config 10), f ![x i, x j] * ψ (x ∘ ⇑τ) * ∫ (y : Config 2), g y * ψ (update (update x i (y 0)) j (y 1))) 0 5 (swap 0 5) = rdm₂ ψ 0 5 (fl2 f) g
  beta_reduce; rw [← int_perm (swap 0 5), rdm₂]; congr 1; ext x
  --> x : Config 10
  --> ⊢ f ![(x ∘ ⇑(swap 0 5)) 0, (x ∘ ⇑(swap 0 5)) 5] * ψ ((x ∘ ⇑(swap 0 5)) ∘ ⇑(swap 0 5)) * ∫ (y : Config 2), g y * ψ (update (update (x ∘ ⇑(swap 0 5)) 0 (y 0)) 5 (y 1)) = fl2 f ![x 0, x 5] * ψ x * ∫ (y : Config 2), g y * ψ (update (update x 0 (y 0)) 5 (y 1))
  have a : (x ∘ swap 0 5) ∘ swap 0 5 = x := by funext i; /-> ne : i✝ ≠ j  ⊢ ((x ∘ ⇑(swap 0 5)) ∘ ⇑(swap 0 5)) i = x i -/ simp
  have b (u v) : update (update (x ∘ swap 0 5) 0 u) 5 v = update (update x 0 u) 5 v := by funext i; /-> ne : i✝ ≠ j  ⊢ update (update (x ∘ ⇑(swap 0 5)) 0 u) 5 v i = update (update x 0 u) 5 v i -/ fin_cases i <;> rfl
  simp only [a, b]; /-> ⊢ … * ψ x * … = fl2 f ![x 0, x 5] * ψ x * ∫ (y : Config 2), g y * ψ (update (update x 0 (y 0)) 5 (y 1)) -/ rfl
theorem rdm_flip (ψ : Config 10 → ℝ) (f g) : rdm₂ ψ 5 0 f g = rdm₂ ψ 0 5 (fl2 f) (fl2 g) := by
  unfold rdm₂; congr 1; ext x; congr 1; rw [← int_fl2]; congr 1; ext y; unfold fl2; /-> x : Config 10;  y : Config 2  ⊢ (fun y => g y * ψ (update (update x 5 (y 0)) 0 (y 1))) ![y 1, y 0] = g ![y 1, y 0] * ψ (update (update x 0 (y 0)) 5 (y 1)) -/ exact congrArg (fun t => g ![y 1, y 0] * ψ t) (Function.update_comm (show (5 : Fin 10) ≠ 0 by decide) (y 1) (y 0) x)

end H4
end
end

-- Module Rdm
section
noncomputable section
namespace H4
open QM Finset Numerics Real MeasureTheory
set_option maxHeartbeats 250000
open Equiv
def RS : Submodule ℝ (Config 2 → ℝ) where
  carrier := {f | Rapid f}
  zero_mem' := by show Rapid fun _ : Config 2 => (0 : ℝ); /-> ⊢ Rapid fun x => 0 -/ exact Test.rapid ⟨contDiff_const, HasCompactSupport.zero⟩
  add_mem' {f g} (hf : Rapid f) (hg : Rapid g) := by show Rapid fun x => f x + g x; fun_prop
  smul_mem' c f (hf : Rapid f) := by show Rapid fun x => c * f x; fun_prop
def Pf : Type := RS
instance : AddCommGroup Pf := inferInstanceAs (AddCommGroup RS)
instance : Module ℝ Pf := inferInstanceAs (Module ℝ RS)
def Pf.f (u : Pf) : Config 2 → ℝ := Subtype.val u
def Pf.mk (f : Config 2 → ℝ) (h : Rapid f) : Pf := ⟨f, h⟩
@[fun_prop] theorem Pf.rapid (u : Pf) : Rapid u.f := Subtype.prop u
theorem Pf.ext {u v : Pf} (h : ∀ y, u.f y = v.f y) : u = v := Subtype.ext (funext h)
theorem Pf.add_f (u v : Pf) : (u + v).f = fun x => u.f x + v.f x := rfl
theorem Pf.smul_f (c : ℝ) (u : Pf) : (c • u).f = fun x => c * u.f x := rfl
def tp : Tf →ₗ[ℝ] Tf →ₗ[ℝ] Pf := LinearMap.mk₂ ℝ (fun u v => .mk (fun y => u.f (y 0) * v.f (y 1)) (u.trial.rapid.pair v.trial.rapid))
  (fun _ _ _ => Pf.ext fun _ => add_mul ..) (fun _ _ _ => Pf.ext fun _ => mul_assoc ..) (fun _ _ _ => Pf.ext fun _ => mul_add ..) (fun _ _ _ => Pf.ext fun _ => mul_left_comm ..)
theorem tp_f (u v) : (tp u v).f = fun y => u.f (y 0) * v.f (y 1) := rfl
theorem rapid_fl {f : Config 2 → ℝ} (h : Rapid f) : Rapid (fl2 f) := by
  refine ⟨h.measurable.comp (Continuous.measurable (by fun_prop)), fun k => (h.decay k).imp fun C H y => le_trans ?_ (H ![y 1, y 0])⟩
  unfold fl2; gcongr (1 + ?_) ^ k * _
  refine (pi_norm_le_iff_of_nonneg (norm_nonneg _)).2 fun i => ?_
  fin_cases i; exacts [norm_le_pi_norm ![y 1, y 0] 1, norm_le_pi_norm ![y 1, y 0] 0]
def fl : Pf →ₗ[ℝ] Pf := ⟨⟨fun u => .mk (fl2 u.f) (rapid_fl u.rapid), fun _ _ => rfl⟩, fun _ _ => rfl⟩
theorem fl_tp (u v) : fl (tp u v) = tp v u := Pf.ext fun y => mul_comm (u.f (y 1)) (v.f (y 0))
theorem fl_fl (u) : fl (fl u) = u := Pf.ext fun y => congrArg u.f (by funext i; /-> i : Fin (Nat.succ 1)  ⊢ ![![y 1, y 0] 1, ![y 1, y 0] 0] i = y i -/ fin_cases i <;> rfl)
def mkS {E : Type} [AddCommGroup E] [Module ℝ E] (B : E → E → ℝ) (s : ∀ u v, B u v = B v u) (l : ∀ (a b : ℝ) u v w, B (a • u + b • v) w = a * B u w + b * B v w) : E →ₗ[ℝ] E →ₗ[ℝ] ℝ :=
  LinearMap.mk₂ ℝ B (fun u v w => by simpa using l 1 1 u v w) (fun c u w => by simpa using l c 0 u u w)
    (fun w u v => by simpa [s w] using l 1 1 u v w) (fun c w u => by simpa [s w] using l c 0 u u w)
def sn (e : ℕ) : ℝ := 1 - 2 * e
section
variable {ψ : Config 10 → ℝ} (S : St ψ)
theorem rdm1_eq (i : Fin 10) (f g) : (Slice.one i).rdm ψ f g = rdm₁ ψ i f g := by simp
def St.G : Tf →ₗ[ℝ] Tf →ₗ[ℝ] ℝ := mkS (fun u v => 5 * rdm₁ ψ 0 u.f v.f)
  (fun u v => by simp only [← rdm1_eq, Slice.rdm_comm S.t.rapid u.trial.weight v.trial.weight])
  (fun a b u v w => by
    --> ⊢ 5 * rdm₁ ψ 0 (a • u + b • v).f w.f = a * (5 * rdm₁ ψ 0 u.f w.f) + b * (5 * rdm₁ ψ 0 v.f w.f)
    have := (Slice.one (0 : Fin 10)).rdm_sum (t := univ) (f := fun i => (![u, v] i).f) S.t.rapid (fun _ _ => (Tf.trial _).weight) w.trial.weight ![a, b]
    --> this : (Slice.one 0).rdm ψ (fun y => ∑ a_1, ![a, b] a_1 * (![u, v] a_1).f y) w.f = ∑ a_1, ![a, b] a_1 * (Slice.one 0).rdm ψ (![u, v] a_1).f w.f
    simp only [Fin.sum_univ_two, Matrix.cons_val, rdm1_eq] at this; simp only [Tf.add_f, Tf.smul_f, this]; /-> this : rdm₁ ψ 0 (fun y => a * u.f y + b * v.f y) w.f = a * rdm₁ ψ 0 u.f w.f + b * rdm₁ ψ 0 v.f w.f  ⊢ 5 * (a * rdm₁ ψ 0 u.f w.f + b * rdm₁ ψ 0 v.f w.f) = a * (5 * rdm₁ ψ 0 u.f w.f) + b * (5 * rdm₁ ψ 0 v.f w.f) -/ ring)
theorem inj05 : Function.Injective ![(0 : Fin 10), 5] := Slice.injective_pair (by decide)
def St.D : Pf →ₗ[ℝ] Pf →ₗ[ℝ] ℝ := mkS (fun u v => 25 * rdm₂ ψ 0 5 u.f v.f)
  (fun u v => by simp only [← Slice.pair_rdm inj05, Slice.rdm_comm S.t.rapid u.rapid.weight v.rapid.weight])
  (fun a b u v w => by
    --> ⊢ 25 * rdm₂ ψ 0 5 (a • u + b • v).f w.f = a * (25 * rdm₂ ψ 0 5 u.f w.f) + b * (25 * rdm₂ ψ 0 5 v.f w.f)
    have := (Slice.several _ inj05).rdm_sum (t := univ) (f := fun i => (![u, v] i).f) S.t.rapid (fun _ _ => (Pf.rapid _).weight) w.rapid.weight ![a, b]
    --> this : (Slice.several ![0, 5] inj05).rdm ψ (fun y => ∑ a_1, ![a, b] a_1 * (![u, v] a_1).f y) w.f = ∑ a_1, ![a, b] a_1 * (Slice.several ![0, 5] inj05).rdm ψ (![u, v] a_1).f w.f
    simp only [Fin.sum_univ_two, Matrix.cons_val, Slice.pair_rdm] at this; simp only [Pf.add_f, Pf.smul_f, this]; /-> this : rdm₂ ψ 0 5 (fun y => a * u.f y + b * v.f y) w.f = a * rdm₂ ψ 0 5 u.f w.f + b * rdm₂ ψ 0 5 v.f w.f  ⊢ 25 * (a * rdm₂ ψ 0 5 u.f w.f + b * rdm₂ ψ 0 5 v.f w.f) = … -/ ring)
theorem St.G_eq (u v) : S.G u v = 5 * rdm₁ ψ 0 u.f v.f := rfl
theorem St.D_eq (u v) : S.D u v = 25 * rdm₂ ψ 0 5 u.f v.f := rfl
theorem St.G_comm (u v) : S.G u v = S.G v u := by simp only [S.G_eq, ← rdm1_eq, Slice.rdm_comm S.t.rapid u.trial.weight v.trial.weight]
theorem St.D_comm (u v) : S.D u v = S.D v u := by simp only [S.D_eq, ← Slice.pair_rdm inj05, Slice.rdm_comm S.t.rapid u.rapid.weight v.rapid.weight]
theorem St.e1 (u v : Tf) (i) : rdm₁ ψ i u.f v.f = S.G u v / 5 := by rw [S.r1 u.trial.rapid v.trial.rapid, S.G_eq]; /-> ⊢ rdm₁ ψ 0 u.f v.f = 5 * rdm₁ ψ 0 u.f v.f / 5 -/ ring
theorem St.e2 (u v : Pf) {i j} (h : i ≠ j) : rdm₂ ψ i j u.f v.f = if (i.val < 5 ↔ j.val < 5) then (S.D u v - S.D (fl u) v) / 20 else S.D u v / 25 := by
  rw [S.r2 u.rapid v.rapid i j h, S.D_eq, S.D_eq, show (fl u).f = fl2 u.f from rfl]; /-> ⊢ (if ↑i < 5 ↔ ↑j < 5 then 5 / 4 * (rdm₂ ψ 0 5 u.f v.f - rdm₂ ψ 0 5 (fl2 u.f) v.f) else rdm₂ ψ 0 5 u.f v.f) = if ↑i < 5 ↔ ↑j < 5 then (25 * rdm₂ ψ 0 5 u.f v.f - 25 * rdm₂ ψ 0 5 (fl2 u.f) v.f) / 20 else 25 * rdm₂ ψ 0 5 u.f v.f / 25 -/ split_ifs <;> ring
theorem St.D_fl (u v) : S.D (fl u) (fl v) = S.D u v := by
  rw [S.D_eq, S.D_eq]; congr 1; /-> ⊢ rdm₂ ψ 0 5 (fl u).f (fl v).f = rdm₂ ψ 0 5 u.f v.f -/ exact (rdm_flip ψ u.f v.f).symm.trans ((S.r2 u.rapid v.rapid 5 0 (by decide)).trans (if_neg (by decide)))
theorem St.s1 (u v : Tf) {s} (hs : s < 2) : spinRdm₁ 5 ψ s u.f v.f = S.G u v := by
  simp only [spinRdm₁, S.e1, sum_const, card_spin (show 5 ≤ 10 by norm_num)]; /-> ⊢ spinCount 10 5 s • ((S.G u) v / 5) = (S.G u) v -/ interval_cases s <;> simp [spinCount] <;> ring
theorem St.s2 (u v w z : Tf) {s t} (hs : s < 2) (ht : t < 2) :
    spinRdm₂ 5 ψ s t u.f v.f w.f z.f = S.D (tp u v) (tp w z) - if s = t then S.D (tp v u) (tp w z) else 0 := by
  rw [spinRdm₂, ← tp_f, ← tp_f, sum_congr rfl fun i _ => sum_congr rfl fun j hj => S.e2 _ _ (mem_filter.1 hj).2.2.symm, fl_tp]
  --> ⊢ (∑ i with spin 5 i = s, ∑ j with spin 5 j = t ∧ j ≠ i, if ↑i < 5 ↔ ↑j < 5 then ((S.D ((tp u) v)) ((tp w) z) - (S.D ((tp v) u)) ((tp w) z)) / 20 else (S.D ((tp u) v)) ((tp w) z) / 25) = …
  generalize S.D (tp u v) _ = a; generalize S.D (tp v u) _ = b
  --> a b : ℝ
  --> ⊢ (∑ i with spin 5 i = s, ∑ j with spin 5 j = t ∧ j ≠ i, if ↑i < 5 ↔ ↑j < 5 then (a - b) / 20 else a / 25) = a - if s = t then b else 0
  simp only [sum_filter]; simp only [spin, ← Fin.val_ne_iff, Fin.sum_univ_succ, Fin.val_succ, Fin.val_zero, Fin.sum_univ_zero]
  interval_cases s <;> interval_cases t <;> simp <;> ring
theorem St.lift1 (i : Fin 10) (k) (W : ℕ → ℕ → ℝ) (f : ℕ → Tf) :
    (Slice.one i).Lifts ψ (fun u => ∑ a ∈ range k, ∑ b ∈ range k, W a b * ((∫ y, (f a).f y * u y) * ∫ y, (f b).f y * u y)) ((∑ a ∈ range k, ∑ b ∈ range k, W a b * S.G (f a) (f b)) / 5) := by
  simp only [sum_div, mul_div_assoc, ← S.e1 _ _ i, ← rdm1_eq]
  --> ⊢ (Slice.one i).Lifts ψ … (∑ x ∈ range k, ∑ x_1 ∈ range k, W x x_1 * (Slice.one i).rdm ψ (f x).f (f x_1).f)
  exact .sum _ fun a _ => .sum _ fun b _ => ((Slice.one i).lifts_overlaps S.t.rapid (f a).trial.weight (f b).trial.weight).const_mul _
def pint (u : Pf) : Pf →ₗ[ℝ] ℝ := ⟨⟨fun f => ∫ y, f.f y * u.f y, fun a b => by simp only [Pf.add_f, add_mul]; /-> ⊢ ∫ (y : Config 2), a.f y * u.f y + b.f y * u.f y = (∫ (y : Config 2), a.f y * u.f y) + ∫ (y : Config 2), b.f y * u.f y -/ exact integral_add (by fun_prop) (by fun_prop)⟩,
  fun c a => by simp only [Pf.smul_f, mul_assoc, integral_const_mul]; /-> ⊢ c * ∫ (a_1 : Config 2), a.f a_1 * u.f a_1 = (RingHom.id ℝ) c • ∫ (y : Config 2), a.f y * u.f y -/ rfl⟩
theorem St.lift2 {v : Space → Space → ℝ} (hv : Weight fun y : Config 2 => v (y 0) (y 1)) {ι : Type} (I : Finset ι) (pe k l : ι → ℕ) (W : ι → ℕ → ℕ → ℝ) (f : ι → ℕ → Pf)
    (par : ∀ e ∈ I, ∀ a < k e, fl (f e a) = sn (pe e) • f e a)
    (h : ∀ u : Pf, ∑ e ∈ I, ∑ a ∈ range (k e), ∑ b ∈ range (l e), W e a b * (pint u (f e a) * pint u (f e b)) ≤ ∫ y, v (y 0) (y 1) * u.f y ^ 2) :
    ∑ e ∈ I, (2 - sn (pe e)) * ∑ a ∈ range (k e), ∑ b ∈ range (l e), W e a b * S.D (f e a) (f e b) ≤ ∑ i : Fin 10, ∑ j ∈ Iio i, ∫ x, v (x i) (x j) * ψ x ^ 2 := by
  let X (e) := ∑ a ∈ range (k e), ∑ b ∈ range (l e), W e a b * S.D (f e a) (f e b)
  refine le_trans (b := ∑ i : Fin 10, ∑ j ∈ Iio i, ∑ e ∈ I, (if (i.val < 5 ↔ j.val < 5) then (1 - sn (pe e)) / 20 else 1 / 25) * X e) (le_of_eq ?_) (sum_le_sum fun i _ => sum_le_sum fun j hj => ?_)
  --> ⊢ … = ∑ i, ∑ j < i, ∑ e ∈ I, (if ↑i < 5 ↔ ↑j < 5 then (1 - sn (pe e)) / 20 else 1 / 25) * X e
  · simp only [sum_comm (t := I), ← sum_mul]; refine sumr fun e => congrArg (· * X e) ?_
    --> e : ι  ⊢ 2 - sn (pe e) = ∑ i, ∑ i_1 < i, if ↑i < 5 ↔ ↑i_1 < 5 then (1 - sn (pe e)) / 20 else 1 / 25
    simp only [← filter_gt_eq_Iio, sum_filter, Fin.lt_def, Fin.sum_univ_succ, Fin.val_succ, Fin.val_zero, Fin.sum_univ_zero]; simp; ring
  --> i : Fin 10;  x✝ : i ∈ univ;  j : Fin 10;  hj : j ∈ Iio i
  --> ⊢ ∑ e ∈ I, (if ↑i < 5 ↔ ↑j < 5 then (1 - sn (pe e)) / 20 else 1 / 25) * X e ≤ …
  have ne : i ≠ j := (mem_Iio.1 hj).ne'
  let s := Slice.several _ (Slice.injective_pair ne)
  have := (Slice.Lifts.sum I fun e _ => .sum (range (k e)) fun a _ => .sum (range (l e)) fun b _ =>
    (s.lifts_overlaps S.t.rapid (f e a).rapid.weight (f e b).rapid.weight).const_mul (W e a b)).le (s.lifts_mean S.t.rapid hv) fun x => h (.mk _ (s.test S.t x).rapid)
  --> this : ∑ a ∈ I, ∑ a_1 ∈ range (k a), ∑ a_2 ∈ range (l a), W a a_1 a_2 * s.rdm ψ (f a a_1).f (f a a_2).f ≤ ∫ (x : Config 10), v (s.get x 0) (s.get x 1) * ψ x ^ 2
  refine le_of_eq_of_le (sum_congr rfl fun e he => ?_) this
  --> e : ι;  he : e ∈ I
  --> ⊢ … = ∑ a ∈ range (k e), ∑ a_1 ∈ range (l e), W e a a_1 * s.rdm ψ (f e a).f (f e a_1).f
  simp only [X, mul_sum]; refine sumc fun a ha => sumc fun b _ => ?_
  --> a : ℕ;  ha : a < k e;  b : ℕ;  x✝ : b < l e
  --> ⊢ … * (W e a b * (S.D (f e a)) (f e b)) = W e a b * s.rdm ψ (f e a).f (f e b).f
  simp only [s, Slice.pair_rdm, S.e2 _ _ ne, par e he a ha, map_smul, LinearMap.smul_apply, smul_eq_mul]; /-> ⊢ … = W e a b * if ↑i < 5 ↔ ↑j < 5 then ((S.D (f e a)) (f e b) - sn (pe e) * (S.D (f e a)) (f e b)) / 20 else (S.D (f e a)) (f e b) / 25 -/ split_ifs <;> ring

open Fock
def an (s : ℕ) : Tf →ₗ[ℝ] Module.End ℝ Fock :=
  have l (a b : ℝ) (u v : Tf) (Φ) : destroy s (a • u + b • v).f Φ = a • destroy s u.f Φ + b • destroy s v.f Φ := by
    simpa only [Fin.sum_univ_two, Matrix.cons_val, Tf.add_f, Tf.smul_f] using destroy_sum s Φ (I := univ) (F := fun i => (![u, v] i).f) (fun _ _ => (Tf.trial _).rapid) ![a, b]
  ⟨⟨fun u => destroy s u.f, fun u v => LinearMap.ext fun Φ => by simpa using l 1 1 u v Φ⟩, fun c u => LinearMap.ext fun Φ => by simpa using l c 0 u u Φ⟩
theorem an_eq (s u) : an s u = destroy s u.f := rfl
theorem St.a1 (u v : Tf) {s} (hs : s < 2) : inner ℝ (an s u (embed 5 ψ)) (an s v (embed 5 ψ)) = S.G u v :=
  (inner_destroy₁ s S.p S.t.rapid u.trial.rapid v.trial.rapid).trans (S.s1 u v hs)
theorem St.a2 (u v w z : Tf) : inner ℝ (an 1 v (an 0 u (embed 5 ψ))) (an 1 z (an 0 w (embed 5 ψ))) = S.D (tp u v) (tp w z) :=
  (inner_destroy₂ 0 1 S.p S.t.rapid u.trial.rapid v.trial.rapid w.trial.rapid z.trial.rapid).trans (by simp [S.s2])
def Num (Φ : Fock) (a b : ℝ) := number 0 (fun _ => 1) Φ = a • Φ ∧ number 1 (fun _ => 1) Φ = b • Φ
theorem num_an (s t u Φ) : number s (fun _ => 1) (an t u Φ) = an t u (number s (fun _ => 1) Φ) - if t = s then an t u Φ else 0 := by
  simpa only [one_mul, an_eq] using number_destroy s t Φ u.trial.rapid (v := fun _ => 1) measurable_const fun _ => le_rfl
theorem bessF {k} {f : ℕ → Tf} (hf : ∀ c, SF (lc k c f) (lc k c f) ≤ ∑ i ∈ range k, c i ^ 2) (s) (Φ : Fock) :
    ∑ i ∈ range k, inner ℝ (an s (f i) Φ) (an s (f i) Φ) ≤ inner ℝ Φ (number s (fun _ => 1) Φ) := by
  have T (i) := FockSpace.tame_orbital ⟨s, 0⟩ (f i).trial.rapid
  --> T : ∀ (i : ℕ), FockSpace.Tame (FockSpace.tag { spin := s, copy := 0 } (f i).f)
  have B := (FockSpace.Bounded.const (X := Space) 1).onSpin s
  --> B : FockSpace.Bounded (FockSpace.onSpin s fun x => 1)
  refine FockSpace.sum_remove_le Φ (fun i _ => T i) B fun w hw => ?_
  --> w : FockSpace.Label × Space → ℝ;  hw : FockSpace.Tame w
  --> ⊢ ∑ i ∈ range k, (∫ (y : FockSpace.Label × Space), FockSpace.tag { spin := s, copy := 0 } (f i).f y * w y) ^ 2 ≤ ∫ (y : FockSpace.Label × Space), FockSpace.onSpin s (fun x => 1) y * w y * w y
  refine le_of_eq_of_le (sumr fun i => ?_) ((bessel_of_gram_le (range k) (fun i _ => (T i).memLp) (fun c => le_of_eq_of_le ?_ (hf c)) (B.mul_tame hw).memLp).trans_eq ?_)
  --> i : ℕ
  --> ⊢ … = (∫ (x : FockSpace.Label × Space), FockSpace.tag { spin := s, copy := 0 } (f i).f x * (FockSpace.onSpin s (fun x => 1) x * w x)) ^ 2
  · congr 2; ext z; /-> z : FockSpace.Label × Space  ⊢ FockSpace.tag { spin := s, copy := 0 } (f i).f z * w z = FockSpace.tag { spin := s, copy := 0 } (f i).f z * (FockSpace.onSpin s (fun x => 1) z * w z) -/ by_cases h : z.1 = ⟨s, 0⟩ <;> simp [FockSpace.tag, FockSpace.onSpin, h]
  --> c : ℕ → ℝ
  --> ⊢ ∑ i ∈ range k, ∑ j ∈ range k, (c i * ∫ (x : FockSpace.Label × Space), FockSpace.tag { spin := s, copy := 0 } (f i).f x * FockSpace.tag { spin := s, copy := 0 } (f j).f x) * c j = (SF (lc k c f)) (lc k c f)
  · exact bil_form SF (fun i _ j _ => by rw [FockSpace.integral_tag (FockSpace.volume_label _), SF_eq]; simp [FockSpace.tag]) c c
  --> ⊢ ∫ (x : FockSpace.Label × Space), (FockSpace.onSpin s (fun x => 1) x * w x) ^ 2 = …
  · simp +contextual [FockSpace.onSpin, sq]
theorem gram_le {k l} {om : ℕ → ℕ → ℝ} (h : psd l fun a b => (if a = b then 1 else 0) - ∑ i ∈ range k, om i a * om i b) (u : ℕ → Fock) :
    ∑ i ∈ range k, inner ℝ (lc l (om i) u) (lc l (om i) u) ≤ ∑ a ∈ range l, inner ℝ (u a) (u a) := by
  have := sum_inner_nonneg h u
  --> this : 0 ≤ ∑ i ∈ range l, ∑ j ∈ range l, ((if i = j then 1 else 0) - ∑ i_1 ∈ range k, om i_1 i * om i_1 j) * inner ℝ (u i) (u j)
  simp only [sub_mul, sum_sub_distrib, sub_nonneg, sum_mul] at this
  --> this : ∑ x ∈ range l, ∑ x_1 ∈ range l, ∑ i ∈ range k, om i x * om i x_1 * inner ℝ (u x) (u x_1) ≤ ∑ x ∈ range l, ∑ x_1 ∈ range l, (if x = x_1 then 1 else 0) * inner ℝ (u x) (u x_1)
  rw [sum_comm_cycle, sumc (g := fun a => inner ℝ (u a) (u a)) (f := fun a => ∑ b ∈ range l, (if a = b then 1 else 0) * inner ℝ (u a) (u b)) fun a ha => by rw [sum_pick ha, one_mul]] at this
  --> this : ∑ z ∈ range k, ∑ x ∈ range l, ∑ y ∈ range l, om z x * om z y * inner ℝ (u x) (u y) ≤ ∑ i ∈ range l, inner ℝ (u i) (u i)
  refine le_of_eq_of_le (sumr fun i => ?_) this
  --> i : ℕ
  --> ⊢ inner ℝ (lc l (om i) u) (lc l (om i) u) = ∑ x ∈ range l, ∑ y ∈ range l, om i x * om i y * inner ℝ (u x) (u y)
  rw [lc, sum_inner]; simp only [inner_sum, real_inner_smul_left, real_inner_smul_right]; /-> ⊢ ∑ x ∈ range l, ∑ x_1 ∈ range l, om i x_1 * (om i x * inner ℝ (u x) (u x_1)) = … -/ sring
/-- A cubic square, which pays for a pair excitation with one electron's energy. -/
theorem St.t2 {f : ℕ → Tf} (hf : ∀ c, SF (lc 7 c f) (lc 7 c f) ≤ ∑ i ∈ range 7, c i ^ 2) {K} {om : ℕ → ℕ → ℝ}
    (ho : psd 49 fun a b => (if a = b then 1 else 0) - ∑ i ∈ range K, om i a * om i b) {w : ℕ → Pf} (hw : ∀ k, w k = lc 49 (om k) fun a => tp (f (a / 7)) (f (a % 7))) (e : Tf) (h : ℕ → Tf) :
    0 ≤ S.G e e + 2 * ∑ k ∈ range K, S.D (w k) (tp e (h k)) + ∑ k ∈ range K, ∑ l ∈ range K, SF (h k) (h l) * S.D (w k) (w l) + 20 * ∑ k ∈ range K, S.G (h k) (h k) := by
  obtain ⟨A, hA⟩ : ∃ A : ℕ → Fock → Fock, ∀ k Φ, A k Φ = lc 49 (om k) fun a => an 1 (f (a % 7)) (an 0 (f (a / 7)) Φ) := ⟨_, fun _ _ => rfl⟩
  have d1 (u v k) : inner ℝ (A k (embed 5 ψ)) (an 1 v (an 0 u (embed 5 ψ))) = S.D (w k) (tp u v) := by
    rw [hw, lc_l, hA, lc, sum_inner]; /-> ⊢ ∑ i ∈ range 49, inner ℝ (om k i • ((an 1) (f (i % 7))) (((an 0) (f (i / 7))) (embed 5 ψ))) … = ∑ i ∈ range 49, om k i * (S.D ((tp (f (i / 7))) (f (i % 7)))) ((tp u) v) -/ simp only [real_inner_smul_left, S.a2]
  have d2 (k l) : inner ℝ (A k (embed 5 ψ)) (A l (embed 5 ψ)) = S.D (w k) (w l) := by
    rw [hw l, lc_r, hA l, lc, inner_sum]; /-> ⊢ ∑ i ∈ range 49, inner ℝ (A k (embed 5 ψ)) (om l i • ((an 1) (f (i % 7))) (((an 0) (f (i / 7))) (embed 5 ψ))) = ∑ i ∈ range 49, om l i * (S.D (w k)) ((tp (f (i / 7))) (f (i % 7))) -/ simp only [real_inner_smul_right, d1]
  have cm (u k Φ) : an 1 u (A k Φ) = A k (an 1 u Φ) := by
    simp only [hA, lc, map_sum, map_smul]; refine sum_congr rfl fun a _ => congrArg _ ?_
    --> a : ℕ;  x✝ : a ∈ range 49
    --> ⊢ ((an 1) u) (((an 1) (f (a % 7))) (((an 0) (f (a / 7))) Φ)) = ((an 1) (f (a % 7))) (((an 0) (f (a / 7))) (((an 1) u) Φ))
    simp only [an_eq]; /-> ⊢ (destroy 1 u.f) ((destroy 1 (f (a % 7)).f) ((destroy 0 (f (a / 7)).f) Φ)) = (destroy 1 (f (a % 7)).f) ((destroy 0 (f (a / 7)).f) ((destroy 1 u.f) Φ)) -/ rw [destroy_destroy 1 1, destroy_destroy 1 0, map_neg, neg_neg]
  have nΨ (s) (hs : s < 2) : number s (fun _ => 1) (embed 5 ψ) = (5 : ℝ) • embed 5 ψ := by
    rw [number_embed s S.t.rapid measurable_const fun _ => le_refl |(1 : ℝ)|, embed_smul S.t.rapid, sum_const, card_spin (by norm_num)]
    --> ⊢ (spinCount 10 5 s • 1) • embed 5 ψ = 5 • embed 5 ψ
    interval_cases s <;> simp [spinCount]
  --> nΨ : ∀ s < 2, (number s fun x => 1) (embed 5 ψ) = 5 • embed 5 ψ
  have bd (u) : ∑ k ∈ range K, inner ℝ (an 1 u (A k (embed 5 ψ))) (an 1 u (A k (embed 5 ψ))) ≤ 20 * S.G u u := by
    simp only [cm]; simp only [hA]; refine (gram_le ho _).trans ?_
    --> ⊢ ∑ a ∈ range 49, inner ℝ (((an 1) (f (a % 7))) (((an 0) (f (a / 7))) (((an 1) u) (embed 5 ψ)))) (((an 1) (f (a % 7))) (((an 0) (f (a / 7))) (((an 1) u) (embed 5 ψ)))) ≤ 20 * (S.G u) u
    refine (sum_range_div_mod 7 7 fun i j => inner ℝ (an 1 (f j) (an 0 (f i) (an 1 u (embed 5 ψ)))) (an 1 (f j) (an 0 (f i) (an 1 u (embed 5 ψ))))).le.trans ?_
    --> ⊢ ∑ i ∈ range 7, ∑ j ∈ range 7, inner ℝ (((an 1) (f j)) (((an 0) (f i)) (((an 1) u) (embed 5 ψ)))) (((an 1) (f j)) (((an 0) (f i)) (((an 1) u) (embed 5 ψ)))) ≤ 20 * (S.G u) u
    refine (suml fun i _ => bessF hf 1 _).trans ?_
    --> ⊢ ∑ i ∈ range 7, inner ℝ … ((number 1 fun x => 1) …) ≤ 20 * (S.G u) u
    have := bessF hf 0 (an 1 u (embed 5 ψ))
    --> this : ∑ i ∈ range 7, inner ℝ (((an 0) (f i)) (((an 1) u) (embed 5 ψ))) (((an 0) (f i)) (((an 1) u) (embed 5 ψ))) ≤ inner ℝ (((an 1) u) (embed 5 ψ)) ((number 0 fun x => 1) (((an 1) u) (embed 5 ψ)))
    simp only [num_an, nΨ 0 two_pos, nΨ 1 one_lt_two, one_ne_zero, zero_ne_one, if_true, if_false, sub_zero, map_sub, map_smul, inner_sub_right, real_inner_smul_right,
      S.a1 _ _ one_lt_two, sum_sub_distrib, ← mul_sum] at this ⊢
    --> this : … ≤ 5 * (S.G u) u
    --> ⊢ 5 * ∑ i ∈ range 7, inner ℝ … … - ∑ i ∈ range 7, inner ℝ (((an 0) (f i)) (((an 1) u) (embed 5 ψ))) (((an 0) (f i)) (((an 1) u) (embed 5 ψ))) ≤ 20 * (S.G u) u
    linarith
  have sq := real_inner_self_nonneg (x := ∑ k ∈ range K, create 1 (h k).f (A k (embed 5 ψ)) + an 0 e (embed 5 ψ))
  --> sq : 0 ≤ inner ℝ (∑ k ∈ range K, (create 1 (h k).f) (A k (embed 5 ψ)) + ((an 0) e) (embed 5 ψ)) (∑ k ∈ range K, (create 1 (h k).f) (A k (embed 5 ψ)) + ((an 0) e) (embed 5 ψ))
  rw [real_inner_add_add_self, S.a1 _ _ two_pos, sum_inner, sum_inner] at sq
  --> sq : 0 ≤ ∑ i ∈ range K, inner ℝ ((create 1 (h i).f) (A i (embed 5 ψ))) (∑ k ∈ range K, …) + 2 * ∑ i ∈ range K, inner ℝ ((create 1 (h i).f) (A i (embed 5 ψ))) (((an 0) e) (embed 5 ψ)) + (S.G e) e
  simp only [inner_sum, inner_create, map_sum, destroy_create 1 1 _ (Tf.trial _).rapid (Tf.trial _).rapid, if_true, ← SF_eq, inner_sub_right, real_inner_smul_right, d2, sum_sub_distrib] at sq
  --> sq : 0 ≤ ∑ x ∈ range K, ∑ x_1 ∈ range K, (SF (h x)) (h x_1) * (S.D (w x)) (w x_1) - ∑ x ∈ range K, ∑ x_1 ∈ range K, inner ℝ (A x (embed 5 ψ)) ((create 1 (h x_1).f) ((destroy 1 (h x).f) (A x_1 (embed 5 ψ)))) + 2 * ∑ x ∈ range K, inner ℝ (A x (embed 5 ψ)) ((destroy 1 (h x).f) (((an 0) e) (embed 5 ψ))) + (S.G e) e
  simp only [← an_eq, d1] at sq
  --> sq : 0 ≤ … - ∑ x ∈ range K, ∑ x_1 ∈ range K, inner ℝ (A x (embed 5 ψ)) ((create 1 (h x_1).f) (((an 1) (h x)) (A x_1 (embed 5 ψ)))) + 2 * ∑ x ∈ range K, (S.D (w x)) ((tp e) (h x)) + (S.G e) e
  let Q (k l) := inner ℝ (an 1 (h k) (A l (embed 5 ψ))) (an 1 (h k) (A l (embed 5 ψ)))
  have r : ∑ k ∈ range K, ∑ l ∈ range K, -(Q k l + Q l k) / 2 ≤ ∑ k ∈ range K, ∑ l ∈ range K, inner ℝ (A k (embed 5 ψ)) (create 1 (h l).f (an 1 (h k) (A l (embed 5 ψ)))) :=
    suml fun k _ => suml fun l _ => by
      --> k : ℕ;  x✝¹ : k < K;  l : ℕ;  x✝ : l < K
      --> ⊢ -(Q k l + Q l k) / 2 ≤ inner ℝ (A k (embed 5 ψ)) ((create 1 (h l).f) (((an 1) (h k)) (A l (embed 5 ψ))))
      rw [real_inner_comm, inner_create, ← an_eq]
      --> ⊢ -(Q k l + Q l k) / 2 ≤ inner ℝ (((an 1) (h k)) (A l (embed 5 ψ))) (((an 1) (h l)) (A k (embed 5 ψ)))
      have := real_inner_self_nonneg (x := an 1 (h k) (A l (embed 5 ψ)) + an 1 (h l) (A k (embed 5 ψ)))
      --> this : 0 ≤ inner ℝ (((an 1) (h k)) (A l (embed 5 ψ)) + ((an 1) (h l)) (A k (embed 5 ψ))) (((an 1) (h k)) (A l (embed 5 ψ)) + ((an 1) (h l)) (A k (embed 5 ψ)))
      rw [real_inner_add_add_self] at this; simp only [Q]; linarith
  simp only [← sum_div, sum_neg_distrib, sum_add_distrib] at r; rw [sum_comm (f := fun k l => Q l k)] at r
  --> r : -(∑ x ∈ range K, ∑ x_1 ∈ range K, Q x x_1 + ∑ y ∈ range K, ∑ x ∈ range K, Q y x) / 2 ≤ …
  have : ∑ k ∈ range K, ∑ l ∈ range K, Q k l ≤ 20 * ∑ k ∈ range K, S.G (h k) (h k) := by rw [mul_sum]; /-> ⊢ ∑ k ∈ range K, ∑ l ∈ range K, Q k l ≤ ∑ i ∈ range K, 20 * (S.G (h i)) (h i) -/ exact suml fun k _ => bd _
  linarith
end

end H4
end
end

-- Module Ker
def Ker.Facts : Prop :=
  (∀ «i» : ℕ, «i» < (300000 : ℕ) → (((Numerics.«kok» (Numerics.«kv» (Numerics.«kt» «i») (Numerics.«kh» «i») (0 : ℝ)) (Numerics.«kF» (Numerics.«kt» «i») (Numerics.«kh» «i») (0 : ℝ))) = (1 : ℕ)) ∧ ((Numerics.«kok» (Numerics.«kv» (Numerics.«kt» «i») (Numerics.«kh» «i») (Numerics.«kh» «i»)) (Numerics.«kF» (Numerics.«kt» «i») (Numerics.«kh» «i») (Numerics.«kh» «i»))) = (1 : ℕ)))) ∧
  ((Numerics.«kok» ((0.002 : ℝ) + (∑ «j» ∈ Finset.range (2 : ℕ), ((-(|(-(Numerics.«vc» «j»))|)) * (Real.exp ((-(Numerics.«vb» «j»)) * (90000 : ℝ)))))) ((Numerics.«kc» (Numerics.«kn»)) + (∑ «j» ∈ Finset.range (Numerics.«kn»), ((-(|(Numerics.«kc» «j»)|)) * (Real.exp ((-(|(Numerics.«kg» «j»)|)) * (90000 : ℝ))))))) = (1 : ℕ)) ∧
  True
section
noncomputable section
namespace H4
open QM Finset Numerics Real MeasureTheory
set_option maxHeartbeats 250000
def FK (t : ℝ) : ℝ := kc kn + ∑ j ∈ range kn, kc j * exp (-|kg j| * t)
def V2 (t : ℝ) : ℝ := ∑ j ∈ range 2, vc j * exp (-vb j * t)
def Vs (x y : Space) : ℝ := 1 / ‖x - y‖ + 0.002 - V2 (‖x - y‖ ^ 2)
theorem crude (c) {g t T : ℝ} (hg : 0 ≤ g) (h : T ≤ t) : -|c| * exp (-g * T) ≤ c * exp (-g * t) := by
  have : exp (-g * t) ≤ exp (-g * T) := exp_le_exp.2 (by nlinarith)
  nlinarith [neg_abs_le c, abs_nonneg c, exp_pos (-g * t)]
theorem klow_le (c T) {g h s : ℝ} (hg : 0 ≤ g) (s0 : 0 ≤ s) (sh : s ≤ h) : klow c g T h s ≤ c * exp (-g * (T - s)) := by
  unfold klow; split_ifs with k
  --> k : g * h < 1  ⊢ rexp (-g * T) * (c * (1 + g * s) - |c| * (g * h) ^ 2) ≤ c * rexp (-g * (T - s))
  · have a : |g * s| ≤ g * h := by rw [abs_of_nonneg (by positivity)]; /-> ⊢ g * s ≤ g * h -/ gcongr
    have b : |c * (exp (g * s) - 1 - g * s)| ≤ |c| * (g * h) ^ 2 := by
      rw [abs_mul]; gcongr; /-> ⊢ |rexp (g * s) - 1 - g * s| ≤ (g * h) ^ 2 -/ exact (abs_exp_sub_one_sub_id_le (a.trans k.le)).trans (by gcongr)
    rw [show -g * (T - s) = -g * T + g * s by ring, exp_add, mul_left_comm c]; gcongr _ * ?_; /-> ⊢ c * (1 + g * s) - |c| * (g * h) ^ 2 ≤ c * rexp (g * s) -/ linarith [(abs_le.1 b).1]
  --> k : ¬g * h < 1  ⊢ -|c| * rexp (-g * (T - h)) ≤ c * rexp (-g * (T - s))
  · exact crude c hg (by linarith)
theorem ker_le (F : Ker.Facts) {r : ℝ} (hr : 0 < r) (a b : ℝ) : 2 * a * b ≤ (1 / r + 0.002 - V2 (r ^ 2)) * a ^ 2 + FK (r ^ 2) * b ^ 2 := by
  have ok {v f} (h : kok v f = 1) : 2 * a * b ≤ v * a ^ 2 + f * b ^ 2 := by
    obtain ⟨p, q⟩ := of_not_not fun k => zero_ne_one ((if_neg k).symm.trans h)
    --> p : 0 < v;  q : 1 < v * f
    refine le_of_mul_le_mul_left ?_ p; /-> ⊢ v * (2 * a * b) ≤ v * (v * a ^ 2 + f * b ^ 2) -/ nlinarith [sq_nonneg (v * a - b), mul_le_mul_of_nonneg_right q.le (sq_nonneg b)]
  rw [V2, sub_eq_add_neg, ← sum_neg_distrib, FK]; simp only [← neg_mul (vc _)]
  --> ⊢ 2 * a * b ≤ (1 / r + 2e-3 + ∑ x ∈ range 2, -vc x * rexp (-vb x * r ^ 2)) * a ^ 2 + (kc kn + ∑ j ∈ range kn, kc j * rexp (-|kg j| * r ^ 2)) * b ^ 2
  by_cases h : 300 ≤ r
  --> h : 300 ≤ r
  · have : 90000 ≤ r ^ 2 := by nlinarith
    refine (ok F.2.1).trans ?_; gcongr (?_ + ∑ j ∈ _, ?_) * _ + (_ + ∑ j ∈ _, ?_) * _
    --> ⊢ 2e-3 ≤ 1 / r + 2e-3
    exacts [le_add_of_nonneg_left (by positivity), crude _ (vb_pos _).le this, crude _ (abs_nonneg _) this]
  --> h : ¬300 ≤ r
  have last : r ≤ kt 299999 := by norm_num [kt]; /-> ⊢ r ≤ 300 -/ linarith
  have ex : ∃ i, r ≤ kt i := ⟨_, last⟩
  obtain ⟨i, hi, up, lo⟩ : ∃ i ≤ 299999, r ≤ kt i ∧ ∀ j < i, ¬r ≤ kt j := ⟨Nat.find ex, Nat.find_min' ex last, Nat.find_spec ex, fun _ => Nat.find_min ex⟩
  have kp (i) : 0 < kt i := by unfold kt; /-> ⊢ 0 < 300 * (↑(i + 1) / 300000) ^ 3 -/ positivity
  have s0 : 0 ≤ kt i ^ 2 - r ^ 2 := by nlinarith
  have sh : kt i ^ 2 - r ^ 2 < kh i := by
    unfold kh; split_ifs with z
    --> z : i = 0  ⊢ kt i ^ 2 - r ^ 2 < kt i ^ 2 - 0
    · nlinarith
    --> z : ¬i = 0  ⊢ kt i ^ 2 - r ^ 2 < kt i ^ 2 - kt (i - 1) ^ 2
    · nlinarith [not_le.1 (lo (i - 1) (by omega)), kp (i - 1)]
  obtain ⟨A, B⟩ := F.1 i (by omega)
  --> A : kok (kv (kt i) (kh i) 0) (kF (kt i) (kh i) 0) = 1
  --> B : kok (kv (kt i) (kh i) (kh i)) (kF (kt i) (kh i) (kh i)) = 1
  have hR := kp i
  --> hR : 0 < kt i
  generalize kt i = R at *; generalize kh i = H at *
  --> R : ℝ;  up : r ≤ R;  s0 : 0 ≤ R ^ 2 - r ^ 2;  hR : 0 < R;  H : ℝ;  sh : R ^ 2 - r ^ 2 < H
  --> A : kok (kv R H 0) (kF R H 0) = 1;  B : kok (kv R H H) (kF R H H) = 1
  have hH := s0.trans_lt sh
  --> hH : 0 < H
  obtain ⟨t, t0, t1, ht⟩ : ∃ t, 0 ≤ t ∧ 0 ≤ 1 - t ∧ R ^ 2 - r ^ 2 = t * H := ⟨(R ^ 2 - r ^ 2) / H, by positivity, sub_nonneg.2 ((div_le_one hH).2 sh.le), by field_simp⟩
  have lin (c g) : klow c g (R ^ 2) H (t * H) = (1 - t) * klow c g (R ^ 2) H 0 + t * klow c g (R ^ 2) H H := by unfold klow; /-> ⊢ (if g * H < 1 then rexp (-g * R ^ 2) * (c * (1 + g * (t * H)) - |c| * (g * H) ^ 2) else -|c| * rexp (-g * (R ^ 2 - H))) = ((1 - t) * if g * H < 1 then rexp (-g * R ^ 2) * (c * (1 + g * 0) - |c| * (g * H) ^ 2) else -|c| * rexp (-g * (R ^ 2 - H))) + t * if g * H < 1 then rexp (-g * R ^ 2) * (c * (1 + g * H) - |c| * (g * H) ^ 2) else -|c| * rexp (-g * (R ^ 2 - H)) -/ split_ifs <;> ring
  refine le_trans (b := kv R H (R ^ 2 - r ^ 2) * a ^ 2 + kF R H (R ^ 2 - r ^ 2) * b ^ 2) ?_ ?_
  --> ⊢ 2 * a * b ≤ kv R H (R ^ 2 - r ^ 2) * a ^ 2 + kF R H (R ^ 2 - r ^ 2) * b ^ 2
  · refine le_of_eq_of_le (by ring) ((add_le_add (mul_le_mul_of_nonneg_left (ok A) t1) (mul_le_mul_of_nonneg_left (ok B) t0)).trans_eq ?_)
    --> ⊢ (1 - t) * (kv R H 0 * a ^ 2 + kF R H 0 * b ^ 2) + t * (kv R H H * a ^ 2 + kF R H H * b ^ 2) = …
    simp only [ht, kv, kF, lin, sum_add_distrib, ← mul_sum]; ring
  --> ⊢ kv R H (R ^ 2 - r ^ 2) * a ^ 2 + kF R H (R ^ 2 - r ^ 2) * b ^ 2 ≤ …
  unfold kv kF; gcongr (?_ + _ + ∑ j ∈ _, ?_) * _ + (_ + ∑ j ∈ _, ?_) * _
  --> ⊢ 1 / R + (R ^ 2 - r ^ 2) / (2 * R ^ 3) ≤ 1 / r
  · field_simp; /-> ⊢ r * (R ^ 2 * 2 + (R ^ 2 - r ^ 2)) ≤ R ^ 3 * 2 -/ nlinarith [mul_nonneg (sq_nonneg (R - r)) (show 0 ≤ r + 2 * R by positivity)]
  --> j : ℕ;  a✝ : j ∈ range 2
  --> ⊢ klow (-vc j) (vb j) (R ^ 2) H (R ^ 2 - r ^ 2) ≤ -vc j * rexp (-vb j * r ^ 2)
  · exact (klow_le _ (R ^ 2) (vb_pos _).le s0 sh.le).trans_eq (by rw [sub_sub_cancel])
  --> j : ℕ;  a✝ : j ∈ range kn
  --> ⊢ klow (kc j) |kg j| (R ^ 2) H (R ^ 2 - r ^ 2) ≤ kc j * rexp (-|kg j| * r ^ 2)
  · exact (klow_le _ (R ^ 2) (abs_nonneg _) s0 sh.le).trans_eq (by rw [sub_sub_cancel])
theorem slow_gs {E : Type} [NormedAddCommGroup E] [NormedSpace ℝ E] [MeasureSpace E] [BorelSpace E] [FiniteDimensional ℝ E] [(volume : Measure E).IsAddHaarMeasure]
    (k) (c g : ℕ → ℝ) (hg : ∀ j, 0 ≤ g j) {t : E → ℝ} (ht : Continuous t) : Weight fun x => ∑ j ∈ range k, c j * exp (-g j * t x ^ 2) :=
  (Weight.const (∑ j ∈ range k, |c j|)).mono (Continuous.aestronglyMeasurable (by fun_prop)) fun x => (abs_sum_le_sum_abs _ _).trans (suml fun j _ => by
    --> ⊢ |c j * rexp (-g j * t x ^ 2)| ≤ |c j|
    rw [abs_mul, abs_exp]; /-> ⊢ |c j| * rexp (-g j * t x ^ 2) ≤ |c j| -/ exact mul_le_of_le_one_right (abs_nonneg _) (exp_le_one_iff.2 (by nlinarith [mul_nonneg (hg j) (sq_nonneg (t x))])))
theorem wFK : Weight fun y : Config 2 => FK (‖y 0 - y 1‖ ^ 2) := (Weight.const _).add (slow_gs _ _ _ (fun _ => abs_nonneg _) (by fun_prop))
theorem wVs {N} (i j : Fin N) : Weight fun y : Config N => Vs (y i) (y j) := Weight.sub (by fun_prop) (slow_gs _ _ _ (fun _ => (vb_pos _).le) (by fun_prop))
def FF : Pf →ₗ[ℝ] Pf →ₗ[ℝ] ℝ := mkS (fun u v => ∫ y, FK (‖y 0 - y 1‖ ^ 2) * (u.f y * v.f y)) (fun u v => by simp only [mul_comm]) fun a b u v w => by
  --> ⊢ ∫ (y : Config 2), FK (‖y 0 - y 1‖ ^ 2) * ((a • u + b • v).f y * w.f y) = (a * ∫ (y : Config 2), FK (‖y 0 - y 1‖ ^ 2) * (u.f y * w.f y)) + b * ∫ (y : Config 2), FK (‖y 0 - y 1‖ ^ 2) * (v.f y * w.f y)
  have I (u : Pf) : Integrable fun y => FK (‖y 0 - y 1‖ ^ 2) * (u.f y * w.f y) := (fun (V : Config 2 → ℝ) (_ : Weight V) => (by fun_prop : Integrable fun y => V y * (u.f y * w.f y))) _ wFK
  simp only [Pf.add_f, Pf.smul_f, ← integral_const_mul]; rw [← integral_add ((I u).const_mul _) ((I v).const_mul _)]; congr 1; ext; /-> x✝ : Config 2  ⊢ FK (‖x✝ 0 - x✝ 1‖ ^ 2) * ((a * u.f x✝ + b * v.f x✝) * w.f x✝) = a * (FK (‖x✝ 0 - x✝ 1‖ ^ 2) * (u.f x✝ * w.f x✝)) + b * (FK (‖x✝ 0 - x✝ 1‖ ^ 2) * (v.f x✝ * w.f x✝)) -/ ring
theorem FF_eq (u v) : FF u v = ∫ y, FK (‖y 0 - y 1‖ ^ 2) * (u.f y * v.f y) := rfl
theorem FF_comm (u v) : FF u v = FF v u := by simp only [FF_eq, mul_comm]
theorem FF_fl (u v) : FF (fl u) (fl v) = FF u v := by
  rw [FF_eq u, ← int_fl2, FF_eq]; congr 1; ext y; rw [norm_sub_rev]; /-> y : Config 2  ⊢ FK (‖y 1 - y 0‖ ^ 2) * ((fl u).f y * (fl v).f y) = fl2 (fun y => FK (‖y 0 - y 1‖ ^ 2) * (u.f y * v.f y)) y -/ rfl
theorem FF_gf (s t a b a' b') : FF (tp (gf s a) (gf s a')) (tp (gf t b) (gf t b')) = eri cF s t a b a' b' := by
  have W : Weight fun x : Space => ∑ j ∈ range kn, kc j * exp (-|kg j| * ‖x‖ ^ 2) := slow_gs _ _ _ (fun _ => abs_nonneg _) (by fun_prop)
  rw [eri_eq (K := fun x => FK (‖x‖ ^ 2)) ((Weight.const _).add W), FF_eq]
  --> ⊢ ∫ (y : Config 2), FK (‖y 0 - y 1‖ ^ 2) * (((tp (gf s a)) (gf s a')).f y * ((tp (gf t b)) (gf t b')).f y) = ∫ (x : Space) (y : Space), (gf s a).f x * (gf t b).f x * ((gf s a').f y * (gf t b').f y) * FK (‖x - y‖ ^ 2)
  · have M := (volume_preserving_finTwoArrow Space).symm
    --> M : MeasurePreserving (⇑MeasurableEquiv.finTwoArrow.symm) volume volume
    have I := (fun (V : Config 2 → ℝ) (_ : Weight V) (u w : Pf) => (by fun_prop : Integrable fun y => V y * (u.f y * w.f y))) _ wFK (tp (gf s a) (gf s a')) (tp (gf t b) (gf t b'))
    --> I : Integrable (fun y => FK (‖y 0 - y 1‖ ^ 2) * (((tp (gf s a)) (gf s a')).f y * ((tp (gf t b)) (gf t b')).f y)) volume
    rw [← M.integral_comp']; refine (integral_prod _ (M.integrable_comp_of_integrable I)).trans ?_
    --> ⊢ ∫ (x : Space) (y : Space), ((fun y => …) ∘ ⇑MeasurableEquiv.finTwoArrow.symm) (x, y) = …
    congr 1; ext x; congr 1; ext y; simp [tp_f]; /-> x y : Space  ⊢ FK (‖x - y‖ ^ 2) * ((gf s a).f x * (gf s a').f y * ((gf t b).f x * (gf t b').f y)) = … -/ ring
  --> ⊢ ∀ (w : ℝ) (P Q : Space), 0 < w → ∫ (x : Space), FK (‖x - Q‖ ^ 2) * cl w P x = cF w (‖P - Q‖ ^ 2)
  · intro w P Q hw
    --> w : ℝ;  P Q : Space;  hw : 0 < w
    have T := trial_cl (P := P) hw
    --> T : Trial (cl w P)
    simp only [FK, add_mul]
    --> ⊢ ∫ (x : Space), kc kn * cl w P x + (∑ j ∈ range kn, kc j * rexp (-|kg j| * ‖x - Q‖ ^ 2)) * cl w P x = cF w (‖P - Q‖ ^ 2)
    have I (V : Space → ℝ) (_ : Weight V) : Integrable fun x => V x * cl w P x := by fun_prop
    rw [integral_add (I _ (Weight.const _)) (I _ (slow_gs kn kc (fun j => |kg j|) (fun _ => abs_nonneg _) (t := fun x => ‖x - Q‖) (by fun_prop))),
      gauss_sum _ _ _ (fun _ => abs_nonneg _) hw, integral_const_mul, cl_one hw, mul_one]
    --> ⊢ kc kn + ∑ i ∈ range kn, kc i * cG |kg i| w (‖P - Q‖ ^ 2) = cF w (‖P - Q‖ ^ 2)
    simp only [cF, cG, mul_one_div, neg_mul]
theorem FF_le (F : Ker.Facts) (u g : Pf) : 2 * pint u g ≤ (∫ y, Vs (y 0) (y 1) * u.f y ^ 2) + FF g g := by
  have a := (fun (V : Config 2 → ℝ) (_ : Weight V) => (by fun_prop : Integrable fun y => V y * (g.f y * g.f y))) _ wFK
  --> a : Integrable (fun y => FK (‖y 0 - y 1‖ ^ 2) * (g.f y * g.f y)) volume
  have b := (fun (V : Config 2 → ℝ) (_ : Weight V) => (by fun_prop : Integrable fun y => V y * u.f y ^ 2)) _ (wVs 0 1)
  --> b : Integrable (fun y => Vs (y 0) (y 1) * u.f y ^ 2) volume
  rw [FF_eq, ← integral_add b a, show pint u g = ∫ y, g.f y * u.f y from rfl, ← integral_const_mul]
  --> ⊢ ∫ (a : Config 2), 2 * (g.f a * u.f a) ≤ ∫ (a : Config 2), Vs (a 0) (a 1) * u.f a ^ 2 + FK (‖a 0 - a 1‖ ^ 2) * (g.f a * g.f a) ∂volume
  refine integral_mono_ae (by fun_prop) (b.add a) ?_
  --> ⊢ (fun a => 2 * (g.f a * u.f a)) ≤ᵐ[volume] fun a => …
  filter_upwards [ae_distinct] with y hy
  --> y : Config 2;  hy : ∀ (i j : Fin 2), i ≠ j → y i ≠ y j
  --> ⊢ 2 * (g.f y * u.f y) ≤ Vs (y 0) (y 1) * u.f y ^ 2 + FK (‖y 0 - y 1‖ ^ 2) * (g.f y * g.f y)
  have := ker_le F (norm_pos_iff.2 (sub_ne_zero.2 (hy 0 1 (by decide)))) (u.f y) (g.f y)
  --> this : 2 * u.f y * g.f y ≤ (1 / ‖y 0 - y 1‖ + 2e-3 - V2 (‖y 0 - y 1‖ ^ 2)) * u.f y ^ 2 + FK (‖y 0 - y 1‖ ^ 2) * g.f y ^ 2
  unfold Vs; /-> ⊢ 2 * (g.f y * u.f y) ≤ (1 / ‖y 0 - y 1‖ + 2e-3 - V2 (‖y 0 - y 1‖ ^ 2)) * u.f y ^ 2 + … -/ linarith
theorem ons (x : Config 10) : ∑ i, Phi (x i) - 0.85 - 50 * ∑ j ∈ range 2, vc j * p32 (1 / (1 + vb j * 2.2)) ≤ ∑ i, ∑ j ∈ Iio i, V2 (‖x i - x j‖ ^ 2) := by
  have k {b : ℝ} (hb : 0 < b) : ∑ i, 10 * cG b 1.1 (‖x i - RN 5‖ ^ 2) - 5 - 50 * p32 (1 / (1 + b * 2.2)) ≤ ∑ i, ∑ j ∈ Iio i, exp (-b * ‖x i - x j‖ ^ 2) := by
    have P : PosKernel fun p q : Space × ℝ => cG b (|p.2| + |q.2|) (‖p.1 - q.1‖ ^ 2) := by
      convert (posKernel_cloud_overlap (X := Space × ℝ) Prod.fst (s := fun p => 1 / (2 * b) + |p.2|) fun _ => by positivity).const_mul (a := √(1 / b) ^ 3) (by positivity) using 3 with p q
      --> p q : Space × ℝ
      --> ⊢ … = √(1 / b) ^ 3 * (rexp (-‖p.1 - q.1‖ ^ 2 / (1 / (2 * b) + |p.2| + (1 / (2 * b) + |q.2|))) / √(1 / (2 * b) + |p.2| + (1 / (2 * b) + |q.2|)) ^ 3)
      rw [show 1 / (2 * b) + |p.2| + (1 / (2 * b) + |q.2|) = 1 / b / (1 / (1 + b * (|p.2| + |q.2|))) by field_simp; ring, sqrt_div (x := 1 / b) (by positivity), cG, p32_eq (by positivity)]
      --> ⊢ √(1 / (1 + b * (|p.2| + |q.2|))) ^ 3 * rexp (-(b / (1 + b * (|p.2| + |q.2|))) * ‖p.1 - q.1‖ ^ 2) = √(1 / b) ^ 3 * (rexp (-‖p.1 - q.1‖ ^ 2 / (1 / b / (1 / (1 + b * (|p.2| + |q.2|))))) / (√(1 / b) / √(1 / (1 + b * (|p.2| + |q.2|)))) ^ 3)
      field_simp
    have := P.onsager (fun i => (x i, 0)) {()} (fun _ => 10) fun _ => (RN 5, 1.1)
    --> this : ∑ i, (∑ a ∈ {()}, 10 * cG b (|(x i, 0).2| + |(RN 5, 1.1).2|) (‖(x i, 0).1 - (RN 5, 1.1).1‖ ^ 2) - cG b (|(x i, 0).2| + |(x i, 0).2|) (‖(x i, 0).1 - (x i, 0).1‖ ^ 2) / 2) - (∑ a ∈ {()}, ∑ b_1 ∈ {()}, 10 * cG b (|(RN 5, 1.1).2| + |(RN 5, 1.1).2|) (‖(RN 5, 1.1).1 - (RN 5, 1.1).1‖ ^ 2) * 10) / 2 ≤ ∑ i, ∑ j < i, cG b (|(x i, 0).2| + |(x j, 0).2|) (‖(x i, 0).1 - (x j, 0).1‖ ^ 2)
    have z (d) : cG b 0 d = exp (-b * d) := by simp [cG, p32]
    have z' (w) : cG b w 0 = p32 (1 / (1 + b * w)) := by simp [cG]
    simp only [sum_singleton, abs_zero, zero_add, z, sub_self, norm_zero, zero_pow two_ne_zero, mul_zero, exp_zero, sum_sub_distrib, show |(1.1 : ℝ)| = 1.1 by norm_num, show (1.1 + 1.1 : ℝ) = 2.2 by norm_num,
      sum_const, card_univ, Fintype.card_fin, nsmul_eq_mul] at this
    --> this : ∑ x_1, ↑(#{()}) * (10 * cG b 1.1 (‖x x_1 - RN 5‖ ^ 2)) - ↑10 * (1 / 2) - ↑(#{()}) * (↑(#{()}) * (10 * cG b 2.2 0 * 10)) / 2 ≤ ∑ x_1, ∑ x_2 < x_1, rexp (-b * ‖x x_1 - x x_2‖ ^ 2)
    rw [z'] at this; norm_num at this ⊢; /-> this : ∑ x_1, 10 * cG b (11 / 10) (‖x x_1 - RN 5‖ ^ 2) ≤ ∑ x_1, ∑ x_2 < x_1, rexp (-(b * ‖x x_1 - x x_2‖ ^ 2)) + 10 * p32 (1 + b * (11 / 5))⁻¹ * 10 / 2 + 5  ⊢ ∑ x_1, 10 * cG b (11 / 10) (‖x x_1 - RN 5‖ ^ 2) ≤ ∑ x_1, ∑ x_2 < x_1, rexp (-(b * ‖x x_1 - x x_2‖ ^ 2)) + 50 * p32 (1 + b * (11 / 5))⁻¹ + 5 -/ linarith
  have := suml (n := 2) fun j _ => mul_le_mul_of_nonneg_left (k (vb_pos j)) (vc_pos j).le
  --> this : ∑ i ∈ range 2, vc i * (∑ i_1, 10 * cG (vb i) 1.1 (‖x i_1 - RN 5‖ ^ 2) - 5 - 50 * p32 (1 / (1 + vb i * 2.2))) ≤ ∑ i ∈ range 2, vc i * ∑ i_1, ∑ j < i_1, rexp (-vb i * ‖x i_1 - x j‖ ^ 2)
  simp only [Phi, V2, sum_range_succ, sum_range_zero, zero_add, sum_add_distrib, cG, phc, phb, ← mul_sum, vc, if_true, one_ne_zero, if_false] at this ⊢
  --> this : 0.115 * (10 * (p32 (1 / (1 + vb 0 * 1.1)) * ∑ i, rexp (-(vb 0 / (1 + vb 0 * 1.1)) * ‖x i - RN 5‖ ^ 2)) - 5 - 50 * p32 (1 / (1 + vb 0 * 2.2))) + 55e-3 * (10 * (p32 (1 / (1 + vb 1 * 1.1)) * ∑ i, rexp (-(vb 1 / (1 + vb 1 * 1.1)) * ‖x i - RN 5‖ ^ 2)) - 5 - 50 * p32 (1 / (1 + vb 1 * 2.2))) ≤ 0.115 * ∑ i, ∑ j < i, rexp (-vb 0 * ‖x i - x j‖ ^ 2) + 55e-3 * ∑ i, ∑ j < i, rexp (-vb 1 * ‖x i - x j‖ ^ 2)
  --> ⊢ 10 * 0.115 * p32 (1 / (1 + vb 0 * 1.1)) * ∑ i, rexp (-(vb 0 / (1 + vb 0 * 1.1)) * ‖x i - RN 5‖ ^ 2) + 10 * 55e-3 * p32 (1 / (1 + vb 1 * 1.1)) * ∑ i, rexp (-(vb 1 / (1 + vb 1 * 1.1)) * ‖x i - RN 5‖ ^ 2) - 0.85 - 50 * (0.115 * p32 (1 / (1 + vb 0 * 2.2)) + 55e-3 * p32 (1 / (1 + vb 1 * 2.2))) ≤ 0.115 * ∑ i, ∑ i_1 < i, rexp (-vb 0 * ‖x i - x i_1‖ ^ 2) + 55e-3 * ∑ i, ∑ i_1 < i, rexp (-vb 1 * ‖x i - x i_1‖ ^ 2)
  linarith
def U1 (y : Space) : ℝ := Phi y + 0.58 - ∑ A ∈ range 5, NZ A * (1 / ‖y - RN A‖)
theorem weightU1 : Weight U1 := by unfold U1; /-> ⊢ Weight fun y => Phi y + 0.58 - ∑ A ∈ range 5, NZ A * (1 / ‖y - RN A‖) -/ fun_prop
theorem wU1i (i : Fin 10) : Weight fun x : Config 10 => U1 (x i) :=
  ((slow_gs 2 phc phb (fun _ => (phb_pos _).le) (t := fun x : Config 10 => ‖x i - RN 5‖) (by fun_prop)).add (Weight.const _)).sub (by fun_prop)
theorem St.split {ψ} (S : St ψ) : econ + ∑ i, ((∫ x, gradSqOf i ψ x) / 2 + ∫ x, U1 (x i) * ψ x ^ 2) + ∑ i : Fin 10, ∑ j ∈ Iio i, ∫ x, Vs (x i) (x j) * ψ x ^ 2 ≤ states.energy ψ := by
  have T := S.t
  --> T : Test ψ
  have W : Weight states.potential := (regular_molecule 10 5 nuclei).weight
  have I {V : Config 10 → ℝ} (_ : Weight V) : Integrable fun x => V x * ψ x ^ 2 := by fun_prop
  have a := integrable_finsetSum univ fun i _ => I (wU1i i)
  --> a : Integrable (fun a => ∑ i, U1 (a i) * ψ a ^ 2) volume
  have b (i : Fin 10) := integrable_finsetSum (Iio i) fun j _ => I (wVs i j)
  --> b : ∀ (i : Fin 10), Integrable (fun a => ∑ i_1 < i, Vs (a i) (a i_1) * ψ a ^ 2) volume
  have c := integrable_finsetSum univ fun i _ => b i
  --> c : Integrable (fun a => ∑ i, ∑ i_1 < i, Vs (a i) (a i_1) * ψ a ^ 2) volume
  have d := (I (Weight.const econ)).fun_add a
  --> d : Integrable (fun i => econ * ψ i ^ 2 + ∑ i_1, U1 (i i_1) * ψ i ^ 2) volume
  have := integral_mono (d.fun_add c) (I W) fun x => by
    --> x : Config 10
    --> ⊢ econ * ψ x ^ 2 + ∑ i, U1 (x i) * ψ x ^ 2 + ∑ i, ∑ i_1 < i, Vs (x i) (x i_1) * ψ x ^ 2 ≤ states.potential x * ψ x ^ 2
    simp only [← sum_mul, ← add_mul]; refine mul_le_mul_of_nonneg_right ?_ (sq_nonneg _)
    --> ⊢ econ + ∑ i, U1 (x i) + ∑ i, ∑ i_1 < i, Vs (x i) (x i_1) ≤ states.potential x
    change _ ≤ coulomb nuclei x + nuclearRepulsion nuclei
    --> ⊢ econ + ∑ i, U1 (x i) + ∑ i, ∑ i_1 < i, Vs (x i) (x i_1) ≤ coulomb nuclei x + nuclearRepulsion nuclei
    have e : ∑ i : Fin 10, ∑ j ∈ Iio i, (0.002 : ℝ) = 0.09 := by norm_num [Fin.sum_univ_succ]
    have e' : ∑ i : Fin 10, (0.58 : ℝ) = 5.8 := by norm_num
    simp only [coulomb, enuc_eq, vnuc_eq, U1, Vs, econ, sum_add_distrib, sum_sub_distrib, e, e']; /-> ⊢ enuc - 9e-2 - 0.85 - 50 * ∑ j ∈ range 2, vc j * p32 (1 / (1 + vb j * 2.2)) - 5.8 + (∑ x_1, Phi (x x_1) + 5.8 - ∑ x_1, ∑ A ∈ range 5, NZ A * (1 / ‖x x_1 - RN A‖)) + (∑ x_1, ∑ x_2 < x_1, 1 / ‖x x_1 - x x_2‖ + 9e-2 - ∑ x_1, ∑ x_2 < x_1, V2 (‖x x_1 - x x_2‖ ^ 2)) ≤ ∑ x_1, ∑ j < x_1, 1 / ‖x x_1 - x j‖ - ∑ x_1, ∑ A ∈ range 5, NZ A * (1 / ‖x x_1 - RN A‖) + enuc -/ linarith [ons x]
  --> this : ∫ (x : Config 10), econ * ψ x ^ 2 + ∑ i, U1 (x i) * ψ x ^ 2 + ∑ i, ∑ i_1 < i, Vs (x i) (x i_1) * ψ x ^ 2 ≤ ∫ (x : Config 10), states.potential x * ψ x ^ 2
  rw [integral_add d c, integral_add (I (Weight.const _)) a, integral_const_mul, S.n, integral_finsetSum _ fun i _ => I (wU1i i), integral_finsetSum _ fun i _ => b i] at this
  --> this : (econ * 1 + ∑ i, ∫ (a : Config 10), U1 (a i) * ψ a ^ 2) + ∑ i, ∫ (a : Config 10), ∑ i_1 < i, Vs (a i) (a i_1) * ψ a ^ 2 ≤ …
  simp only [integral_finsetSum _ fun j _ => I (wVs _ j)] at this
  --> this : … + ∑ x, ∑ i < x, ∫ (a : Config 10), Vs (a x) (a i) * ψ a ^ 2 ≤ …
  rw [energy_eq W T.trial, sum_add_distrib]; simp only [show ∀ i, states.mass i = 1 from fun _ => rfl, mul_one]; /-> ⊢ econ + (∑ x, (∫ (x_1 : Config 10), gradSqOf x ψ x_1) / 2 + ∑ x, ∫ (x_1 : Config 10), U1 (x_1 x) * ψ x_1 ^ 2) + … ≤ ∑ x, (∫ (x_1 : Config 10), gradSqOf x ψ x_1) / 2 + ∫ (x : Fin 10 → Space), states.potential x * ψ x ^ 2 -/ linarith

end H4
end
end

-- Module Pair
def Pair.Facts : Prop :=
  (∀ «k» : ℕ, «k» < Numerics.«nk» → (∀ «i» : ℕ, «i» < (2 : ℕ) → ((Numerics.«kix» «k» «i») < Numerics.«nk»))) ∧
  (∀ «z» : ℕ, «z» < Numerics.«nq» → (((Numerics.«zp» «z») < Numerics.«nq») ∧ (((Numerics.«zp» (Numerics.«zp» «z»)) = «z») ∧ (∀ «o» : ℕ, «o» < (6 : ℕ) → … (the rest restates the numerics in Lean)
section
noncomputable section
namespace H4
open QM Finset Numerics Real MeasureTheory
set_option maxHeartbeats 250000
def TT (k : ℕ) (X : ℕ → ℕ → ℝ) (f : ℕ → Tf) : Pf := ∑ a ∈ range k, ∑ c ∈ range k, X a c • tp (f a) (f c)
theorem TT_ap (L : Pf →ₗ[ℝ] ℝ) (k X f) : L (TT k X f) = ∑ a ∈ range k, ∑ c ∈ range k, X a c * L (tp (f a) (f c)) := by simp [TT]
theorem tp_lc (k x y f) : tp (lc k x f) (lc k y f) = TT k (fun a c => x a * y c) f := by
  rw [lc, map_sum, LinearMap.sum_apply]; /-> ⊢ ∑ d ∈ range k, (tp (x d • f d)) (lc k y f) = TT k (fun a c => x a * y c) f -/ simp only [lc, TT, map_sum, map_smul, LinearMap.smul_apply, smul_smul, mul_comm]
theorem TT_sum {ι : Type} (I : Finset ι) (k) (X : ι → ℕ → ℕ → ℝ) (f) : ∑ i ∈ I, TT k (X i) f = TT k (fun a c => ∑ i ∈ I, X i a c) f := by
  simp only [TT, sum_smul]; /-> ⊢ ∑ i ∈ I, ∑ a ∈ range k, ∑ c ∈ range k, X i a c • (tp (f a)) (f c) = ∑ x ∈ range k, ∑ x_1 ∈ range k, ∑ i ∈ I, X i x x_1 • (tp (f x)) (f x_1) -/ exact sum_comm_cycle.symm
theorem TT_smul (t : ℝ) (k X f) : t • TT k X f = TT k (fun a c => t * X a c) f := by simp only [TT, smul_sum, smul_smul]
theorem TT_add (k X Y f) : TT k X f + TT k Y f = TT k (fun a c => X a c + Y a c) f := by simp only [TT, add_smul, sum_add_distrib]
theorem TT_congr {k X Y f} (h : ∀ a < k, ∀ c < k, X a c = Y a c) : TT k X f = TT k Y f := sumc fun a ha => sumc fun c hc => by rw [h a ha c hc]
theorem TT_lc (k X) (C : ℕ → ℕ → ℝ) (f) : TT k X (fun p => lc k (C p) f) = TT k (fun a c => ∑ p ∈ range k, C p a * ∑ q ∈ range k, X p q * C q c) f := by
  rw [TT]; simp only [tp_lc, TT_smul, TT_sum]; /-> ⊢ TT k (fun a c => ∑ i ∈ range k, ∑ i_1 ∈ range k, X i i_1 * (C i a * C i_1 c)) f = … -/ exact TT_congr fun _ _ _ _ => by ssring
def gB (k : ℕ) : Pf := TT n (GP k) (gf 0)
def gA (k : ℕ) : Pf := lc nq (KW k) fun z => tp (gf 1 z) (gf 1 (zp z))
def fS (e w i : ℕ) : Pf := lc (fn e w i) (fc e w i) fun t => tp (phi (fp e w i t)) (phi (fq e w i t)) + sgn e • tp (phi (fq e w i t)) (phi (fp e w i t))
def ff (e w i : ℕ) : Pf := if i < fns (sb e w) then fS e w i else kr (fgk e w i) • (gB (fgk e w i) + gA (fgk e w i))
theorem KW_if (k z) (x : ℝ) : (if ke k = ze z then KW k z * x else 0) = KW k z * x := by unfold KW; /-> ⊢ (if ke k = ze z then (if ke k = ze z then ∑ i ∈ range 2, kD (gs 1 z) k i * kwd (kix k i) (gw 1 z) else 0) * x else 0) = (if ke k = ze z then ∑ i ∈ range 2, kD (gs 1 z) k i * kwd (kix k i) (gw 1 z) else 0) * x -/ split_ifs <;> simp
theorem sgn_sq {e} (h : e < 2) : sgn e * sgn e = 1 := by interval_cases e <;> norm_num [sgn]
theorem fold_tri (k) (X : ℕ → ℕ → ℝ) : ∑ b ∈ range k, ∑ d ∈ range k, X b d = ∑ b ∈ range k, (X b b + ∑ d ∈ range b, (X b d + X d b)) := by
  induction k with
  | zero => simp
  | succ k ih => rw [sum_range_succ fun b => X b b + _, ← ih]; simp only [sum_range_succ, sum_add_distrib]; ring
structure PFa : Prop where
  o : OF
  k : Ker.Facts
  b : MoB.Facts
  f : Pair.Facts
variable (F : PFa)
include F
theorem zp_lt {z} (h : z < nq) : zp z < nq := (F.f.2.1 z h).1
theorem KW_par {E : Type} [AddCommGroup E] [Module ℝ E] {k} (hk : k < nk) (X : ℕ → ℕ → E) :
    ∑ z ∈ range nq, KW k z • X (zp z) z = sgn (ke k) • ∑ z ∈ range nq, KW k z • X z (zp z) := by
  have Z := F.f.2.1
  --> Z : ∀ z < nq, zp z < nq ∧ zp (zp z) = z ∧ ∀ o < 6, zp (pm 1 o z) = pm 1 o (zp z)
  rw [smul_sum]; symm
  --> ⊢ ∑ x ∈ range nq, sgn (ke k) • KW k x • X x (zp x) = ∑ z ∈ range nq, KW k z • X (zp z) z
  refine sum_nbij' zp zp ?_ ?_ ?_ ?_ ?_ <;> simp +contextual [Z, (F.f.2.2.2.1 k hk _ _).1, smul_smul]
theorem KW_eqv {k σ} (hk : k < nk) (hσ : σ < 6) {X Y : ℕ → ℕ → ℝ} (h : Rl σ 1 nq 1 nq X Y) :
    ∑ z ∈ range nq, KW k z * X z (zp z) = ∑ i ∈ range 2, kD σ k i * ∑ z ∈ range nq, KW (kix k i) z * Y z (zp z) := by
  simp only [mul_sum]; rw [sum_comm]; refine Eq.trans (sumc fun z hz => ?_) (F.o.g.sum F.o.g.cnq hσ _).symm
  --> z : ℕ;  hz : z < nq
  --> ⊢ KW k z * X z (zp z) = ∑ x ∈ range 2, kD σ k x * (KW (kix k x) (pm 1 σ z) * Y (pm 1 σ z) (zp (pm 1 σ z)))
  rw [(F.f.2.2.2.1 k hk z hz).2 σ hσ, (F.f.2.1 z hz).2.2 σ hσ, h z hz _ (zp_lt F hz)]; /-> ⊢ (∑ i ∈ range 2, kD σ k i * KW (kix k i) (pm 1 σ z)) * X z (zp z) = ∑ x ∈ range 2, kD σ k x * (KW (kix k x) (pm 1 σ z) * X z (zp z)) -/ ssring
theorem fl_gA {k} (hk : k < nk) : fl (gA k) = sgn (ke k) • gA k := by
  simp only [gA, lc, map_sum, map_smul, fl_tp]; /-> ⊢ ∑ x ∈ range nq, KW k x • (tp (gf 1 (zp x))) (gf 1 x) = sgn (ke k) • ∑ x ∈ range nq, KW k x • (tp (gf 1 x)) (gf 1 (zp x)) -/ exact KW_par F hk fun a b => tp (gf 1 a) (gf 1 b)
theorem fl_gB {k} (hk : k < nk) : fl (gB k) = sgn (ke k) • gB k := by
  rw [gB, TT_smul]; simp only [TT, map_sum, map_smul, fl_tp]; rw [sum_comm]; /-> ⊢ ∑ y ∈ range n, ∑ x ∈ range n, GP k x y • (tp (gf 0 y)) (gf 0 x) = ∑ x ∈ range n, ∑ x_1 ∈ range n, (sgn (ke k) * GP k x x_1) • (tp (gf 0 x)) (gf 0 x_1) -/ exact sumc fun a ha => sumc fun c hc => by rw [(F.f.2.2.1 k hk a ha c hc).1]
theorem look {X : ℕ → ℕ → ℕ → ℝ} {T : ℕ → ℕ → ℝ} (hT : ∀ t, bta t < n → btb t < n → ∀ k < nk, T t k = X k (bta t) (btb t))
    {k} (hk : k < nk) (e : ∀ σ < 6, ∀ a < n, ∀ c < n, X k a c = ∑ i ∈ range 2, kD σ k i * X (kix k i) (pm 0 σ a) (pm 0 σ c)) (p : ∀ a c, X k a c = sgn (ke k) * X k c a)
    {a c} (ha : a < n) (hc : c < n) : (if bta (bid a c) = pm 0 (bsg a c) a ∧ btb (bid a c) = pm 0 (bsg a c) c then 1 else sgn (ke k)) * ∑ i ∈ range 2, kD (bsg a c) k i * T (bid a c) (kix k i) = X k a c := by
  have l := bt_lt F.o.g F.b ha hc
  --> l : bta (bid a c) < n ∧ btb (bid a c) < n
  obtain ⟨o, -, h, -⟩ := F.b.1 a ha c hc
  --> o : bsg a c < 6
  --> h : bta (bid a c) = pm 0 (bsg a c) a ∧ btb (bid a c) = pm 0 (bsg a c) c ∨ bta (bid a c) = pm 0 (bsg a c) c ∧ btb (bid a c) = pm 0 (bsg a c) a
  rw [sumc fun i hi => congrArg (kD _ k i * ·) (hT _ l.1 l.2 _ (F.f.1 k hk i hi))]; split_ifs with q
  --> q : bta (bid a c) = pm 0 (bsg a c) a ∧ btb (bid a c) = pm 0 (bsg a c) c
  --> ⊢ 1 * ∑ i ∈ range 2, kD (bsg a c) k i * X (kix k i) (bta (bid a c)) (btb (bid a c)) = X k a c
  · rw [q.1, q.2, ← e _ o a ha c hc, one_mul]
  --> q : ¬(bta (bid a c) = pm 0 (bsg a c) a ∧ btb (bid a c) = pm 0 (bsg a c) c)
  --> ⊢ sgn (ke k) * ∑ i ∈ range 2, kD (bsg a c) k i * X (kix k i) (bta (bid a c)) (btb (bid a c)) = X k a c
  · rw [(h.resolve_left q).1, (h.resolve_left q).2, ← e _ o c hc a ha, ← p]
omit F in
theorem FF_par {g : Pf} {s : ℝ} (h : fl g = s • g) (u v) : FF (tp u v) g = s * FF (tp v u) g := by rw [← FF_fl, h, fl_tp, map_smul]; /-> ⊢ s • (FF ((tp v) u)) g = s * (FF ((tp v) u)) g -/ rfl
theorem K1_eq {k a c} (hk : k < nk) (ha : a < n) (hc : c < n) : K1 k a c = FF (tp (gf 0 a) (gf 0 c)) (gB k) := by
  have g := F.o.g
  --> g : GF
  refine look F (X := fun k a c => FF (tp (gf 0 a) (gf 0 c)) (gB k)) (T := K1r) (fun t h1 h2 k hk => ?_) hk (fun σ hσ a ha c hc => ?_) (fun _ _ => FF_par (fl_gB F hk) _ _) ha hc
  --> hk✝ : k✝ < nk;  t : ℕ;  h1 : bta t < n;  h2 : btb t < n
  --> ⊢ K1r t k = (FF ((tp (gf 0 (bta t))) (gf 0 (btb t)))) (gB k)
  · simp only [gB, TT_ap, FF_gf]; rw [fold_tri]; refine sumc fun b hb => ?_
    --> b : ℕ;  hb : b < n
    --> ⊢ (GP k b b * bV (bta t) b (btb t) b + ∑ d ∈ range b, GP k b d * if ke k = 0 then VX t b d else VX t d b) = GP k b b * eri cF 0 0 (bta t) b (btb t) b + ∑ d ∈ range b, (GP k b d * eri cF 0 0 (bta t) b (btb t) d + GP k d b * eri cF 0 0 (bta t) d (btb t) b)
    rw [bV_eq g F.b h1 hb h2 hb]; refine congrArg _ (sumc fun d hd => ?_)
    --> d : ℕ;  hd : d < b  ⊢ (GP k b d * …) = … + …
    have hd' := hd.trans hb
    --> hd' : d < n
    rw [(F.f.2.2.1 k hk b hb d hd').1, VX, VX, if_pos hd, if_neg hd.not_gt, bV_eq g F.b h1 hb h2 hd', bV_eq g F.b h1 hd' h2 hb]
    --> ⊢ (GP k b d * if ke k = 0 then eri cF 0 0 (bta t) b (btb t) d + eri cF 0 0 (bta t) d (btb t) b else eri cF 0 0 (bta t) b (btb t) d - eri cF 0 0 (bta t) d (btb t) b) = … + sgn (ke k) * GP k b d * eri cF 0 0 (bta t) d (btb t) b
    have := F.f.2.2.2.2.1 k hk; /-> this : ke k < 2 -/ interval_cases ke k <;> simp [sgn] <;> ring
  --> ha✝ : a✝ < n;  hc✝ : c✝ < n;  σ : ℕ;  hσ : σ < 6
  --> ⊢ … = ∑ i ∈ range 2, kD σ k i * (FF ((tp (gf 0 (pm 0 σ a))) (gf 0 (pm 0 σ c)))) (gB (kix k i))
  · simp only [gB, TT_ap, FF_gf, mul_sum]; rw [← sum_comm_cycle]
    --> ⊢ ∑ x ∈ range n, ∑ x_1 ∈ range n, GP k x x_1 * eri cF 0 0 a x c x_1 = ∑ x ∈ range n, ∑ y ∈ range n, ∑ z ∈ range 2, kD σ k z * (GP (kix k z) x y * eri cF 0 0 (pm 0 σ a) x (pm 0 σ c) y)
    refine ((g.sum g.cn hσ _).trans (sumc fun b hb => (g.sum g.cn hσ _).trans (sumc fun d hd => ?_))).symm
    --> b : ℕ;  hb : b < n;  d : ℕ;  hd : d < n
    --> ⊢ ∑ z ∈ range 2, kD σ k z * (GP (kix k z) (pm 0 σ b) (pm 0 σ d) * eri cF 0 0 (pm 0 σ a) (pm 0 σ b) (pm 0 σ c) (pm 0 σ d)) = GP k b d * eri cF 0 0 a b c d
    rw [(F.f.2.2.1 k hk b hb d hd).2 σ hσ, g.re g.cn g.cn hσ _ ha hb hc hd]; /-> ⊢ ∑ z ∈ range 2, kD σ k z * (GP (kix k z) (pm 0 σ b) (pm 0 σ d) * eri cF 0 0 a b c d) = (∑ i ∈ range 2, kD σ k i * GP (kix k i) (pm 0 σ b) (pm 0 σ d)) * eri cF 0 0 a b c d -/ ssring
theorem K2_eq {k a c} (hk : k < nk) (ha : a < n) (hc : c < n) : K2 k a c = FF (tp (gf 0 a) (gf 0 c)) (gA k) := by
  have g := F.o.g
  --> g : GF
  refine look F (X := fun k a c => FF (tp (gf 0 a) (gf 0 c)) (gA k)) (T := K2r) (fun t h1 h2 k hk => ?_) hk (fun σ hσ a ha c hc => ?_) (fun _ _ => FF_par (fl_gA F hk) _ _) ha hc
  --> hk✝ : k✝ < nk;  t : ℕ;  h1 : bta t < n;  h2 : btb t < n
  --> ⊢ K2r t k = (FF ((tp (gf 0 (bta t))) (gf 0 (btb t)))) (gA k)
  · simp only [gA, lc_r, FF_gf, K2r, KW_if]; refine sumr fun z => congrArg _ ?_; /-> z : ℕ  ⊢ EA t z = eri cF 0 1 (bta t) z (btb t) (zp z) -/ simp [EA, eri, BQ, sum_range_succ]
  --> ha✝ : a✝ < n;  hc✝ : c✝ < n;  σ : ℕ;  hσ : σ < 6
  --> ⊢ … = ∑ i ∈ range 2, kD σ k i * (FF ((tp (gf 0 (pm 0 σ a))) (gf 0 (pm 0 σ c)))) (gA (kix k i))
  · simp only [gA, lc_r, FF_gf]
    --> ⊢ ∑ x ∈ range nq, KW k x * eri cF 0 1 a x c (zp x) = ∑ x ∈ range 2, kD σ k x * ∑ x_1 ∈ range nq, KW (kix k x) x_1 * eri cF 0 1 (pm 0 σ a) x_1 (pm 0 σ c) (zp x_1)
    exact KW_eqv F hk hσ (X := fun y z => eri cF 0 1 a y c z) (Y := fun y z => eri cF 0 1 _ y _ z) fun y hy z hz => g.re g.cn g.cnq hσ _ ha hy hc hz
theorem K3_eq {k a c} (hk : k < nk) (ha : a < n) (hc : c < n) : K3 k a c = ∑ z ∈ range nq, KW k z * (PQ z a * PQ (zp z) c) := by
  refine look F (X := fun k a c => ∑ z ∈ range nq, KW k z * (PQ z a * PQ (zp z) c)) (T := K3r) (fun t h1 h2 k hk => by simp only [K3r, KW_if, EP]) hk (fun σ hσ a ha c hc => ?_) (fun a c => ?_) ha hc
  --> ha✝ : a✝ < n;  hc✝ : c✝ < n;  σ : ℕ;  hσ : σ < 6
  --> ⊢ … = ∑ i ∈ range 2, kD σ k i * ∑ z ∈ range nq, KW (kix k i) z * (PQ z (pm 0 σ a) * PQ (zp z) (pm 0 σ c))
  · exact KW_eqv F hk hσ (X := fun y z => PQ y a * PQ z c) (Y := fun y z => PQ y _ * PQ z _) fun y hy z hz => congrArg₂ _ (PQ_r F.o σ hσ y hy a ha) (PQ_r F.o σ hσ z hz c hc)
  --> ha : a✝ < n;  hc : c✝ < n
  --> ⊢ ∑ z ∈ range nq, KW k z * (PQ z a * PQ (zp z) c) = sgn (ke k) * ∑ z ∈ range nq, KW k z * (PQ z c * PQ (zp z) a)
  · exact Eq.trans (sumr fun z => congrArg _ (mul_comm _ _)) (KW_par F hk fun y z => PQ y c * PQ z a)
theorem FS_eq {k} (hk : k < nk) (p q) : FS k p q = FF (tp (phi p) (phi q)) (gB k + gA k) := by
  rw [FF_comm, phi, phi, tp_lc, TT_ap]; refine sumc fun a ha => ?_
  --> a : ℕ;  ha : a < n
  --> ⊢ bC p a * FS1 k q a = ∑ c ∈ range n, bC p a * bC q c * (FF (gB k + gA k)) ((tp (gf 0 a)) (gf 0 c))
  rw [FS1, mul_sum]; refine sumc fun c hc => ?_
  --> c : ℕ;  hc : c < n
  --> ⊢ bC p a * (K12 k a c * bC q c) = bC p a * bC q c * (FF (gB k + gA k)) ((tp (gf 0 a)) (gf 0 c))
  rw [K12, K1_eq F hk ha hc, K2_eq F hk ha hc, FF_comm (_ + _), map_add]; /-> ⊢ bC p a * (((FF ((tp (gf 0 a)) (gf 0 c))) (gB k) + (FF ((tp (gf 0 a)) (gf 0 c))) (gA k)) * bC q c) = bC p a * bC q c * ((FF ((tp (gf 0 a)) (gf 0 c))) (gB k) + (FF ((tp (gf 0 a)) (gf 0 c))) (gA k)) -/ ring
theorem FG_eq {k l} (hk : k < nk) (hl : l < nk) : FG k l = FF (gB k + gA k) (gB l + gA l) := by
  have g := F.o.g
  --> g : GF
  rw [map_add FF, LinearMap.add_apply, map_add (FF (gA k)), ← add_assoc, FG]; refine congrArg₂ _ (congrArg₂ _ ?_ ?_) ?_
  --> ⊢ ∑ a ∈ range n, ∑ c ∈ range n, GP k a c * K12 l a c = (FF (gB k)) (gB l + gA l)
  · rw [FF_comm, gB.eq_1 k, TT_ap]; /-> ⊢ … = ∑ a ∈ range n, ∑ c ∈ range n, GP k a c * (FF (gB l + gA l)) ((tp (gf 0 a)) (gf 0 c)) -/ exact sumc fun a ha => sumc fun c hc => by rw [K12, K1_eq F hl ha hc, K2_eq F hl ha hc, FF_comm (_ + _), map_add]
  --> ⊢ ∑ a ∈ range n, ∑ c ∈ range n, GP l a c * K2 k a c = (FF (gA k)) (gB l)
  · rw [gB, TT_ap]; /-> ⊢ … = ∑ a ∈ range n, ∑ c ∈ range n, GP l a c * (FF (gA k)) ((tp (gf 0 a)) (gf 0 c)) -/ exact sumc fun a ha => sumc fun c hc => by rw [K2_eq F hk ha hc, FF_comm]
  --> ⊢ ∑ z ∈ range nq, KW k z * ∑ i ∈ range 2, kD (gs 1 z) l i * K4r (gw 1 z) (kix l i) = (FF (gA k)) (gA l)
  · rw [gA, lc_l]; refine sumc fun z hz => congrArg _ ?_
    --> z : ℕ;  hz : z < nq
    --> ⊢ ∑ i ∈ range 2, kD (gs 1 z) l i * K4r (gw 1 z) (kix l i) = (FF ((tp (gf 1 z)) (gf 1 (zp z)))) (gA l)
    obtain ⟨o, r⟩ := g.rep 1 (by norm_num) z hz
    --> o : gs 1 z < 6;  r : gr 1 (gw 1 z) = pm 1 (gs 1 z) z
    simp only [gA, lc_r, FF_gf, K4r, KW_if]
    --> ⊢ ∑ x ∈ range 2, kD (gs 1 z) l x * ∑ x_1 ∈ range nq, KW (kix l x) x_1 * EE (gw 1 z) x_1 = ∑ x ∈ range nq, KW l x * eri cF 1 1 z x (zp z) (zp x)
    refine (KW_eqv F hl o (X := fun x y => eri cF 1 1 z x (zp z) y) (Y := fun x y => eri cF 1 1 (gr 1 (gw 1 z)) x (zp (gr 1 (gw 1 z))) y) fun x hx y hy => ?_).symm
    --> x : ℕ;  hx : x < nq;  y : ℕ;  hy : y < nq
    --> ⊢ (fun x y => eri cF 1 1 (gr 1 (gw 1 z)) x (zp (gr 1 (gw 1 z))) y) (pm 1 (gs 1 z) x) (pm 1 (gs 1 z) y) = (fun x y => eri cF 1 1 z x (zp z) y) x y
    rw [r, (F.f.2.1 z hz).2.2 _ o]; /-> ⊢ (fun x y => eri cF 1 1 (pm 1 (gs 1 z) z) x (pm 1 (gs 1 z) (zp z)) y) (pm 1 (gs 1 z) x) (pm 1 (gs 1 z) y) = … -/ exact g.re g.cnq g.cnq o _ hz hx (zp_lt F hz) hy
theorem JV_eq {p q r s} (hp : p < n) (hq : q < n) (hr : r < n) (hs : s < n) (h : blv p + blv q + blv r + blv s ≤ 4) : JV p q r s = FF (tp (phi p) (phi r)) (tp (phi q) (phi s)) := by
  have e : JU = bU3 := by ext P r s; /-> hr : r✝ < n;  hs : s✝ < n;  h : blv p + blv q + blv r✝ + blv s✝ ≤ 4;  P : ℕ  ⊢ JU P r s = bU3 P r s -/ simp +contextual [JU, JT]
  refine Eq.trans (b := bJ r s p q) ?_ ?_
  --> ⊢ JV p q r s = bJ r s p q
  · rw [JV, e]; split_ifs with c
    --> c : blv p + blv q ≤ 2  ⊢ bU3 (bpi p q) (max r s) (min r s) = bJ r s p q
    · rw [bU3_eq F.o.g F.b hp hq (by omega) (by omega) c (by simp [bneed]), maxmin (bJ_r p q), bJ_s]
    --> c : ¬blv p + blv q ≤ 2  ⊢ bU3 (bpi r s) (max p q) (min p q) = bJ r s p q
    · rw [bU3_eq F.o.g F.b hr hs (by omega) (by omega) (by omega) (by simp [bneed]), maxmin (bJ_r r s)]
  --> ⊢ bJ r s p q = (FF ((tp (phi p)) (phi r))) ((tp (phi q)) (phi s))
  simp only [phi, tp_lc]; rw [FF_comm, TT_ap]; simp only [FF_comm (TT _ _ _), TT_ap, FF_gf, bJ, bil, mul_sum, sum_mul]
  --> ⊢ ∑ x ∈ range n, ∑ x_1 ∈ range n, ∑ x_2 ∈ range n, ∑ i ∈ range n, bC p x * (bC r x_2 * eri cF 0 0 x x_1 x_2 i * bC s i) * bC q x_1 = ∑ x ∈ range n, ∑ x_1 ∈ range n, ∑ x_2 ∈ range n, ∑ i ∈ range n, bC p x * bC r x_1 * (bC q x_2 * bC s i * eri cF 0 0 x x_2 x_1 i)
  refine sumr fun a => ?_; rw [sum_comm]; /-> a : ℕ  ⊢ ∑ y ∈ range n, ∑ x ∈ range n, ∑ i ∈ range n, bC p a * (bC r y * eri cF 0 0 a x y i * bC s i) * bC q x = ∑ x ∈ range n, ∑ x_1 ∈ range n, ∑ i ∈ range n, bC p a * bC r x * (bC q x_1 * bC s i * eri cF 0 0 a x_1 x i) -/ sring
theorem fl_ff {e w i} (he : e < 2) (hw : w < 4) (hi : i < fnt (sb e w)) : fl (ff e w i) = sgn e • ff e w i := by
  obtain ⟨-, -, -, a, b, -⟩ := F.f.2.2.2.2.2.1 e he w hw i hi
  --> a : fgk e w i < nk;  b : ke (fgk e w i) = e
  unfold ff; split_ifs
  --> h✝ : i < fns (sb e w)  ⊢ fl (fS e w i) = sgn e • fS e w i
  · simp only [fS, lc, map_sum, smul_sum]; refine sum_congr rfl fun t _ => ?_
    --> t : ℕ;  x✝ : t ∈ range (fn e w i)
    --> ⊢ fl (fc e w i t • ((tp (phi (fp e w i t))) (phi (fq e w i t)) + sgn e • (tp (phi (fq e w i t))) (phi (fp e w i t)))) = sgn e • fc e w i t • ((tp (phi (fp e w i t))) (phi (fq e w i t)) + sgn e • (tp (phi (fq e w i t))) (phi (fp e w i t)))
    rw [map_smul, smul_comm (sgn e), map_add, map_smul, fl_tp, fl_tp, smul_add (sgn e), smul_smul, sgn_sq he, one_smul, add_comm]
  --> h✝ : ¬i < fns (sb e w)
  --> ⊢ fl (kr (fgk e w i) • (gB (fgk e w i) + gA (fgk e w i))) = sgn e • kr (fgk e w i) • (gB (fgk e w i) + gA (fgk e w i))
  · rw [map_smul, map_add, fl_gA F a, fl_gB F a, b]; /-> ⊢ kr (fgk e w i) • (sgn e • gB (fgk e w i) + sgn e • gA (fgk e w i)) = … -/ module
theorem FI_eq {e w i v j} (he : e < 2) (hw : w < 4) (hi : i < fnt (sb e w)) (hv : v < 4) (hj : j < fnt (sb e v)) : FI e w i v j = FF (ff e w i) (ff e v j) := by
  obtain ⟨-, -, -, a, -, A⟩ := F.f.2.2.2.2.2.1 e he w hw i hi
  --> a : fgk e w i < nk
  --> A : ∀ t < fn e w i, fp e w i t < n ∧ fq e w i t < n ∧ blv (fp e w i t) + blv (fq e w i t) ≤ 2
  obtain ⟨-, -, -, b, -, B⟩ := F.f.2.2.2.2.2.1 e he v hv j hj
  --> b : fgk e v j < nk
  --> B : ∀ t < fn e v j, fp e v j t < n ∧ fq e v j t < n ∧ blv (fp e v j t) + blv (fq e v j t) ≤ 2
  have k {g : Pf} (h : fl g = sgn e • g) (w i) : FF (fS e w i) g = ∑ t ∈ range (fn e w i), 2 * fc e w i t * FF (tp (phi (fp e w i t)) (phi (fq e w i t))) g := by
    rw [fS, lc_l]; refine sumr fun t => ?_
    --> t : ℕ
    --> ⊢ fc e w i t * (FF ((tp (phi (fp e w i t))) (phi (fq e w i t)) + sgn e • (tp (phi (fq e w i t))) (phi (fp e w i t)))) g = …
    rw [map_add, LinearMap.add_apply, map_smul, LinearMap.smul_apply, smul_eq_mul, ← FF_par h]; /-> ⊢ fc e w i t * (… + (FF ((tp (phi (fp e w i t))) (phi (fq e w i t)))) g) = 2 * fc e w i t * (FF ((tp (phi (fp e w i t))) (phi (fq e w i t)))) g -/ ring
  have p := fl_ff F he hw hi; have q := fl_ff F he hv hj
  --> p : fl (ff e w i) = sgn e • ff e w i;  q : fl (ff e v j) = sgn e • ff e v j
  unfold FI; unfold ff at p q ⊢; split_ifs at p q ⊢
  --> h✝¹ : i < fns (sb e w);  p : fl (fS e w i) = sgn e • fS e w i;  h✝ : j < fns (sb e v)
  --> q : fl (fS e v j) = sgn e • fS e v j
  --> ⊢ ∑ t ∈ range (fn e w i), 2 * fc e w i t * ∑ u ∈ range (fn e v j), fc e v j u * (JV (fp e w i t) (fp e v j u) (fq e w i t) (fq e v j u) + sgn e * JV (fp e w i t) (fq e v j u) (fq e w i t) (fp e v j u)) = (FF (fS e w i)) (fS e v j)
  · rw [k q]; refine sumc fun t ht => congrArg _ ?_
    --> t : ℕ;  ht : t < fn e w i  ⊢ … = (FF ((tp (phi (fp e w i t))) (phi (fq e w i t)))) (fS e v j)
    rw [fS, lc_r]; refine sumc fun u hu => congrArg _ ?_
    --> u : ℕ;  hu : u < fn e v j
    --> ⊢ … + … = … ((tp (phi (fp e v j u))) (phi (fq e v j u)) + sgn e • (tp (phi (fq e v j u))) (phi (fp e v j u)))
    obtain ⟨a1, a2, a3⟩ := A t ht; obtain ⟨b1, b2, b3⟩ := B u hu
    --> a1 : fp e w i t < n;  a2 : fq e w i t < n;  a3 : blv (fp e w i t) + blv (fq e w i t) ≤ 2
    --> b1 : fp e v j u < n;  b2 : fq e v j u < n;  b3 : blv (fp e v j u) + blv (fq e v j u) ≤ 2
    rw [JV_eq F a1 b1 a2 b2 (by omega), JV_eq F a1 b2 a2 b1 (by omega), map_add, map_smul, smul_eq_mul]
  --> h✝¹ : i < fns (sb e w);  p : fl (fS e w i) = sgn e • fS e w i;  h✝ : ¬j < fns (sb e v)
  --> q : fl (kr (fgk e v j) • (gB (fgk e v j) + gA (fgk e v j))) = sgn e • kr (fgk e v j) • (gB (fgk e v j) + gA (fgk e v j))
  --> ⊢ FSg e w i (fgk e v j) = (FF (fS e w i)) (kr (fgk e v j) • (gB (fgk e v j) + gA (fgk e v j)))
  · rw [k q]; /-> ⊢ FSg e w i (fgk e v j) = ∑ t ∈ range (fn e w i), 2 * fc e w i t * (FF ((tp (phi (fp e w i t))) (phi (fq e w i t)))) … -/ simp only [FSg, FS_eq F b, map_smul, smul_eq_mul]
  --> h✝¹ : ¬i < fns (sb e w)
  --> p : fl (kr (fgk e w i) • (gB (fgk e w i) + gA (fgk e w i))) = sgn e • kr (fgk e w i) • (gB (fgk e w i) + gA (fgk e w i))
  --> h✝ : j < fns (sb e v);  q : fl (fS e v j) = sgn e • fS e v j
  --> ⊢ FSg e v j (fgk e w i) = (FF (kr (fgk e w i) • (gB (fgk e w i) + gA (fgk e w i)))) (fS e v j)
  · rw [FF_comm, k p]; /-> ⊢ FSg e v j (fgk e w i) = ∑ t ∈ range (fn e v j), 2 * fc e v j t * (FF ((tp (phi (fp e v j t))) (phi (fq e v j t)))) … -/ simp only [FSg, FS_eq F a, map_smul, smul_eq_mul]
  --> h✝¹ : ¬i < fns (sb e w)
  --> p : fl (kr (fgk e w i) • (gB (fgk e w i) + gA (fgk e w i))) = sgn e • kr (fgk e w i) • (gB (fgk e w i) + gA (fgk e w i))
  --> h✝ : ¬j < fns (sb e v)
  --> q : fl (kr (fgk e v j) • (gB (fgk e v j) + gA (fgk e v j))) = sgn e • kr (fgk e v j) • (gB (fgk e v j) + gA (fgk e v j))
  --> ⊢ kr (fgk e v j) * (kr (fgk e w i) * FG (fgk e w i) (fgk e v j)) = (FF (kr (fgk e w i) • (gB (fgk e w i) + gA (fgk e w i)))) (kr (fgk e v j) • (gB (fgk e v j) + gA (fgk e v j)))
  · simp only [FG_eq F a b, map_smul, smul_eq_mul, LinearMap.smul_apply]
theorem two_body {ψ} (S : St ψ) (W : ℕ → ℕ → ℕ → ℝ) (hW : ∀ b < 6, psd (fns b) fun i j => W0 b i j - W b i j) :
    ∑ e ∈ range 2, ∑ w ∈ range 4, (2 - sgn e) * (∑ i ∈ range (fns (sb e w)), ∑ j ∈ range (fns (sb e w)), W (sb e w) i j * S.D (fS e w i) (fS e w j) +
      ∑ i ∈ range (fng (sb e w)), ∑ j ∈ range (fns (sb e w)), (if foj (sb e w) i = j then 2 else 0) * S.D (ff e w (fns (sb e w) + i)) (fS e w j)) ≤
    ∑ i : Fin 10, ∑ j ∈ Iio i, ∫ x, Vs (x i) (x j) * ψ x ^ 2 := by
  refine le_of_eq_of_le ?_ (S.lift2 (wVs 0 1) (range 2 ×ˢ range 4) (·.1) (fun p => fnt (sb p.1 p.2)) (fun p => fns (sb p.1 p.2))
    (fun p i j => if i < fns (sb p.1 p.2) then W (sb p.1 p.2) i j else 2 * FY (sb p.1 p.2) j i) (fun p => ff p.1 p.2)
    (fun p hp a ha => by simp only [mem_product, mem_range] at hp; exact fl_ff F hp.1 hp.2 ha) fun u => ?_)
  --> ⊢ … = ∑ e ∈ range 2 ×ˢ range 4, (2 - sn e.1) * ∑ a ∈ range (fnt (sb e.1 e.2)), ∑ b ∈ range (fns (sb e.1 e.2)), (if a < fns (sb e.1 e.2) then W (sb e.1 e.2) a b else 2 * FY (sb e.1 e.2) b a) * (S.D (ff e.1 e.2 a)) (ff e.1 e.2 b)
  · rw [sum_product]; refine sumr fun e => sumr fun w => congrArg₂ _ rfl ?_
    --> e w : ℕ
    --> ⊢ … + … = ∑ a ∈ range (fnt (sb (e, w).1 (e, w).2)), ∑ b ∈ range (fns (sb (e, w).1 (e, w).2)), (if a < fns (sb (e, w).1 (e, w).2) then W (sb (e, w).1 (e, w).2) a b else 2 * FY (sb (e, w).1 (e, w).2) b a) * (S.D (ff (e, w).1 (e, w).2 a)) (ff (e, w).1 (e, w).2 b)
    simp only [fnt, sum_range_add]; refine congrArg₂ _ ?_ ?_ <;> refine sumc fun i hi => sumc fun j hj => ?_
    --> i : ℕ;  hi : i < fns (sb e w);  j : ℕ;  hj : j < fns (sb e w)
    --> ⊢ … = (if i < fns (sb e w) then W (sb e w) i j else 2 * FY (sb e w) j i) * (S.D (ff e w i)) (ff e w j)
    · simp [ff, hi, hj]
    --> i : ℕ;  hi : i < fng (sb e w);  j : ℕ;  hj : j < fns (sb e w)
    --> ⊢ … = (if fns (sb e w) + i < fns (sb e w) then W (sb e w) (fns (sb e w) + i) j else 2 * FY (sb e w) j (fns (sb e w) + i)) * (S.D (ff e w (fns (sb e w) + i))) (ff e w j)
    · simp [ff.eq_1 e w j, hi, hj, FY, fnt]
  --> u : Pf
  --> ⊢ ∑ e ∈ range 2 ×ˢ range 4, ∑ a ∈ range (fnt (sb e.1 e.2)), ∑ b ∈ range (fns (sb e.1 e.2)), (if a < fns (sb e.1 e.2) then W (sb e.1 e.2) a b else 2 * FY (sb e.1 e.2) b a) * ((pint u) (ff e.1 e.2 a) * (pint u) (ff e.1 e.2 b)) ≤ ∫ (y : Config 2), Vs (y 0) (y 1) * u.f y ^ 2
  let y (e w i) := pint u (ff e w i)
  let x (e w) := vm (fns (sb e w)) (y e w) (FY (sb e w))
  obtain ⟨G, hG⟩ : ∃ G : ℕ → Pf, ∀ e, G e = ∑ w ∈ range 4, lc (fnt (sb e w)) (x e w) (ff e w) := ⟨_, fun _ => rfl⟩
  have par (e) (he : e < 2) : fl (G e) = sgn e • G e := by
    simp only [hG, lc, map_sum, smul_sum]; /-> ⊢ ∑ x_1 ∈ range 4, ∑ x_2 ∈ range (fnt (sb e x_1)), fl (x e x_1 x_2 • ff e x_1 x_2) = ∑ x_1 ∈ range 4, ∑ x_2 ∈ range (fnt (sb e x_1)), sgn e • x e x_1 x_2 • ff e x_1 x_2 -/ exact sumc fun w hw => sumc fun i hi => by rw [map_smul, fl_ff F he hw hi, smul_comm]
  have z := FF_fl (G 0) (G 1)
  --> z : (FF (fl (G 0))) (fl (G 1)) = (FF (G 0)) (G 1)
  rw [par 0 two_pos, par 1 one_lt_two] at z; simp only [map_smul, LinearMap.smul_apply, smul_eq_mul, sgn, Nat.cast_zero, Nat.cast_one] at z
  --> z : (1 - 2 * 1) * ((1 - 2 * 0) * (FF (G 0)) (G 1)) = (FF (G 0)) (G 1)
  have main := FF_le F.k u (G 0 + G 1)
  --> main : 2 * (pint u) (G 0 + G 1) ≤ (∫ (y : Config 2), Vs (y 0) (y 1) * u.f y ^ 2) + (FF (G 0 + G 1)) (G 0 + G 1)
  simp only [map_add, LinearMap.add_apply, FF_comm (G 1) (G 0)] at main
  --> main : 2 * ((pint u) (G 0) + (pint u) (G 1)) ≤ … + ((FF (G 0)) (G 0) + (FF (G 0)) (G 1) + ((FF (G 0)) (G 1) + (FF (G 1)) (G 1)))
  rw [sum_product]; refine (suml (g := fun e => 2 * pint u (G e) - FF (G e) (G e)) fun e he => ?_).trans (by simp only [sum_range_succ, sum_range_zero]; /-> ⊢ 0 + (2 * (pint u) (G 0) - (FF (G 0)) (G 0)) + (2 * (pint u) (G 1) - (FF (G 1)) (G 1)) ≤ … -/ linarith)
  --> e : ℕ;  he : e < 2
  --> ⊢ ∑ y ∈ range 4, ∑ a ∈ range (fnt (sb (e, y).1 (e, y).2)), ∑ b ∈ range (fns (sb (e, y).1 (e, y).2)), (if a < fns (sb (e, y).1 (e, y).2) then W (sb (e, y).1 (e, y).2) a b else 2 * FY (sb (e, y).1 (e, y).2) b a) * ((pint u) (ff (e, y).1 (e, y).2 a) * (pint u) (ff (e, y).1 (e, y).2 b)) ≤ 2 * (pint u) (G e) - (FF (G e)) (G e)
  have I := F.f.2.2.2.2.2.1 e he
  --> I : ∀ w < 4, ∀ i < fnt (sb e w), foff e w + i < fsz e ∧ fwo e (foff e w + i) = w ∧ fio e (foff e w + i) = i ∧ fgk e w i < nk ∧ ke (fgk e w i) = e ∧ ∀ t < fn e w i, fp e w i t < n ∧ fq e w i t < n ∧ blv (fp e w i t) + blv (fq e w i t) ≤ 2
  have a : FF (G e) (G e) ≤ ∑ w ∈ range 4, bil (fnt (sb e w)) (fnt (sb e w)) (Fd (sb e w)) (x e w) (x e w) := by
    refine sub_nonneg.1 ((psd_reindex (F.f.2.2.2.2.2.2.1 e he) ((range 4).sigma fun w => range (fnt (sb e w))) (fun p => foff e p.1 + p.2)
      (fun p hp => by simp only [mem_sigma, mem_range] at hp; exact (I _ hp.1 _ hp.2).1) fun p => x e p.1 p.2).trans_eq ?_)
    rw [hG, map_sum FF, LinearMap.sum_apply, ← sum_sub_distrib]; simp only [sum_sigma]; refine sumc fun w hw => ?_
    --> w : ℕ;  hw : w < 4  ⊢ (long)
    rw [sum_comm, map_sum, ← one_mul (bil _ _ _ _ _), ← sum_pick hw 1 fun v => bil (fnt (sb e w)) (fnt (sb e v)) (Fd (sb e w)) (x e w) (x e v), ← sum_sub_distrib]
    refine sumc fun v hv => ?_
    --> v : ℕ;  hv : v < 4  ⊢ (long)
    rw [← bil_form FF (A := fun i j => FI e w i v j) (n := fnt (sb e w)) (m := fnt (sb e v)) (g := ff e w) (g' := ff e v) fun i hi j hj => FI_eq F he hw hi hv hj, ← bil_mul, ← bil_sub]; refine sumc fun i hi => sumc fun j hj => ?_
    --> i : ℕ;  hi : i < fnt (sb e w);  j : ℕ;  hj : j < fnt (sb e v)
    --> ⊢ x e w i * ((if fwo e (foff e w + i) = fwo e (foff e v + j) then Fd (sb e (fwo e (foff e w + i))) (fio e (foff e w + i)) (fio e (foff e v + j)) else 0) - FI e (fwo e (foff e w + i)) (fio e (foff e w + i)) (fwo e (foff e v + j)) (fio e (foff e v + j))) * x e v j = x e w i * (fun i j => (if w = v then 1 else 0) * Fd (sb e w) i j - FI e w i v j) i j * x e v j
    simp only [(I w hw i hi).2.1, (I w hw i hi).2.2.1, (I v hv j hj).2.1, (I v hv j hj).2.2.1, ite_mul, one_mul, zero_mul]
  refine le_trans ?_ (sub_le_sub_left a _)
  --> ⊢ … ≤ 2 * (pint u) (G e) - ∑ w ∈ range 4, bil (fnt (sb e w)) (fnt (sb e w)) (Fd (sb e w)) (x e w) (x e w)
  rw [hG, map_sum, mul_sum, ← sum_sub_distrib]; refine suml fun w hw => ?_
  --> w : ℕ;  hw : w < 4
  --> ⊢ ∑ a ∈ range (fnt (sb (e, w).1 (e, w).2)), ∑ b ∈ range (fns (sb (e, w).1 (e, w).2)), (if a < fns (sb (e, w).1 (e, w).2) then W (sb (e, w).1 (e, w).2) a b else 2 * FY (sb (e, w).1 (e, w).2) b a) * ((pint u) (ff (e, w).1 (e, w).2 a) * (pint u) (ff (e, w).1 (e, w).2 b)) ≤ 2 * (pint u) (lc (fnt (sb e w)) (x e w) (ff e w)) - …
  have h := psd_bil (hW (sb e w) (by unfold sb; omega)) (y e w)
  --> h : 0 ≤ bil (fns (sb e w)) (fns (sb e w)) (fun i j => W0 (sb e w) i j - W (sb e w) i j) (y e w) (y e w)
  have l : pint u (lc (fnt (sb e w)) (x e w) (ff e w)) = dot (fnt (sb e w)) (x e w) (y e w) := by simp [lc, dot, y]
  rw [l]; simp only [x, show ∀ i, pint u (ff e w i) = y e w i from fun _ => rfl]
  --> ⊢ ∑ x ∈ range (fnt (sb e w)), ∑ x_1 ∈ range (fns (sb e w)), (if x < fns (sb e w) then W (sb e w) x x_1 else 2 * FY (sb e w) x_1 x) * (y e w x * y e w x_1) ≤ 2 * dot (fnt (sb e w)) (vm (fns (sb e w)) (y e w) (FY (sb e w))) (y e w) - bil (fnt (sb e w)) (fnt (sb e w)) (Fd (sb e w)) (vm (fns (sb e w)) (y e w) (FY (sb e w))) (vm (fns (sb e w)) (y e w) (FY (sb e w)))
  generalize y e w = Y at h; generalize sb e w = b at h
  --> Y : ℕ → ℝ;  b : ℕ;  h : 0 ≤ bil (fns b) (fns b) (fun i j => W0 b i j - W b i j) Y Y
  --> ⊢ ∑ x ∈ range (fnt b), ∑ x_1 ∈ range (fns b), (if x < fns b then W b x x_1 else 2 * FY b x_1 x) * (Y x * Y x_1) ≤ 2 * dot (fnt b) (vm (fns b) Y (FY b)) Y - bil (fnt b) (fnt b) (Fd b) (vm (fns b) Y (FY b)) (vm (fns b) Y (FY b))
  have hz : ∀ j < fns b, ∀ i < fnt b, FZ b j i = ∑ k ∈ range (fnt b), FY b j k * Fd b i k := fun j hj i hi => if_pos ⟨hj, hi⟩
  unfold W0 at h; rw [bil_sub, bil_sub, bil_mul, bil_congr (A := fun i j => FQ b _ _) (A' := fun i j => ∑ k ∈ range (fnt b), FY b i k * FZ b j k) fun i hi j hj => by
    --> h : 0 ≤ 2 * bil (fns b) (fns b) (FY b) Y Y - bil (fns b) (fns b) (fun i j => FQ b (max i j) (min i j)) Y Y - bil (fns b) (fns b) (W b) Y Y
    --> i : ℕ;  hi : i < fns b;  j : ℕ;  hj : j < fns b
    --> ⊢ FQ b (max i j) (min i j) = ∑ k ∈ range (fnt b), FY b i k * FZ b j k
    rcases le_total i j with c | c <;> simp [FQ, c, hi, hj]
    --> c : i ≤ j  ⊢ ∑ x ∈ range (fnt b), FY b j x * FZ b i x = ∑ k ∈ range (fnt b), FY b i k * FZ b j k
    exact sand_symm hz (fun a b => by simp only [Fd, max_comm, min_comm]) hj hi, sand hz] at h
  --> h : 0 ≤ 2 * bil (fns b) (fns b) (FY b) Y Y - bil (fnt b) (fnt b) (Fd b) (vm (fns b) Y (FY b)) (vm (fns b) Y (FY b)) - bil (fns b) (fns b) (W b) Y Y
  suffices s : ∑ a ∈ range (fnt b), ∑ j ∈ range (fns b), (if a < fns b then W b a j else 2 * FY b j a) * (Y a * Y j) + 2 * bil (fns b) (fns b) (FY b) Y Y =
    bil (fns b) (fns b) (W b) Y Y + 2 * bil (fns b) (fnt b) (FY b) Y Y by rw [← bil_vm]; /-> s : ∑ a ∈ range (fnt b), ∑ j ∈ range (fns b), (if a < fns b then W b a j else 2 * FY b j a) * (Y a * Y j) + 2 * bil (fns b) (fns b) (FY b) Y Y = bil (fns b) (fns b) (W b) Y Y + 2 * bil (fns b) (fnt b) (FY b) Y Y  ⊢ … ≤ 2 * bil (fns b) (fnt b) (FY b) Y Y - … -/ linarith
  rw [← bil_tr (FY b), ← bil_tr (FY b)]; simp only [bil, fnt, sum_range_add, mul_add, add_assoc]
  refine congrArg₂ _ (sumc fun i hi => by simp only [hi, if_true]; sring) ?_
  --> ⊢ ∑ x ∈ range (fng b), ∑ j ∈ range (fns b), (if fns b + x < fns b then W b (fns b + x) j else 2 * FY b j (fns b + x)) * (Y (fns b + x) * Y j) + 2 * ∑ x ∈ range (fns b), ∑ x_1 ∈ range (fns b), Y x * FY b x_1 x * Y x_1 = 2 * ∑ x ∈ range (fns b), ∑ x_1 ∈ range (fns b), Y x * FY b x_1 x * Y x_1 + 2 * ∑ x ∈ range (fng b), ∑ x_1 ∈ range (fns b), Y (fns b + x) * FY b x_1 (fns b + x) * Y x_1
  rw [add_comm]; refine congrArg _ ?_; simp only [add_lt_iff_neg_left, Nat.not_lt_zero, if_false]; /-> ⊢ ∑ x ∈ range (fng b), ∑ x_1 ∈ range (fns b), 2 * FY b x_1 (fns b + x) * (Y (fns b + x) * Y x_1) = … -/ ssring

end H4
end
end

-- Module Tail
def Tail.Facts : Prop :=
  (∀ «o» : ℕ, «o» < (6 : ℕ) → (∀ «a» : ℕ, «a» < Numerics.«nq» → (∀ «b» : ℕ, «b» < Numerics.«nq» → ((Numerics.«WW» (Numerics.«pm» (1 : ℕ) «o» «a») (Numerics.«pm» (1 : ℕ) «o» «b»)) = (Numerics.«WW» «a» «b»))))) ∧
  (((0 : ℝ) < (Numerics.«par» (4 : ℕ))) ∧ ((((Numerics.«par» (4 … (the rest restates the numerics in Lean)
section
noncomputable section
namespace H4
open QM Finset Numerics Real MeasureTheory
set_option maxHeartbeats 250000
structure TFa : Prop where
  p : PFa
  g : GF
  f : Tail.Facts
instance : Coe TFa OF := ⟨fun F => F.p.o⟩
def vz (z : ℕ) : Tf := (1 / 2 : ℝ) • (gf 1 z + pz z)
variable (F : TFa)
include F
theorem rzp {σ} (hσ : σ < 6) {t l X Y} (h : Rl σ 1 nq t l X Y) : Rl σ 1 nq t l (fun a b => X (zp a) b) fun a b => Y (zp a) b := fun a ha b hb => by
  --> ⊢ (fun a b => Y (zp a) b) (pm 1 σ a) (pm t σ b) = (fun a b => X (zp a) b) a b
  simp only [(F.p.f.2.1 a ha).2.2 σ hσ]; /-> ⊢ Y (pm 1 σ (zp a)) (pm t σ b) = X (zp a) b -/ exact h _ (zp_lt F.p ha) b hb
theorem PPe_r : ∀ σ < 6, Rl σ 1 nq 0 n (PPe) (PPe) := fun σ hσ => Rl.mm F.g F.g.cn hσ (PQ_r F σ hσ) (CC_r F σ hσ).tr
theorem PP_e : ∀ a < nq, ∀ b < n, PP a b = PPe a b := fun a ha b hb => by
  --> ⊢ PP a b = PPe a b
  have h := F.g.rep 1 (by norm_num) a ha
  --> h : gs 1 a < 6 ∧ gr 1 (gw 1 a) = pm 1 (gs 1 a) a
  rw [PP, PPr, h.2]; /-> ⊢ PPe (pm 1 (gs 1 a) a) (pm 0 (gs 1 a) b) = PPe a b -/ exact PPe_r F _ h.1 a ha b hb
theorem PP_r : ∀ σ < 6, Rl σ 1 nq 0 n (PP) (PP) := fun σ hσ => Rl.congr F.g.cnq F.g.cn hσ (PP_e F) (PP_e F) (PPe_r F σ hσ)
theorem UVe_r : ∀ σ < 6, Rl σ 1 nq 0 n (UVe) (UVe) := fun σ hσ => ((SQ_r F σ hσ).mono le_rfl F.g.cn.le).op (· + ·) (Rl.mm F.g F.g.cn hσ (PP_r F σ hσ) ((S1_r F σ hσ).mono F.g.cn.le F.g.cn.le))
theorem UV_e : ∀ a < nq, ∀ b < n, UV a b = UVe a b := …  -- left out, as it's much like another proof
theorem UV_r : ∀ σ < 6, Rl σ 1 nq 0 n (UV) (UV) := fun σ hσ => Rl.congr F.g.cnq F.g.cn hσ (UV_e F) (UV_e F) (UVe_r F σ hσ)
theorem SV_eq {a b} (ha : a < nq) (hb : b < nq) : SVe a b = SF (vz a) (vz b) := by
  have p {z} (hz : z < nq) : pz z = lc n (PP z) (gf 0) := lc_lc.trans (lc_congr fun b hb => (PP_e F z hz b hb).symm)
  have q {z} (hz : z < nq) {k} (hk : k < n) : SQ z k = SF (gf 1 z) (gf 0 k) := (SQ_e F z hz k (hk.trans_le F.g.cn.le)).trans (oS_eq ..)
  have x : ∑ k ∈ range n, PP a k * UV b k = SF (pz a) (gf 1 b + pz b) := by
    rw [p ha, lc_l]; refine sumc fun k hk => ?_; rw [UV_e F b hb k hk, UVe, q hb hk, p hb, map_add, lc_r, SF_comm]; /-> k : ℕ;  hk : k < n  ⊢ PP a k * ((SF (gf 0 k)) (gf 1 b) + ∑ k_1 ∈ range n, PP b k_1 * S1 k k_1) = PP a k * ((SF (gf 0 k)) (gf 1 b) + ∑ i ∈ range n, PP b i * (SF (gf 0 k)) (gf 0 i)) -/ simp only [S1, S1e, oS_eq]
  have y : ∑ k ∈ range n, SQ a k * PP b k = SF (gf 1 a) (pz b) := by rw [p hb, lc_r]; /-> ⊢ ∑ k ∈ range n, SQ a k * PP b k = ∑ i ∈ range n, PP b i * (SF (gf 1 a)) (gf 0 i) -/ exact sumc fun k hk => by rw [q ha hk, mul_comm]
  rw [SVe, x, y, oS_eq]; simp only [vz, map_add, map_smul, LinearMap.add_apply, LinearMap.smul_apply, smul_eq_mul]; /-> ⊢ ((SF (gf 1 a)) (gf 1 b) + ((SF (pz a)) (gf 1 b) + (SF (pz a)) (pz b)) + (SF (gf 1 a)) (pz b)) / 4 = 1 / 2 * (1 / 2 * ((SF (gf 1 a)) (gf 1 b) + (SF (pz a)) (gf 1 b)) + 1 / 2 * ((SF (gf 1 a)) (pz b) + (SF (pz a)) (pz b))) -/ ring
theorem SVe_r : ∀ σ < 6, Rl σ 1 nq 1 nq (SVe) (SVe) := fun σ hσ => ((F.g.rS F.g.cnq F.g.cnq hσ).op (· + ·) (Rl.mm F.g F.g.cn hσ (PP_r F σ hσ) (UV_r F σ hσ))).op (fun x y => (x + y) / 4) (Rl.mm F.g F.g.cn hσ ((SQ_r F σ hσ).mono le_rfl F.g.cn.le) (PP_r F σ hσ))
theorem SV_e : ∀ a < nq, ∀ b < nq, SV a b = SVe a b := F.g.half (by norm_num) (SVe_r F) (fun a ha b hb => by rw [SV_eq F ha hb, SV_eq F hb ha, SF_comm])
theorem SV_r : ∀ σ < 6, Rl σ 1 nq 1 nq (SV) (SV) := fun σ hσ => Rl.congr F.g.cnq F.g.cnq hσ (SV_e F) (SV_e F) (SVe_r F σ hσ)
theorem GEe_r : ∀ σ < 6, Rl σ 1 nq 1 nq (GEe) (GEe) := fun σ hσ => fun a ha b hb => by simp only [GEe, (GG_r F σ hσ) a ha b hb, show pm 1 σ a = pm 1 σ b ↔ a = b from ⟨fun h => by rw [← F.g.inv F.g.cnq hσ ha, h, F.g.inv F.g.cnq hσ hb], congrArg _⟩]
theorem GE_r : ∀ σ < 6, Rl σ 1 nq 1 nq (GE) (GE) := GEe_r F
theorem NMe_r : ∀ σ < 6, Rl σ 1 nq 1 nq (NMe) (NMe) := fun σ hσ => Rl.op (· * ·) (F.f.1 σ hσ) (GE_r F σ hσ)
theorem NM_r : ∀ σ < 6, Rl σ 1 nq 1 nq (NM) (NM) := NMe_r F
theorem PZe_r : ∀ σ < 6, Rl σ 0 n 1 nq (PZe) (PZe) := fun σ hσ => (rzp F hσ (PQ_r F σ hσ)).tr
theorem PZ_r : ∀ σ < 6, Rl σ 0 n 1 nq (PZ) (PZ) := PZe_r F
theorem M1e_r : ∀ σ < 6, Rl σ 1 nq 0 n (M1e) (M1e) := fun σ hσ => Rl.mm F.g F.g.cnq hσ (NM_r F σ hσ) (PZ_r F σ hσ)
theorem M1_e : ∀ a < nq, ∀ b < n, M1 a b = M1e a b := …  -- left out, as it's much like another proof
theorem M1_r : ∀ σ < 6, Rl σ 1 nq 0 n (M1) (M1) := fun σ hσ => Rl.congr F.g.cnq F.g.cn hσ (M1_e F) (M1_e F) (M1e_r F σ hσ)
theorem M2e_r : ∀ σ < 6, Rl σ 0 n 0 n (M2e) (M2e) := fun σ hσ => Rl.mm F.g F.g.cnq hσ (PZ_r F σ hσ) (M1_r F σ hσ).tr
theorem M2_e : ∀ a < n, ∀ b < n, M2 a b = M2e a b := fun a ha b hb => by
  --> ⊢ M2 a b = M2e a b
  have h := F.g.rep 0 (by norm_num) a (ha.trans_le F.g.cn.le)
  --> h : gs 0 a < 6 ∧ gr 0 (gw 0 a) = pm 0 (gs 0 a) a
  rw [M2, M2r, h.2]; /-> ⊢ M2e (pm 0 (gs 0 a) a) (pm 0 (gs 0 a) b) = M2e a b -/ exact M2e_r F _ h.1 a ha b hb
theorem M2_r : ∀ σ < 6, Rl σ 0 n 0 n (M2) (M2) := fun σ hσ => Rl.congr F.g.cn F.g.cn hσ (M2_e F) (M2_e F) (M2e_r F σ hσ)
omit F
theorem sum_cut {E : Type} [AddCommMonoid E] {k l} (h : k ≤ l) (f : ℕ → E) : ∑ i ∈ range l, (if i < k then f i else 0) = ∑ i ∈ range k, f i := by
  rw [← sum_filter]; congr 1; ext; simp; omega
theorem sum_cut2 {E : Type} [AddCommMonoid E] {k l} (h : k ≤ l) (f : ℕ → ℕ → E) :
    ∑ i ∈ range l, ∑ j ∈ range l, (if i < k ∧ j < k then f i j else 0) = ∑ i ∈ range k, ∑ j ∈ range k, f i j := by simp [ite_and, sum_cut h]
theorem fS_TT {e w i k} (h : ∀ t < fn e w i, fp e w i t < k ∧ fq e w i t < k) : fS e w i = TT k (FU e w i) phi := by
  unfold FU; rw [← TT_sum]; refine sumc fun t ht => ?_
  --> t : ℕ;  ht : t < fn e w i
  --> ⊢ fc e w i t • (fun t => (tp (phi (fp e w i t))) (phi (fq e w i t)) + sgn e • (tp (phi (fq e w i t))) (phi (fp e w i t))) t = TT k (fun p q => (if fp e w i t = p ∧ fq e w i t = q then fc e w i t else 0) + if fq e w i t = p ∧ fp e w i t = q then fc e w i t * sgn e else 0) phi
  rw [← TT_add]; /-> ⊢ … = TT k (fun p q => if fp e w i t = p ∧ fq e w i t = q then fc e w i t else 0) phi + TT k (fun p q => …) phi -/ simp [TT, ite_and, h t ht, smul_smul]
def tr2 (B : Tf →ₗ[ℝ] Tf →ₗ[ℝ] ℝ) (k) (X : ℕ → ℕ → ℝ) (f : ℕ → Tf) := ∑ a ∈ range k, ∑ b ∈ range k, X a b * B (f a) (f b)
theorem tr2_lc (B k l X) (C : ℕ → ℕ → ℝ) (f) : tr2 B k X (fun p => lc l (C p) f) = tr2 B l (fun a c => ∑ p ∈ range k, C p a * ∑ q ∈ range k, X p q * C q c) f := by
  simp only [tr2, lc_l]; simp only [lc_r, mul_sum, sum_mul]; rw [sum_comm_cycle]; refine sumr fun _ => ?_; rw [sum_comm_cycle]; /-> ⊢ ∑ z ∈ range l, ∑ x ∈ range k, ∑ y ∈ range k, X x y * (C x x✝ * (C y z * (B (f x✝)) (f z))) = ∑ x ∈ range l, ∑ x_1 ∈ range k, ∑ i ∈ range k, C x_1 x✝ * (X x_1 i * C i x) * (B (f x✝)) (f x) -/ sring
theorem St.G_nn {ψ} (S : St ψ) (u) : 0 ≤ S.G u u := S.a1 u u two_pos ▸ real_inner_self_nonneg
def St.d {ψ} (S : St ψ) (p q r s : ℕ) := S.D (tp (phi p) (phi q)) (tp (phi r) (phi s))
def S4 (X : ℕ → ℕ → ℕ → ℕ → ℝ) := ∑ p ∈ range n, ∑ q ∈ range n, ∑ r ∈ range n, ∑ s ∈ range n, X p q r s
theorem S4_sum {ι : Type} (I : Finset ι) (X : ι → ℕ → ℕ → ℕ → ℕ → ℝ) : ∑ i ∈ I, S4 (X i) = S4 fun p q r s => ∑ i ∈ I, X i p q r s := by simp only [S4, sum_comm (s := I)]
theorem St.D_TT {ψ} (S : St ψ) (X Y) : S.D (TT Numerics.n X phi) (TT Numerics.n Y phi) = S4 fun p q r s => X p q * Y r s * S.d p q r s := by
  rw [S.D_comm, TT_ap]; simp only [S.D_comm (TT _ _ _), TT_ap, S4, St.d]; /-> ⊢ ∑ x ∈ range Numerics.n, ∑ x_1 ∈ range Numerics.n, X x x_1 * ∑ a ∈ range Numerics.n, ∑ c ∈ range Numerics.n, Y a c * (S.D ((tp (phi x)) (phi x_1))) ((tp (phi a)) (phi c)) = ∑ p ∈ range Numerics.n, ∑ q ∈ range Numerics.n, ∑ r ∈ range Numerics.n, ∑ s ∈ range Numerics.n, X p q * Y r s * (S.D ((tp (phi p)) (phi q))) ((tp (phi r)) (phi s)) -/ ssring
include F
theorem gram_phi : psd n fun p q => (if p = q then 1 else 0) - SF (phi p) (phi q) := psd_congr F.f.2.2.2.2.2.1 fun p _ q _ => by
  --> ⊢ (if p = q then 1 else 0) - ∑ a ∈ range n, bC p a * SC q a = (if p = q then 1 else 0) - (SF (phi p)) (phi q)
  rw [phi, lc_l]; /-> ⊢ … = (if p = q then 1 else 0) - ∑ i ∈ range n, bC p i * (SF (gf 0 i)) (phi q) -/ simp only [phi, lc_r, SC, Numerics.bS, oS_eq]
theorem tail_le {ψ} (S : St ψ) : tr2 S.G n H1 phi - 4 * ∑ k ∈ range nk, S.D (lc nq (KW k) fun z => tp (qz z) (vz (zp z))) (TT 7 (OM k) phi) -
    2 / par 4 * ∑ k ∈ range nk, ∑ l ∈ range nk, N2 k l * S.D (TT 7 (OM k) phi) (TT 7 (OM l) phi) ≤ ∑ i, ((∫ x, gradSqOf i ψ x) / 2 + ∫ x, U1 (x i) * ψ x ^ 2) := by
  obtain ⟨-, ⟨k0, k1⟩, ⟨w0, -, n7⟩, ho, -⟩ := F.f
  --> k0 : 0 < par 4
  --> k1 : par 4 ^ 2 + 15 * ∑ y ∈ range nq, ∑ z ∈ range nq, NM y z * GE (zp y) (zp z) < par 4
  --> w0 : ∀ k < nk, 0 < kw k;  n7 : 7 ≤ n
  --> ho : psd 49 fun a b => (if a = b then 1 else 0) - ∑ k ∈ range nk, OM k (a / 7) (a % 7) / √(kw k) * (OM k (b / 7) (b % 7) / √(kw k))
  have ge (x) : bil nq nq Numerics.GE x x = bil nq nq GG x x + 0.000000000001 * ∑ i ∈ range nq, x i ^ 2 := by unfold Numerics.GE GEe; /-> ⊢ bil nq nq (fun a b => GG a b + if a = b then 1e-12 else 0) x x = … -/ rw [bil_add, bil_diag, mul_sum]
  have pd (x : ℕ → ℝ) : 0.000000000001 * ∑ i ∈ range nq, x i ^ 2 ≤ bil nq nq Numerics.GE x x := by
    have := one_body F 0 x; simp [AF, bil.eq_1 n] at this; /-> this : 0 ≤ bil nq nq GG x x -/ linarith [ge x]
  obtain ⟨L, hL⟩ := psd_factor (n := nq) (A := Numerics.GE) (fun x => le_trans (by positivity) (pd x)) fun a ha b hb => by
    --> a : ℕ;  ha : a < nq;  b : ℕ;  hb : b < nq  ⊢ GE a b = GE b a
    simp only [Numerics.GE, GEe, GG_e F _ ha _ hb, GG_e F _ hb _ ha, GGe, eq_comm (a := a)]
    --> ⊢ ((oG 1 a 1 b - ∑ k ∈ range m, SX a k * YX b k) / par 3 + ∑ k ∈ range m, SQ a k * YQ b k + if b = a then 1e-12 else 0) = (oG 1 b 1 a - ∑ k ∈ range m, SX b k * YX a k) / par 3 + ∑ k ∈ range m, SQ b k * YQ a k + if b = a then 1e-12 else 0
    rw [oG_comm, sand_symm (YX_e F) Tl_s ha hb, sand_symm (YQ_e F) Ki_s ha hb]
  --> L : ℕ → Fin nq → ℝ;  hL : ∀ i < nq, ∀ j < nq, GE i j = ∑ a, L i a * L j a
  have LL (x y : ℕ → ℝ) (j : ℕ → ℕ) (hj : ∀ z < nq, j z < nq) (M : ℕ → ℕ → ℝ) :
      ∑ α, bil nq nq M (fun z => x z * L (j z) α) (fun z => y z * L (j z) α) = bil nq nq (fun a b => Numerics.GE (j a) (j b) * M a b) x y := by
    simp only [bil, sum_comm (s := univ)]; /-> ⊢ ∑ x_1 ∈ range nq, ∑ y_1 ∈ range nq, ∑ x_2, x x_1 * L (j x_1) x_2 * M x_1 y_1 * (y y_1 * L (j y_1) x_2) = ∑ x_1 ∈ range nq, ∑ x_2 ∈ range nq, x x_1 * (GE (j x_1) (j x_2) * M x_1 x_2) * y x_2 -/ exact sumc fun a ha => sumc fun b hb => by rw [hL _ (hj a ha) _ (hj b hb)]; /-> a : ℕ;  ha : a < nq;  b : ℕ;  hb : b < nq  ⊢ ∑ x_1, x a * L (j a) x_1 * M a b * (y b * L (j b) x_1) = x a * ((∑ a_1, L (j a) a_1 * L (j b) a_1) * M a b) * y b -/ ssring
  have sq1 (x : ℕ → ℝ) : bil nq nq (fun _ _ => 1) x x = (∑ z ∈ range nq, x z) ^ 2 := by simp only [bil, sq, sum_mul_sum, mul_one]
  --> sq1 : ∀ (x : ℕ → ℝ), bil nq nq (fun x x_1 => 1) x x = (∑ z ∈ range nq, x z) ^ 2
  choose X hX using fun z => surj_pd (by norm_num) pd fun y => if y = z then 1 else 0
  --> X : ℕ → ℕ → ℝ;  hX : ∀ (z j : ℕ), j < nq → vm nq (X z) GE j = if j = z then 1 else 0
  obtain ⟨e, he⟩ : ∃ e : Fin nq → Tf, ∀ α, e α = lc nq (fun z => ∑ y ∈ range nq, X z y * L y α) qz := ⟨_, fun _ => rfl⟩
  have hq (z) (hz : z < nq) : qz z = ∑ α, L z α • e α := by
    simp only [he, lc, smul_sum, smul_smul]; rw [sum_comm]; simp only [← sum_smul]
    --> ⊢ qz z = ∑ x ∈ range nq, (∑ i, L z i * ∑ y ∈ range nq, X x y * L y i) • qz x
    rw [sumc (g := fun y => (if z = y then 1 else 0 : ℝ) • qz y) fun y _ => ?_]; /-> ⊢ qz z = ∑ i ∈ range nq, (if z = i then 1 else 0) • qz i -/ simp [hz]
    --> y : ℕ;  x✝ : y < nq
    --> ⊢ (∑ i, L z i * ∑ y_1 ∈ range nq, X y y_1 * L y_1 i) • qz y = (if z = y then 1 else 0) • qz y
    rw [← hX y z hz, vm]; simp only [mul_sum]; rw [sum_comm]; congr 1; /-> ⊢ ∑ y_1 ∈ range nq, ∑ x, L z x * (X y y_1 * L y_1 x) = ∑ i ∈ range nq, X y i * GE i z -/ exact sumc fun i hi => by rw [hL i hi z hz]; /-> i : ℕ;  hi : i < nq  ⊢ ∑ x, L z x * (X y i * L i x) = X y i * ∑ a, L i a * L z a -/ ssring
  have ob (u : Tf) : bil n n HL (fun p => SF (phi p) u) (fun p => SF (phi p) u) + ∑ α, SF (e α) u ^ 2 ≤ AF u := by
    have h := one_body F u (vm nq (fun z => SF (qz z) u) X)
    --> h : (bil n n HL (fun p => (SF (phi p)) u) fun p => (SF (phi p)) u) + 2 * (SF (lc nq (vm nq (fun z => (SF (qz z)) u) X) qz)) u - bil nq nq GG (vm nq (fun z => (SF (qz z)) u) X) (vm nq (fun z => (SF (qz z)) u) X) ≤ AF u
    have k (α) : ∑ y ∈ range nq, vm nq (fun z => SF (qz z) u) X y * L y α = SF (e α) u := by rw [he, lc_l]; simp only [vm, sum_mul]; rw [sum_comm]; /-> ⊢ ∑ y ∈ range nq, ∑ x ∈ range nq, (SF (qz y)) u * X y x * L x α = ∑ x ∈ range nq, ∑ i ∈ range nq, X x i * L i α * (SF (qz x)) u -/ sring
    generalize vm nq (fun z => SF (qz z) u) X = ξ at h k
    --> ξ : ℕ → ℝ;  h : … + 2 * (SF (lc nq ξ qz)) u - bil nq nq GG ξ ξ ≤ AF u
    --> k : ∀ (α : Fin nq), ∑ y ∈ range nq, ξ y * L y α = (SF (e α)) u
    have a := LL ξ ξ (fun z => z) (fun _ h => h) fun _ _ => 1
    --> a : (∑ α, bil nq nq (fun x x_1 => 1) (fun z => ξ z * L z α) fun z => ξ z * L z α) = bil nq nq (fun a b => GE a b * 1) ξ ξ
    simp only [sq1, k, mul_one] at a
    --> a : ∑ x, (SF (e x)) u ^ 2 = bil nq nq (fun a b => GE a b) ξ ξ
    have b : SF (lc nq ξ qz) u = ∑ α, SF (e α) u ^ 2 := by
      rw [lc_l, sumc fun z hz => congrArg (fun t => ξ z * SF t u) (hq z hz)]
      --> ⊢ ∑ i ∈ range nq, ξ i * (SF (∑ α, L i α • e α)) u = ∑ α, (SF (e α)) u ^ 2
      simp only [map_sum, map_smul, LinearMap.sum_apply, LinearMap.smul_apply, smul_eq_mul, mul_sum, ← mul_assoc]; rw [sum_comm]; /-> ⊢ ∑ y, ∑ x ∈ range nq, ξ x * L x y * (SF (e y)) u = ∑ α, (SF (e α)) u ^ 2 -/ simp only [← sum_mul, k, sq]
    have : 0 ≤ ∑ i ∈ range nq, ξ i ^ 2 := by positivity
    linarith [ge ξ]
  have lift (i : Fin 10) : tr2 S.G n HL phi / 5 + (∑ α, S.G (e α) (e α)) / 5 ≤ (∫ x, gradSqOf i ψ x) / 2 + ∫ x, U1 (x i) * ψ x ^ 2 := by
    have := ((S.lift1 i n HL phi).add (.sum univ fun α _ => (Slice.one i).lifts_overlaps S.t.rapid (e α).trial.weight (e α).trial.weight)).le
      (((lifts_gradSq S.t i (Weight.const 1)).div_const 2).add ((Slice.one i).lifts_mean S.t.rapid weightU1)) fun x => by
        --> x : Config 10  ⊢ (long)
        obtain ⟨u, hu⟩ : ∃ u : Tf, ∀ y, ψ ((Slice.one i).put x y) = u.f y := ⟨.mk _ ((Slice.one i).test S.t x).trial, fun _ => rfl⟩
        simp only [hu, ← SF_eq, one_mul]
        --> ⊢ ∑ x ∈ range n, ∑ x_1 ∈ range n, HL x x_1 * ((SF (phi x)) u * (SF (phi x_1)) u) + ∑ x, (SF (e x)) u * (SF (e x)) u ≤ (∫ (y : Space), gradSq (fun y => u.f y) y) / 2 + ∫ (y : Space), U1 y * u.f y ^ 2
        refine le_of_eq_of_le (congrArg₂ _ (by unfold bil; sring) (by sring)) ((ob u).trans_eq ?_)
        --> ⊢ AF u = (∫ (y : Space), gradSq (fun y => u.f y) y) / 2 + ∫ (y : Space), U1 y * u.f y ^ 2
        simp only [AF, KF_self, PF, CF, SF_eq, VF_eq, ← sq, U1, sub_mul, add_mul, sum_mul, mul_assoc]
        --> ⊢ (((∫ (x : Space), gradSq u.f x) / 2 + ∫ (x : Space), Phi x * u.f x ^ 2) + 0.58 * ∫ (x : Space), u.f x ^ 2) - ∑ x ∈ range 5, NZ x * ∫ (x_1 : Space), 1 / ‖x_1 - RN x‖ * u.f x_1 ^ 2 = … + ∫ (y : Space), Phi y * u.f y ^ 2 + 0.58 * u.f y ^ 2 - ∑ x ∈ range 5, NZ x * (1 / ‖y - RN x‖ * u.f y ^ 2)
        rw [integral_sub (by fun_prop) (by fun_prop), integral_add (by fun_prop) (by fun_prop), integral_finsetSum _ fun _ _ => by fun_prop]
        --> ⊢ … = … + (((∫ (a : Space), Phi a * u.f a ^ 2) + ∫ (a : Space), 0.58 * u.f a ^ 2) - ∑ i ∈ range 5, ∫ (a : Space), NZ i * (1 / ‖a - RN i‖ * u.f a ^ 2))
        simp only [integral_const_mul]; /-> ⊢ … = … + (((∫ (a : Space), Phi a * u.f a ^ 2) + 0.58 * ∫ (x : Space), u.f x ^ 2) - ∑ x ∈ range 5, NZ x * ∫ (a : Space), 1 / ‖a - RN x‖ * u.f a ^ 2) -/ ring
    --> this : (∑ a ∈ range n, ∑ b ∈ range n, HL a b * (S.G (phi a)) (phi b)) / 5 + ∑ a, (Slice.one i).rdm ψ (e a).f (e a).f ≤ (∫ (x : Config 10), 1 * gradSqOf i ψ x) / 2 + ∫ (x : Config 10), U1 ((Slice.one i).get x) * ψ x ^ 2
    simp only [rdm1_eq, S.e1, one_mul, ← sum_div] at this; /-> this : … + (∑ i, (S.G (e i)) (e i)) / 5 ≤ (∫ (x : Config 10), gradSqOf i ψ x) / 2 + … -/ exact this
  replace lift := sum_le_sum fun i (_ : i ∈ univ) => lift i
  --> lift : ∑ i, (tr2 S.G n HL phi / 5 + (∑ α, (S.G (e α)) (e α)) / 5) ≤ ∑ i, (… + …)
  simp only [sum_const, card_univ, Fintype.card_fin, nsmul_eq_mul, Nat.cast_ofNat] at lift
  --> lift : 10 * (tr2 S.G n HL phi / 5 + (∑ α, (S.G (e α)) (e α)) / 5) ≤ ∑ i, ((∫ (x : Config 10), gradSqOf i ψ x) / 2 + ∫ (x : Config 10), U1 (x i) * ψ x ^ 2)
  have K0 : 0 ≤ ∑ α, S.G (e α) (e α) := sum_nonneg fun _ _ => S.G_nn _
  have hf (c : ℕ → ℝ) : SF (lc 7 c phi) (lc 7 c phi) ≤ ∑ i ∈ range 7, c i ^ 2 := by
    have : 0 ≤ bil 7 7 (fun p q => (if p = q then 1 else 0) - SF (phi p) (phi q)) c c := psd_reindex (gram_phi F) (range 7) id (fun a ha => (mem_range.1 ha).trans_le n7) c
    rw [bil_sub, bil_diag, bil_form SF fun _ _ _ _ => rfl] at this; /-> this : 0 ≤ ∑ i ∈ range 7, 1 * c i ^ 2 - (SF (lc 7 c phi)) (lc 7 c phi) -/ simpa using this
  obtain ⟨h, hh⟩ : ∃ h : (ℕ → Tf) → Fin nq → ℕ → Tf, ∀ v α k, h v α k = lc nq (fun z => KW k z * L z α) fun z => v (zp z) := ⟨_, fun _ _ _ => rfl⟩
  have hB (B : Tf →ₗ[ℝ] Tf →ₗ[ℝ] ℝ) (v k l) : ∑ α, B (h v α k) (h v α l) = bil nq nq (fun a b => Numerics.GE a b * B (v (zp a)) (v (zp b))) (KW k) (KW l) := by
    rw [← LL _ _ (fun z => z) fun _ h => h]; /-> ⊢ ∑ α, (B (h v α k)) (h v α l) = ∑ α, bil nq nq (fun a b => (B (v (zp a))) (v (zp b))) (fun z => KW k z * L z α) fun z => KW l z * L z α -/ exact sumr fun α => by rw [hh, hh, bil_form B fun _ _ _ _ => rfl]
  have hN (M : ℕ → ℕ → ℝ) : ∑ k ∈ range nk, kw k * bil nq nq (fun a b => Numerics.GE a b * M a b) (KW k) (KW k) = ∑ a ∈ range nq, ∑ b ∈ range nq, NM a b * M a b := by
    simp only [bil, mul_sum]; rw [← sum_comm_cycle]; refine sumr fun a => sumr fun b => ?_
    --> a b : ℕ  ⊢ ∑ z ∈ range nk, kw z * (KW z a * (GE a b * M a b) * KW z b) = NM a b * M a b
    simp only [NM, NMe, WW, KW_if, KV, sum_mul]; refine sumr fun k => ?_
    --> k : ℕ
    --> ⊢ kw k * (KW k a * (GE a b * M a b) * KW k b) = (if ke k = ze b then KW k a * (kw k * KW k b) else 0) * GE a b * M a b
    rw [← mul_assoc (KW k a) (kw k), mul_comm (_ * kw k), KW_if]; /-> ⊢ kw k * (KW k a * (GE a b * M a b) * KW k b) = KW k b * (KW k a * kw k) * GE a b * M a b -/ ring
  have rem (α k) : S.G (h vz α k) (h vz α k) ≤ 1.5 * S.G (h pz α k) (h pz α k) +
      0.75 * (∑ β, S.G (e β) (e β)) * bil nq nq (fun a b => Numerics.GE (zp a) (zp b)) (fun z => KW k z * L z α) fun z => KW k z * L z α := by
    have a : h vz α k = (1 / 2 : ℝ) • h qz α k + h pz α k := by
      simp only [hh, lc, smul_sum, ← sum_add_distrib]; /-> ⊢ ∑ x ∈ range nq, (KW k x * L x α) • vz (zp x) = ∑ x ∈ range nq, ((1 / 2) • (KW k x * L x α) • qz (zp x) + (KW k x * L x α) • pz (zp x)) -/ exact sum_congr rfl fun z _ => by simp only [vz, qz]; /-> z : ℕ;  x✝ : z ∈ range nq  ⊢ (KW k z * L z α) • (1 / 2) • (gf 1 (zp z) + pz (zp z)) = (1 / 2) • (KW k z * L z α) • (gf 1 (zp z) - pz (zp z)) + (KW k z * L z α) • pz (zp z) -/ module
    have b := S.G_nn (h qz α k - h pz α k)
    --> b : 0 ≤ (S.G (h qz α k - h pz α k)) (h qz α k - h pz α k)
    have c := LL (fun z => KW k z * L z α) (fun z => KW k z * L z α) zp (fun _ => zp_lt F.p) fun _ _ => 1
    --> c : (∑ α_1, bil nq nq (fun x x_1 => 1) (fun z => KW k z * L z α * L (zp z) α_1) fun z => KW k z * L z α * L (zp z) α_1) = bil nq nq (fun a b => GE (zp a) (zp b) * 1) (fun z => KW k z * L z α) fun z => KW k z * L z α
    simp only [sq1, mul_one] at c
    --> c : ∑ x, (∑ z ∈ range nq, KW k z * L z α * L (zp z) x) ^ 2 = bil nq nq (fun a b => GE (zp a) (zp b)) (fun z => KW k z * L z α) fun z => KW k z * L z α
    have d : h qz α k = ∑ β, (∑ z ∈ range nq, KW k z * L z α * L (zp z) β) • e β := by
      simp only [sum_smul]; rw [sum_comm, hh]; /-> ⊢ (lc nq (fun z => KW k z * L z α) fun z => qz (zp z)) = ∑ y ∈ range nq, ∑ x, (KW k y * L y α * L (zp y) x) • e x -/ exact sumc fun z hz => by simp only [hq _ (zp_lt F.p hz), smul_sum, smul_smul]
    have cs (t : Fin nq → ℝ) : S.G (∑ β, t β • e β) (∑ β, t β • e β) ≤ (∑ β, t β ^ 2) * ∑ β, S.G (e β) (e β) := by
      simp only [← S.a1 _ _ two_pos, real_inner_self_eq_norm_sq]; simp only [map_sum, map_smul, LinearMap.sum_apply, LinearMap.smul_apply]
      --> ⊢ ‖∑ x, t x • ((an 0) (e x)) (Fock.embed 5 ψ)‖ ^ 2 ≤ (∑ β, t β ^ 2) * ∑ x, ‖((an 0) (e x)) (Fock.embed 5 ψ)‖ ^ 2
      refine (pow_le_pow_left₀ (norm_nonneg _) (norm_sum_le _ _) 2).trans ?_
      --> ⊢ (∑ i, ‖t i • ((an 0) (e i)) (Fock.embed 5 ψ)‖) ^ 2 ≤ …
      simp only [norm_smul]; /-> ⊢ (∑ x, ‖t x‖ * ‖((an 0) (e x)) (Fock.embed 5 ψ)‖) ^ 2 ≤ … -/ exact (sum_mul_sq_le_sq_mul_sq _ _ _).trans_eq (by simp)
    replace cs := cs fun β => ∑ z ∈ range nq, KW k z * L z α * L (zp z) β
    --> cs : (S.G (∑ β, (∑ z ∈ range nq, KW k z * L z α * L (zp z) β) • e β)) (∑ β, (∑ z ∈ range nq, KW k z * L z α * L (zp z) β) • e β) ≤ (∑ β, (∑ z ∈ range nq, KW k z * L z α * L (zp z) β) ^ 2) * ∑ β, (S.G (e β)) (e β)
    rw [← d, c] at cs; rw [a]
    --> cs : (S.G (h qz α k)) (h qz α k) ≤ (bil nq nq (fun a b => GE (zp a) (zp b)) (fun z => KW k z * L z α) fun z => KW k z * L z α) * ∑ β, (S.G (e β)) (e β)
    --> ⊢ (S.G ((1 / 2) • h qz α k + h pz α k)) ((1 / 2) • h qz α k + h pz α k) ≤ …
    simp only [map_add, map_sub, map_smul, LinearMap.add_apply, LinearMap.sub_apply, LinearMap.smul_apply, smul_eq_mul] at b ⊢; /-> b : 0 ≤ (S.G (h qz α k)) (h qz α k) - (S.G (h pz α k)) (h qz α k) - ((S.G (h qz α k)) (h pz α k) - (S.G (h pz α k)) (h pz α k))  ⊢ 1 / 2 * (1 / 2 * (S.G (h qz α k)) (h qz α k) + (S.G (h pz α k)) (h qz α k)) + (1 / 2 * (S.G (h qz α k)) (h pz α k) + (S.G (h pz α k)) (h pz α k)) ≤ … -/ linarith
  have t2 (α) : 0 ≤ par 4 ^ 2 * S.G (e α) (e α) + 2 * par 4 * ∑ k ∈ range nk, S.D (tp (e α) (h vz α k)) (TT 7 (OM k) phi) +
      ∑ k ∈ range nk, ∑ l ∈ range nk, SF (h vz α k) (h vz α l) * S.D (TT 7 (OM k) phi) (TT 7 (OM l) phi) + 20 * ∑ k ∈ range nk, kw k * S.G (h vz α k) (h vz α k) := by
    refine (S.t2 hf (K := nk) (om := fun k a => OM k (a / 7) (a % 7) / √(kw k)) ho (w := fun k => (√(kw k))⁻¹ • TT 7 (OM k) phi) (fun k => by
      --> k : ℕ
      --> ⊢ (√(kw k))⁻¹ • TT 7 (OM k) phi = lc 49 (fun a => OM k (a / 7) (a % 7) / √(kw k)) fun a => (tp (phi (a / 7))) (phi (a % 7))
      rw [TT_smul]; simp only [inv_mul_eq_div]; exact (sum_range_div_mod 7 7 _).symm) (par 4 • e α) fun k => √(kw k) • h vz α k).trans_eq ?_
    --> ⊢ (S.G (par 4 • e α)) (par 4 • e α) + 2 * ∑ k ∈ range nk, (S.D ((√(kw k))⁻¹ • TT 7 (OM k) phi)) ((tp (par 4 • e α)) (√(kw k) • h vz α k)) + ∑ k ∈ range nk, ∑ l ∈ range nk, (SF (√(kw k) • h vz α k)) (√(kw l) • h vz α l) * (S.D ((√(kw k))⁻¹ • TT 7 (OM k) phi)) ((√(kw l))⁻¹ • TT 7 (OM l) phi) + 20 * ∑ k ∈ range nk, (S.G (√(kw k) • h vz α k)) (√(kw k) • h vz α k) = …
    simp only [map_smul, LinearMap.smul_apply, smul_eq_mul, mul_sum]
    refine congrArg₂ _ (congrArg₂ _ (congrArg₂ _ (by ring) (sumc fun k hk => ?_)) (sumc fun k hk => sumc fun l hl => ?_)) (sumc fun k hk => ?_) <;> have := w0 k hk
    --> k : ℕ;  hk : k < nk;  this : 0 < kw k
    --> ⊢ 2 * (√(kw k) * (par 4 * ((√(kw k))⁻¹ * (S.D (TT 7 (OM k) phi)) ((tp (e α)) (h vz α k))))) = 2 * par 4 * …
    · rw [S.D_comm]; /-> ⊢ 2 * (√(kw k) * (par 4 * ((√(kw k))⁻¹ * …))) = 2 * par 4 * (S.D ((tp (e α)) (h vz α k))) (TT 7 (OM k) phi) -/ field_simp
    --> k : ℕ;  hk : k < nk;  l : ℕ;  hl : l < nk;  this : 0 < kw k
    --> ⊢ √(kw l) * (√(kw k) * (SF (h vz α k)) (h vz α l)) * ((√(kw l))⁻¹ * ((√(kw k))⁻¹ * …)) = (SF (h vz α k)) (h vz α l) * (S.D (TT 7 (OM k) phi)) (TT 7 (OM l) phi)
    · have := w0 l hl; /-> this : 0 < kw l -/ field_simp
    --> k : ℕ;  hk : k < nk;  this : 0 < kw k
    --> ⊢ 20 * (√(kw k) * (√(kw k) * (S.G (h vz α k)) (h vz α k))) = 20 * (kw k * (S.G (h vz α k)) (h vz α k))
    · rw [← mul_assoc √_, mul_self_sqrt this.le]
  replace t2 := sum_nonneg fun α (_ : α ∈ univ) => t2 α
  --> t2 : 0 ≤ ∑ i, (par 4 ^ 2 * (S.G (e i)) (e i) + 2 * par 4 * ∑ k ∈ range nk, (S.D ((tp (e i)) (h vz i k))) (TT 7 (OM k) phi) + ∑ k ∈ range nk, ∑ l ∈ range nk, (SF (h vz i k)) (h vz i l) * … + 20 * ∑ k ∈ range nk, kw k * (S.G (h vz i k)) (h vz i k))
  replace rem := suml fun k hk => mul_le_mul_of_nonneg_left (sum_le_sum fun α (_ : α ∈ univ) => rem α k) (w0 k hk).le
  --> rem : ∑ i ∈ range nk, kw i * ∑ i_1, (S.G (h vz i_1 i)) (h vz i_1 i) ≤ ∑ i ∈ range nk, kw i * ∑ i_1, (1.5 * (S.G (h pz i_1 i)) (h pz i_1 i) + (0.75 * ∑ β, (S.G (e β)) (e β)) * bil nq nq (fun a b => GE (zp a) (zp b)) (fun z => KW i z * L z i_1) fun z => KW i z * L z i_1)
  simp only [sum_add_distrib, ← mul_sum, sum_comm (s := (univ : Finset (Fin nq))) (t := range nk), ← sum_mul, hB SF] at t2
  --> t2 : 0 ≤ par 4 ^ 2 * ∑ i, (S.G (e i)) (e i) + 2 * par 4 * ∑ y ∈ range nk, ∑ x, (S.D ((tp (e x)) (h vz x y))) (TT 7 (OM y) phi) + ∑ x ∈ range nk, ∑ x_1 ∈ range nk, bil nq nq (fun a b => GE a b * (SF (vz (zp a))) (vz (zp b))) (KW x) (KW x_1) * (S.D (TT 7 (OM x) phi)) (TT 7 (OM x_1) phi) + 20 * ∑ x ∈ range nk, kw x * ∑ i, (S.G (h vz i x)) (h vz i x)
  simp only [sum_add_distrib, ← mul_sum, hB S.G pz, LL _ _ (fun z => z) fun _ h => h, mul_add, mul_left_comm (kw _), hN] at rem
  --> rem : … ≤ 1.5 * ∑ a ∈ range nq, ∑ b ∈ range nq, NM a b * (S.G (pz (zp a))) (pz (zp b)) + (0.75 * ∑ β, (S.G (e β)) (e β)) * ∑ a ∈ range nq, ∑ b ∈ range nq, NM a b * GE (zp a) (zp b)
  have e1 (k) : ∑ α, S.D (tp (e α) (h vz α k)) (TT 7 (OM k) phi) = S.D (lc nq (KW k) fun z => tp (qz z) (vz (zp z))) (TT 7 (OM k) phi) := by
    rw [← LinearMap.sum_apply, ← map_sum]; congr 2; simp only [hh, lc, map_sum, map_smul]; rw [sum_comm]
    --> ⊢ ∑ y ∈ range nq, ∑ x, (KW k y * L y x) • (tp (e x)) (vz (zp y)) = ∑ x ∈ range nq, KW k x • (tp (qz x)) (vz (zp x))
    exact sumc fun z hz => by simp only [hq z hz, map_sum, map_smul, LinearMap.sum_apply, LinearMap.smul_apply, smul_sum, smul_smul]
  have e2 (k l) : bil nq nq (fun a b => Numerics.GE a b * SF (vz (zp a)) (vz (zp b))) (KW k) (KW l) = N2 k l := sumc fun a ha => by
    --> k l a : ℕ;  ha : a < nq
    --> ⊢ ∑ j ∈ range nq, KW k a * (fun a b => GE a b * (SF (vz (zp a))) (vz (zp b))) a j * KW l j = KW k a * N1 a l
    rw [N1, mul_sum]; /-> ⊢ … = ∑ i ∈ range nq, KW k a * if ke l = ze i then KW l i * GS a i else 0 -/ exact sumc fun b hb => by rw [KW_if, GS, SV_e F _ (zp_lt F.p ha) _ (zp_lt F.p hb), SV_eq F (zp_lt F.p ha) (zp_lt F.p hb)]; /-> b : ℕ;  hb : b < nq  ⊢ KW k a * … a b * KW l b = KW k a * (KW l b * (GE a b * (SF (vz (zp a))) (vz (zp b)))) -/ ring
  have e3 : tr2 S.G n H1 phi = 2 * tr2 S.G n HL phi - 60 / par 4 * ∑ a ∈ range nq, ∑ b ∈ range nq, NM a b * S.G (pz (zp a)) (pz (zp b)) := by
    have b : bt = fun a => lc n (fun p => bC p a) phi := funext fun a => (lc_lc.trans (lc_congr fun b _ => sumr fun p => by
      --> a b : ℕ;  x✝ : b < n;  p : ℕ  ⊢ bC p a * bC p b = ↑(bn2 p) * (bC0 p a * bC0 p b)
      simp only [bC, bnr]; rw [mul_mul_mul_comm, mul_self_sqrt (Nat.cast_nonneg _)])).symm
    have : ∑ a ∈ range nq, ∑ b ∈ range nq, NM a b * S.G (pz (zp a)) (pz (zp b)) = tr2 S.G n M2 bt := (tr2_lc S.G nq n NM (fun z => PQ (zp z)) bt).trans
      (sumc fun a ha => sumc fun b hb => congrArg (· * _) (((M2_e F a ha b hb).trans (sumc fun z hz => congrArg _ (M1_e F z hz b hb))).symm))
    rw [this, b, tr2_lc]; /-> ⊢ tr2 S.G n H1 phi = 2 * tr2 S.G n HL phi - 60 / par 4 * tr2 S.G n (fun a c => ∑ p ∈ range n, bC a p * ∑ q ∈ range n, M2 p q * bC c q) phi -/ simp only [tr2, H1, M3, sub_mul, sum_sub_distrib, mul_assoc, ← mul_sum]
  simp only [e1, e2] at t2
  --> t2 : 0 ≤ par 4 ^ 2 * ∑ i, (S.G (e i)) (e i) + 2 * par 4 * ∑ x ∈ range nk, (S.D (lc nq (KW x) fun z => (tp (qz z)) (vz (zp z)))) (TT 7 (OM x) phi) + ∑ x ∈ range nk, ∑ x_1 ∈ range nk, N2 x x_1 * … + …
  refine le_trans (le_of_mul_le_mul_left ?_ k0) lift
  --> ⊢ par 4 * (… - …) ≤ par 4 * (10 * (tr2 S.G n HL phi / 5 + (∑ α, (S.G (e α)) (e α)) / 5))
  rw [e3]; simp only [mul_sub, ← mul_assoc, mul_div_cancel₀ _ k0.ne']
  --> ⊢ par 4 * 2 * tr2 S.G n HL phi - 60 * ∑ a ∈ range nq, ∑ b ∈ range nq, NM a b * (S.G (pz (zp a))) (pz (zp b)) - par 4 * 4 * … - 2 * … ≤ par 4 * 10 * …
  linarith [mul_le_mul_of_nonneg_right k1.le K0]
theorem energy_le {ψ} (S : St ψ) (W : ℕ → ℕ → ℕ → ℝ) (hW : ∀ b < 6, psd (fns b) fun i j => W0 b i j - W b i j) :
    econ + tr2 S.G n H1 phi + (S4 fun p q r s => (if r < 7 ∧ s < 7 then Numerics.LT p q r s else 0) * S.d p q r s) +
    ∑ e ∈ range 2, ∑ w ∈ range 4, (2 - sgn e) * ∑ i ∈ range (fns (sb e w)), ∑ j ∈ range (fns (sb e w)), W (sb e w) i j * S.D (fS e w i) (fS e w j) ≤ states.energy ψ := by
  obtain ⟨-, -, ⟨-, b0, n7⟩, -, O, -⟩ := F.f
  --> b0 : ∀ p < n, 0 < bn2 p;  n7 : 7 ≤ n
  --> O : ∀ e < 2, ∀ w < 4, ∀ i < fng (sb e w), foj (sb e w) i < fns (sb e w) ∧ ∀ t < fn e w (foj (sb e w) i), fp e w (foj (sb e w) i) t < 7 ∧ fq e w (foj (sb e w) i) t < 7
  have t := two_body F.p S W hW
  --> t : ∑ e ∈ range 2, ∑ w ∈ range 4, (2 - sgn e) * (∑ i ∈ range (fns (sb e w)), ∑ j ∈ range (fns (sb e w)), W (sb e w) i j * (S.D (fS e w i)) (fS e w j) + ∑ i ∈ range (fng (sb e w)), ∑ j ∈ range (fns (sb e w)), (if foj (sb e w) i = j then 2 else 0) * (S.D (ff e w (fns (sb e w) + i))) (fS e w j)) ≤ ∑ i, ∑ j < i, ∫ (x : Config 10), Vs (x i) (x j) * ψ x ^ 2
  simp only [mul_add, sum_add_distrib] at t
  --> t : ∑ x ∈ range 2, ∑ x_1 ∈ range 4, (2 - sgn x) * ∑ i ∈ range (fns (sb x x_1)), ∑ j ∈ range (fns (sb x x_1)), W (sb x x_1) i j * (S.D (fS x x_1 i)) (fS x x_1 j) + ∑ x ∈ range 2, ∑ x_1 ∈ range 4, (2 - sgn x) * ∑ i ∈ range (fng (sb x x_1)), ∑ j ∈ range (fns (sb x x_1)), (if foj (sb x x_1) i = j then 2 else 0) * (S.D (ff x x_1 (fns (sb x x_1) + i))) (fS x x_1 j) ≤ …
  have a : ∑ e ∈ range 2, ∑ w ∈ range 4, (2 - sgn e) * ∑ i ∈ range (fng (sb e w)), ∑ j ∈ range (fns (sb e w)), (if foj (sb e w) i = j then 2 else 0) * S.D (ff e w (fns (sb e w) + i)) (fS e w j) =
      2 * ∑ k ∈ range nk, S.D (gB k + gA k) (TT 7 (OM k) phi) := by
    unfold OM; simp only [← TT_sum, ← TT_smul, map_sum, map_smul, smul_eq_mul]
    --> ⊢ … = 2 * ∑ x ∈ range nk, ∑ x_1 ∈ range 2, ∑ x_2 ∈ range 4, ∑ x_3 ∈ range (fng (sb x_1 x_2)), (if fgk x_1 x_2 (fns (sb x_1 x_2) + x_3) = x then (2 - sgn x_1) * kr x else 0) * (S.D (gB x + gA x)) (TT 7 (FU x_1 x_2 (foj (sb x_1 x_2) x_3)) phi)
    rw [sum_comm (s := range nk), mul_sum]; refine sumc fun e he => ?_
    --> e : ℕ;  he : e < 2
    --> ⊢ … = 2 * ∑ x ∈ range nk, ∑ x_1 ∈ range 4, ∑ x_2 ∈ range (fng (sb e x_1)), (if fgk e x_1 (fns (sb e x_1) + x_2) = x then (2 - sgn e) * kr x else 0) * (S.D (gB x + gA x)) (TT 7 (FU e x_1 (foj (sb e x_1) x_2)) phi)
    rw [sum_comm (s := range nk), mul_sum]; refine sumc fun w hw => ?_
    --> w : ℕ;  hw : w < 4
    --> ⊢ … = 2 * ∑ x ∈ range nk, ∑ x_1 ∈ range (fng (sb e w)), (if fgk e w (fns (sb e w) + x_1) = x then (2 - sgn e) * kr x else 0) * (S.D (gB x + gA x)) (TT 7 (FU e w (foj (sb e w) x_1)) phi)
    rw [sum_comm (s := range nk), mul_sum, mul_sum]; refine sumc fun i hi => ?_
    --> i : ℕ;  hi : i < fng (sb e w)
    --> ⊢ (2 - sgn e) * … = 2 * ∑ x ∈ range nk, (if fgk e w (fns (sb e w) + i) = x then (2 - sgn e) * kr x else 0) * (S.D (gB x + gA x)) (TT 7 (FU e w (foj (sb e w) i)) phi)
    rw [sum_pick (O e he w hw i hi).1, ← fS_TT (O e he w hw i hi).2]
    --> ⊢ (2 - sgn e) * (2 * (S.D (ff e w (fns (sb e w) + i))) (fS e w (foj (sb e w) i))) = 2 * ∑ x ∈ range nk, … * (S.D (gB x + gA x)) (fS e w (foj (sb e w) i))
    simp only [ite_mul, zero_mul, sum_ite_eq, mem_range, (F.p.f.2.2.2.2.2.1 e he w hw _ (Nat.add_lt_add_left hi _)).2.2.2.1, if_true, ff, add_lt_iff_neg_left, Nat.not_lt_zero, if_false,
      map_smul, LinearMap.smul_apply, smul_eq_mul]; /-> ⊢ (2 - sgn e) * (2 * (kr (fgk e w (fns (sb e w) + i)) * (S.D (gB (fgk e w (fns (sb e w) + i)) + gA (fgk e w (fns (sb e w) + i)))) (fS e w (foj (sb e w) i)))) = 2 * ((2 - sgn e) * kr (fgk e w (fns (sb e w) + i)) * (S.D (gB (fgk e w (fns (sb e w) + i)) + gA (fgk e w (fns (sb e w) + i)))) (fS e w (foj (sb e w) i))) -/ ring
  have cut (X) : TT 7 X phi = TT n (fun a b => if a < 7 ∧ b < 7 then X a b else 0) phi := by simp only [TT, ite_smul, zero_smul, sum_cut2 n7]
  have b : (S4 fun p q r s => (if r < 7 ∧ s < 7 then Numerics.LT p q r s else 0) * S.d p q r s) = ∑ k ∈ range nk, S.D (TT n (Numerics.GT k) phi) (TT 7 (OM k) phi) := by
    simp only [cut, S.D_TT, S4_sum, ← sum_mul]; /-> ⊢ … = S4 fun p q r s => (∑ i ∈ range nk, GT i p q * if r < 7 ∧ s < 7 then OM i r s else 0) * S.d p q r s -/ simp [Numerics.LT]
  have c (k) (hk : k < nk) : S.D (TT n (Numerics.GT k) phi) (TT 7 (OM k) phi) = 2 * S.D (gB k + gA k) (TT 7 (OM k) phi) -
      4 * S.D (lc nq (KW k) fun z => tp (qz z) (vz (zp z))) (TT 7 (OM k) phi) - 2 / par 4 * ∑ l ∈ range nk, N2 l k * S.D (TT 7 (OM l) phi) (TT 7 (OM k) phi) := by
    have g1 : TT n (fun p q => gm0 k p q / (bnr p * bnr q)) phi = gB k := by
      refine Eq.trans (sumc fun p hp => sumc fun q hq => ?_) (TT_lc n (gm0 k) bC0 (gf 0))
      --> p : ℕ;  hp : p < n;  q : ℕ;  hq : q < n
      --> ⊢ … p q • (tp (phi p)) (phi q) = gm0 k p q • (tp ((fun p => lc n (bC0 p) (gf 0)) p)) ((fun p => lc n (bC0 p) (gf 0)) q)
      have e (p) : phi p = bnr p • lc n (bC0 p) (gf 0) := by simp only [phi, lc, bC, smul_sum, smul_smul]
      have z (p) (hp : p < n) : 0 < bnr p := sqrt_pos.2 (by exact_mod_cast b0 p hp)
      simp only [e, map_smul, LinearMap.smul_apply, smul_smul]; congr 1; have := z p hp; have := z q hq; /-> this✝ : 0 < bnr p;  this : 0 < bnr q  ⊢ gm0 k p q / (bnr p * bnr q) * (bnr q * bnr p) = gm0 k p q -/ field_simp
    have g2 : TT n (GM k) phi = lc nq (KW k) fun z => tp (pz z) (pz (zp z)) := by
      have b : bt = fun a => lc n (fun p => bC p a) phi := funext fun a => (lc_lc.trans (lc_congr fun b _ => sumr fun p => by
        --> a b : ℕ;  x✝ : b < n;  p : ℕ  ⊢ bC p a * bC p b = ↑(bn2 p) * (bC0 p a * bC0 p b)
        simp only [bC, bnr]; rw [mul_mul_mul_comm, mul_self_sqrt (Nat.cast_nonneg _)])).symm
      refine (TT_lc n (K3 k) (fun a p => bC p a) phi).symm.trans ?_
      --> ⊢ (TT n (K3 k) fun p => lc n (fun p_1 => bC p_1 p) phi) = lc nq (KW k) fun z => (tp (pz z)) (pz (zp z))
      rw [← b, lc]; simp only [pz, tp_lc, TT_smul, TT_sum]; /-> ⊢ TT n (K3 k) bt = TT n (fun a c => ∑ i ∈ range nq, KW k i * (PQ i a * PQ (zp i) c)) bt -/ exact TT_congr fun a ha c hc => K3_eq F.p hk ha hc
    have pr : fl (TT 7 (OM k) phi) = sgn (ke k) • TT 7 (OM k) phi := by
      unfold OM; simp only [← TT_sum, ← TT_smul, map_sum, smul_sum]; refine sumc fun e he => sumc fun w hw => sumc fun i hi => ?_
      --> e : ℕ;  he : e < 2;  w : ℕ;  hw : w < 4;  i : ℕ;  hi : i < fng (sb e w)
      --> ⊢ fl ((if fgk e w (fns (sb e w) + i) = k then (2 - sgn e) * kr k else 0) • TT 7 (FU e w (foj (sb e w) i)) phi) = sgn (ke k) • (if fgk e w (fns (sb e w) + i) = k then (2 - sgn e) * kr k else 0) • TT 7 (FU e w (foj (sb e w) i)) phi
      split_ifs with h
      --> h : fgk e w (fns (sb e w) + i) = k
      --> ⊢ fl (((2 - sgn e) * kr k) • TT 7 (FU e w (foj (sb e w) i)) phi) = sgn (ke k) • ((2 - sgn e) * kr k) • TT 7 (FU e w (foj (sb e w) i)) phi
      · have := fl_ff F.p he hw (Nat.lt_add_right _ (O e he w hw i hi).1)
        --> this : fl (ff e w (foj (sb e w) i)) = sgn e • ff e w (foj (sb e w) i)
        rw [ff, if_pos (O e he w hw i hi).1, fS_TT (O e he w hw i hi).2] at this
        --> this : fl (TT 7 (FU e w (foj (sb e w) i)) phi) = sgn e • TT 7 (FU e w (foj (sb e w) i)) phi
        rw [map_smul, this, smul_comm, ← h, (F.p.f.2.2.2.2.2.1 e he w hw _ (Nat.add_lt_add_left hi _)).2.2.2.2.1]
      --> h : ¬fgk e w (fns (sb e w) + i) = k
      --> ⊢ fl (0 • TT 7 (FU e w (foj (sb e w) i)) phi) = sgn (ke k) • 0 • TT 7 (FU e w (foj (sb e w) i)) phi
      · simp
    have g3 : gA k = TT n (GM k) phi + (lc nq (KW k) fun z => tp (qz z) (vz (zp z))) + sgn (ke k) • fl (lc nq (KW k) fun z => tp (qz z) (vz (zp z))) := by
      simp only [g2, gA, lc, map_sum, map_smul, fl_tp]; rw [← KW_par F.p hk fun a b => tp (vz b) (qz a), ← sum_add_distrib, ← sum_add_distrib]
      --> ⊢ ∑ x ∈ range nq, KW k x • (tp (gf 1 x)) (gf 1 (zp x)) = ∑ x ∈ range nq, (KW k x • (tp (pz x)) (pz (zp x)) + KW k x • (tp (qz x)) (vz (zp x)) + KW k x • (tp (vz x)) (qz (zp x)))
      refine sum_congr rfl fun z _ => ?_
      --> z : ℕ;  x✝ : z ∈ range nq
      --> ⊢ KW k z • (tp (gf 1 z)) (gf 1 (zp z)) = KW k z • (tp (pz z)) (pz (zp z)) + KW k z • (tp (qz z)) (vz (zp z)) + KW k z • (tp (vz z)) (qz (zp z))
      simp only [vz, qz, map_add, map_sub, map_smul, LinearMap.add_apply, LinearMap.sub_apply, LinearMap.smul_apply]; /-> ⊢ … = KW k z • (tp (pz z)) (pz (zp z)) + KW k z • (1 / 2) • ((tp (gf 1 z)) (gf 1 (zp z)) - (tp (pz z)) (gf 1 (zp z)) + ((tp (gf 1 z)) (pz (zp z)) - (tp (pz z)) (pz (zp z)))) + KW k z • ((1 / 2) • ((tp (gf 1 z)) (gf 1 (zp z)) + (tp (pz z)) (gf 1 (zp z))) - (1 / 2) • ((tp (gf 1 z)) (pz (zp z)) + (tp (pz z)) (pz (zp z)))) -/ module
    generalize (lc nq (KW k) fun z => tp (qz z) (vz (zp z))) = Q at g3
    --> Q : Pf;  g3 : gA k = TT n (GM k) phi + Q + sgn (ke k) • fl Q
    --> ⊢ … = … - 4 * (S.D Q) (TT 7 (OM k) phi) - …
    have := S.D_fl (fl Q) (TT 7 (OM k) phi)
    --> this : (S.D (fl (fl Q))) (fl (TT 7 (OM k) phi)) = (S.D (fl Q)) (TT 7 (OM k) phi)
    unfold Numerics.GT; rw [← TT_add, ← TT_smul, ← TT_add, g1, ← cut, ← TT_sum, g3]; rw [fl_fl, pr] at this
    --> this : (S.D Q) (sgn (ke k) • TT 7 (OM k) phi) = (S.D (fl Q)) (TT 7 (OM k) phi)
    --> ⊢ (S.D (2 • (gB k + TT n (GM k) phi) + ∑ i ∈ range nk, TT 7 (fun p q => -2 / par 4 * N2 i k * OM i p q) phi)) (TT 7 (OM k) phi) = 2 * (S.D (gB k + (TT n (GM k) phi + Q + sgn (ke k) • fl Q))) (TT 7 (OM k) phi) - 4 * (S.D Q) (TT 7 (OM k) phi) - …
    simp only [← TT_smul, map_add, map_smul, map_sum, LinearMap.sum_apply, LinearMap.add_apply, LinearMap.smul_apply, smul_eq_mul, mul_assoc, ← mul_sum] at this ⊢
    --> this : sgn (ke k) * (S.D Q) (TT 7 (OM k) phi) = (S.D (fl Q)) (TT 7 (OM k) phi)  ⊢ (long)
    rw [← this, ← mul_assoc (sgn _), sgn_sq (F.p.f.2.2.2.2.1 k hk)]; ring
  rw [b, sumc c]; simp only [sum_sub_distrib, ← mul_sum _ _ (2 : ℝ), ← mul_sum _ _ (4 : ℝ), ← mul_sum _ _ (2 / par 4)]; rw [sum_comm (s := range nk)]
  --> ⊢ econ + tr2 S.G n H1 phi + (2 * ∑ i ∈ range nk, (S.D (gB i + gA i)) (TT 7 (OM i) phi) - 4 * ∑ i ∈ range nk, (S.D (lc nq (KW i) fun z => (tp (qz z)) (vz (zp z)))) (TT 7 (OM i) phi) - 2 / par 4 * ∑ y ∈ range nk, ∑ x ∈ range nk, N2 y x * (S.D (TT 7 (OM y) phi)) (TT 7 (OM x) phi)) + … ≤ states.energy ψ
  linarith [S.split, tail_le F S]

end H4
end
end

-- Module Pat
section
noncomputable section
namespace H4
open QM Finset Numerics Real MeasureTheory
set_option maxHeartbeats 250000
open SpinOrbitals Fock
section
variable {cnt : ℕ → ℕ} (M : SpinOrbitals (· % 2) cnt)
def nn (p : ℕ) : Module.End ℝ Fock := M.c p * M.a p
theorem nn_ap (p u) : nn M p u = M.c p (M.a p u) := rfl
theorem a_nn (p q u) : M.a p (nn M q u) = δ p q • M.a q u + nn M q (M.a p u) := by rw [nn_ap, nn_ap, M.ac, M.aa p q, map_neg, sub_neg_eq_add]
theorem nn_nn (p q u) : nn M p (nn M q u) = δ p q • nn M p u + M.c p (M.c q (M.a q (M.a p u))) := by
  rw [nn_ap, a_nn, map_add, map_smul]; /-> ⊢ δ p q • (M.c p) ((M.a q) u) + (M.c p) ((nn M q) ((M.a p) u)) = … -/ by_cases h : p = q <;> simp [δ, h, nn_ap]
theorem nn_comm (p q u) : nn M p (nn M q u) = nn M q (nn M p u) := by
  by_cases h : p = q; /-> h : p = q -/ rw [h]
  --> h : ¬p = q
  rw [nn_nn, nn_nn, M.cc p q, M.aa q p]; /-> ⊢ δ p q • (nn M p) u + -(M.c q) ((M.c p) (-(M.a p) ((M.a q) u))) = δ q p • (nn M q) u + (M.c q) ((M.c p) ((M.a p) ((M.a q) u))) -/ simp [δ, h, Ne.symm h]
theorem nn_idem (p u) : nn M p (nn M p u) = nn M p u := by
  have : M.a p (M.a p u) = 0 := by linear_combination (norm := module) (1 / 2 : ℝ) • M.aa p p u
  simp [nn_nn, this, δ]
theorem nn_in (p u v) : inner ℝ (nn M p u) v = inner ℝ (M.a p u) (M.a p v) := M.adjoint ..
theorem nn_adj (p u v) : inner ℝ (nn M p u) v = inner ℝ u (nn M p v) := by rw [nn_in, real_inner_comm, ← nn_in, real_inner_comm]
def chain (a : ℕ → Module.End ℝ Fock) : (k : ℕ) → (Fin k → ℕ) → Fock → Fock
  | 0, _, u => u
  | k + 1, L, u => chain a k (Fin.tail L) (a (L 0) u)
theorem chain_in (k) : ∀ (L : Fin k → ℕ), L.Injective → ∀ v u, (∀ i, nn M (L i) v = v) → inner ℝ v u = inner ℝ (chain M.a k L v) (chain M.a k L u) := by
  induction k with
  --> ⊢ ∀ (L : Fin 0 → ℕ), Function.Injective L → ∀ (v u : Fock), (∀ (i : Fin 0), (nn M (L i)) v = v) → inner ℝ v u = inner ℝ (chain M.a 0 L v) (chain M.a 0 L u)
  | zero => intros; /-> L✝ : Fin 0 → ℕ;  a✝¹ : Function.Injective L✝;  v✝ u✝ : Fock;  a✝ : ∀ (i : Fin 0), (nn M (L✝ i)) v✝ = v✝  ⊢ inner ℝ v✝ u✝ = inner ℝ (chain M.a 0 L✝ v✝) (chain M.a 0 L✝ u✝) -/ rfl
  | succ k ih =>
    --> ih : ∀ (L : Fin k → ℕ), Function.Injective L → ∀ (v u : Fock), (∀ (i : Fin k), (nn M (L i)) v = v) → inner ℝ v u = inner ℝ (chain M.a k L v) (chain M.a k L u)
    --> ⊢ ∀ (L : Fin (k + 1) → ℕ), Function.Injective L → ∀ (v u : Fock), (∀ (i : Fin (k + 1)), (nn M (L i)) v = v) → inner ℝ v u = inner ℝ (chain M.a (k + 1) L v) (chain M.a (k + 1) L u)
    intro L I v u h
    --> L : Fin (k + 1) → ℕ;  I : Function.Injective L;  v u : Fock
    --> h : ∀ (i : Fin (k + 1)), (nn M (L i)) v = v
    rw [chain, chain, ← ih (Fin.tail L) (I.comp (Fin.succ_injective _)), ← nn_in, h]
    --> ⊢ ∀ (i : Fin k), (nn M (Fin.tail L i)) ((M.a (L 0)) v) = (M.a (L 0)) v
    intro i; /-> i : Fin k -/ simpa [h, δ, I.eq_iff, (Fin.succ_ne_zero i).symm, Fin.tail] using (a_nn M (L 0) (L i.succ) v).symm
theorem pattern (c5 : ∀ s < 2, cnt s = 5) (J : ℕ) (L : ℕ → ℕ → ℕ) (hL : ∀ j < J, (∀ i < 10, L j i < 12) ∧ ∀ v, (∀ i < 10, nn M (L j i) v = v) → inner ℝ v M.Ψ = 0) (c : ℝ) (X : ℕ → ℕ → ℝ)
    (H : ∀ b : ℕ → ℕ, (∀ p, b p < 2) → (∀ s < 2, ∑ i ∈ range 6, b (2 * i + s) ≤ 5) → (∀ j < J, ∑ i ∈ range 10, b (L j i) < 10) → 0 ≤ c + ∑ p ∈ range 12, ∑ q ∈ range 12, X p q * (b p * b q : ℕ)) :
    0 ≤ c + ∑ p ∈ range 12, ∑ q ∈ range 12, X p q * (δ p q * M.γ p p + M.Γ p q p q) := by
  let E (u : Fock) := c * inner ℝ u u + ∑ p ∈ range 12, ∑ q ∈ range 12, X p q * inner ℝ (nn M p (nn M q u)) u
  suffices h : ∀ k u (b : ℕ → ℕ), (∀ p, b p < 2) → (∀ p < 12, k ≤ p → nn M p u = (b p : ℝ) • u) → (∀ s < 2, M.total s u = (5 : ℝ) • u) →
      (∀ j < J, ∀ v, (∀ i < 10, nn M (L j i) v = v) → inner ℝ v u = 0) → 0 ≤ E u by
    --> h : ∀ (k : ℕ) (u : Fock) (b : ℕ → ℕ), (∀ (p : ℕ), b p < 2) → (∀ p < 12, k ≤ p → (nn M p) u = ↑(b p) • u) → (∀ s < 2, (M.total s) u = 5 • u) → (∀ j < J, ∀ (v : Fock), (∀ i < 10, (nn M (L j i)) v = v) → inner ℝ v u = 0) → 0 ≤ E u
    simpa only [E, M.normal, mul_one, nn_nn, inner_add_left, real_inner_smul_left, nn_in, M.adjoint, γ, Γ] using
      h 12 M.Ψ 0 (by simp) (by omega) (fun s hs => by rw [M.total_Ψ, c5 s hs]; rfl) fun j hj => (hL j hj).2
  intro k; induction k with
  | zero =>
    --> ⊢ ∀ (u : Fock) (b : ℕ → ℕ), (∀ (p : ℕ), b p < 2) → (∀ p < 12, 0 ≤ p → (nn M p) u = ↑(b p) • u) → …
    intro u b b2 e t o
    --> u : Fock;  b : ℕ → ℕ;  b2 : ∀ (p : ℕ), b p < 2;  e : ∀ p < 12, 0 ≤ p → (nn M p) u = ↑(b p) • u
    --> t : ∀ s < 2, (M.total s) u = 5 • u
    --> o : ∀ j < J, ∀ (v : Fock), (∀ i < 10, (nn M (L j i)) v = v) → inner ℝ v u = 0
    have : E u = (c + ∑ p ∈ range 12, ∑ q ∈ range 12, X p q * (b p * b q : ℕ)) * inner ℝ u u := by
      simp only [E, add_mul, sum_mul]; refine congrArg _ (sumc fun p hp => sumc fun q hq => ?_)
      --> p : ℕ;  hp : p < 12;  q : ℕ;  hq : q < 12
      --> ⊢ X p q * inner ℝ ((nn M p) ((nn M q) u)) u = X p q * ↑(b p * b q) * inner ℝ u u
      simp only [e p hp (by omega), e q hq (by omega), map_smul, real_inner_smul_left, Nat.cast_mul]; /-> ⊢ X p q * (↑(b q) * (↑(b p) * inner ℝ u u)) = X p q * (↑(b p) * ↑(b q)) * inner ℝ u u -/ ring
    rw [this]; rcases (real_inner_self_nonneg (x := u)).eq_or_lt with z | z; /-> z : 0 = inner ℝ u u  ⊢ 0 ≤ (c + ∑ p ∈ range 12, ∑ q ∈ range 12, X p q * ↑(b p * b q)) * inner ℝ u u -/ rw [← z, mul_zero]
    --> z : 0 < inner ℝ u u  ⊢ 0 ≤ (c + ∑ p ∈ range 12, ∑ q ∈ range 12, X p q * ↑(b p * b q)) * inner ℝ u u
    refine mul_nonneg (H b b2 (fun s hs => ?_) fun j hj => ?_) z.le
    --> s : ℕ;  hs : s < 2  ⊢ ∑ i ∈ range 6, b (2 * i + s) ≤ 5
    · have := M.le_total s ((range 6).image (2 * · + s)) u (by simp only [mem_image]; rintro _ ⟨i, _, rfl⟩; /-> i : ℕ;  left✝ : i ∈ range 6  ⊢ (2 * i + s) % 2 = s -/ omega)
      --> this : ∑ p ∈ image (fun x => 2 * x + s) (range 6), inner ℝ ((M.a p) u) ((M.a p) u) ≤ inner ℝ u ((M.total s) u)
      rw [sum_image (fun _ _ _ _ h => by simpa using h), t s hs, real_inner_smul_right,
        sumc (g := fun i => (b (2 * i + s) : ℝ) * inner ℝ u u) fun i hi => by rw [← nn_in, e _ (by omega) (by omega), real_inner_smul_left], ← sum_mul] at this
      --> this : (∑ i ∈ range 6, ↑(b (2 * i + s))) * inner ℝ u u ≤ 5 * inner ℝ u u
      exact_mod_cast le_of_mul_le_mul_right this z
    --> j : ℕ;  hj : j < J  ⊢ ∑ i ∈ range 10, b (L j i) < 10
    · by_contra N; refine z.ne' (o j hj u fun i hi => ?_)
      --> N : ¬∑ i ∈ range 10, b (L j i) < 10;  i : ℕ;  hi : i < 10  ⊢ (nn M (L j i)) u = u
      have : b (L j i) = 1 := by
        by_contra w; /-> w : ¬b (L j i) = 1  ⊢ False -/ exact N ((sum_lt_sum (g := fun _ => 1) (fun i _ => Nat.le_of_lt_succ (b2 _)) ⟨i, mem_range.2 hi, by have := b2 (L j i); omega⟩).trans_eq (by simp))
      simp [e _ ((hL j hj).1 i hi), this]
  | succ k ih =>
    --> k : ℕ
    --> ih : ∀ (u : Fock) (b : ℕ → ℕ), (∀ (p : ℕ), b p < 2) → (∀ p < 12, k ≤ p → (nn M p) u = ↑(b p) • u) → (∀ s < 2, (M.total s) u = 5 • u) → (∀ j < J, ∀ (v : Fock), (∀ i < 10, (nn M (L j i)) v = v) → inner ℝ v u = 0) → 0 ≤ E u
    --> ⊢ ∀ (u : Fock) (b : ℕ → ℕ), (∀ (p : ℕ), b p < 2) → (∀ p < 12, k + 1 ≤ p → (nn M p) u = ↑(b p) • u) → …
    intro u b b2 e t o
    --> u : Fock;  b : ℕ → ℕ;  b2 : ∀ (p : ℕ), b p < 2;  e : ∀ p < 12, k + 1 ≤ p → (nn M p) u = ↑(b p) • u
    --> t : ∀ s < 2, (M.total s) u = 5 • u
    --> o : ∀ j < J, ∀ (v : Fock), (∀ i < 10, (nn M (L j i)) v = v) → inner ℝ v u = 0
    have t1 (s) (hs : s < 2) : M.total s (nn M k u) = (5 : ℝ) • nn M k u := by simp only [nn_ap, M.total_c, M.total_a, t s hs, map_sub, map_smul]; /-> ⊢ 5 • (M.c k) ((M.a k) u) - δ (k % 2) s • (M.c k) ((M.a k) u) + δ (k % 2) s • (M.c k) ((M.a k) u) = 5 • (M.c k) ((M.a k) u) -/ module
    have o1 (j) (hj : j < J) (v) (h : ∀ i < 10, nn M (L j i) v = v) : inner ℝ v (nn M k u) = 0 := by rw [← nn_adj]; /-> ⊢ inner ℝ ((nn M k) v) u = 0 -/ exact o j hj _ fun i hi => by rw [nn_comm, h i hi]
    have A := ih (nn M k u) (fun p => if p = k then 1 else b p) (fun p => by split_ifs; norm_num; apply b2) (fun p hp h => by
      --> p : ℕ;  hp : p < 12;  h : k ≤ p  ⊢ (nn M p) ((nn M k) u) = ↑(if p = k then 1 else b p) • (nn M k) u
      split_ifs with x; simp [x, nn_idem]; rw [nn_comm, e p hp (by omega), map_smul]) t1 o1
    --> A : 0 ≤ E ((nn M k) u)
    have B := ih (u - nn M k u) (fun p => if p = k then 0 else b p) (fun p => by split_ifs; norm_num; apply b2) (fun p hp h => by
      --> p : ℕ;  hp : p < 12;  h : k ≤ p
      --> ⊢ (nn M p) (u - (nn M k) u) = ↑(if p = k then 0 else b p) • (u - (nn M k) u)
      split_ifs with x; simp [x, nn_idem]; /-> x : ¬p = k  ⊢ (nn M p) (u - (nn M k) u) = ↑(b p) • (u - (nn M k) u) -/ rw [map_sub, nn_comm, e p hp (by omega), map_smul, smul_sub])
      (fun s hs => by rw [map_sub, t s hs, t1 s hs, smul_sub]) fun j hj v h => by rw [inner_sub_right, o j hj v h, o1 j hj v h, sub_zero]
    --> B : 0 ≤ E (u - (nn M k) u)
    have z (x) : inner ℝ (nn M k x) (nn M k u) + inner ℝ (x - nn M k x) (u - nn M k u) = inner ℝ x u := by simp only [inner_sub_left, inner_sub_right, nn_adj, nn_idem]; /-> ⊢ inner ℝ x ((nn M k) u) + (inner ℝ x u - inner ℝ x ((nn M k) u) - (inner ℝ x ((nn M k) u) - inner ℝ x ((nn M k) u))) = inner ℝ x u -/ ring
    refine (add_nonneg A B).trans_eq ?_
    --> ⊢ E ((nn M k) u) + E (u - (nn M k) u) = E u
    simp only [E]; rw [add_add_add_comm]; simp only [← sum_add_distrib, ← mul_add, z]; refine congrArg _ (sumr fun p => sumr fun q => ?_)
    --> p q : ℕ
    --> ⊢ X p q * (inner ℝ ((nn M p) ((nn M q) ((nn M k) u))) ((nn M k) u) + inner ℝ ((nn M p) ((nn M q) (u - (nn M k) u))) (u - (nn M k) u)) = X p q * inner ℝ ((nn M p) ((nn M q) u)) u
    rw [map_sub, map_sub, nn_comm M q k, nn_comm M p k, z]
end
open FockSpace in
theorem chain_part (f : ℕ → Label × Space → ℝ) (hf : ∀ p, Tame (f p)) (k) : ∀ (L : Fin k → ℕ) (u : Fock), (∀ j ≠ k, u.part j = 0) → (∫ z, (∏ i, f (L i) (z i)) * u.part k z = 0) →
    chain (fun p => remove (f p)) k L u = 0 := by
  induction k with
  | zero =>
    --> ⊢ ∀ (L : Fin 0 → ℕ) (u : Fock), (∀ (j : ℕ), j ≠ 0 → Vec.part u j = 0) → ∫ (z : Fin 0 → Label × Space), (∏ i, f (L i) (z i)) * Vec.part u 0 z = 0 → chain (fun p => remove (f p)) 0 L u = 0
    intro L u h z; ext j x
    --> L : Fin 0 → ℕ;  u : Fock;  h : ∀ (j : ℕ), j ≠ 0 → Vec.part u j = 0
    --> z : ∫ (z : Fin 0 → Label × Space), (∏ i, f (L i) (z i)) * Vec.part u 0 z = 0;  j : ℕ
    --> x : Fin j → Label × Space  ⊢ Vec.part (chain (fun p => remove (f p)) 0 L u) j x = Vec.part 0 j x
    by_cases e : j = 0
    --> e : j = 0
    · subst e; /-> x : Fin 0 → Label × Space  ⊢ Vec.part (chain (fun p => remove (f p)) 0 L u) 0 x = Vec.part 0 0 x -/ simpa [chain, Unique.eq_default x, volume_pi, Measure.pi_of_empty _ default] using z
    --> e : ¬j = 0
    · simp [chain, h j e]
  | succ k ih =>
    --> ih : ∀ (L : Fin k → ℕ) (u : Fock), (∀ (j : ℕ), j ≠ k → Vec.part u j = 0) → ∫ (z : Fin k → Label × Space), (∏ i, f (L i) (z i)) * Vec.part u k z = 0 → chain (fun p => remove (f p)) k L u = 0
    --> ⊢ ∀ (L : Fin (k + 1) → ℕ) (u : Fock), (∀ (j : ℕ), j ≠ k + 1 → Vec.part u j = 0) → ∫ (z : Fin (k + 1) → Label × Space), (∏ i, f (L i) (z i)) * Vec.part u (k + 1) z = 0 → chain (fun p => remove (f p)) (k + 1) L u = 0
    intro L u h z
    --> L : Fin (k + 1) → ℕ;  u : Fock;  h : ∀ (j : ℕ), j ≠ k + 1 → Vec.part u j = 0
    --> z : ∫ (z : Fin (k + 1) → Label × Space), (∏ i, f (L i) (z i)) * Vec.part u (k + 1) z = 0
    refine ih _ _ (fun j hj => by ext x; simp [part_remove _ (hf _), lower, h (j + 1) (by omega)]) (Eq.trans ?_ z)
    --> ⊢ ∫ (z : Fin k → Label × Space), (∏ i, f (Fin.tail L i) (z i)) * Vec.part (((fun p => remove (f p)) (L 0)) u) k z = ∫ (z : Fin (k + 1) → Label × Space), (∏ i, f (L i) (z i)) * Vec.part u (k + 1) z
    have B (s : Finset (Fin (k + 1))) : Bounded fun z : Fin (k + 1) → Label × Space => ∏ i ∈ s, f (L i) (z i) := by
      induction s using Finset.induction with
      --> ⊢ Bounded fun z => ∏ i ∈ ∅, f (L i) (z i)
      | empty => exact .const 1
      --> i : Fin (k + 1);  hi : i ∉ s;  ih : Bounded fun z => ∏ i ∈ s, f (L i) (z i)
      --> ⊢ Bounded fun z => ∏ i ∈ insert i s, f (L i) (z i)
      | insert i s hi ih => simp only [prod_insert hi]; /-> ⊢ Bounded fun z => f (L i) (z i) * ∏ i ∈ s, f (L i) (z i) -/ exact ((hf _).1.comp (measurable_pi_apply i)).mul ih
    rw [integral_cons ((B _).mul_tame (u.tame _))]; congr 1; ext x
    --> x : Fin k → Label × Space
    --> ⊢ (∏ i, f (Fin.tail L i) (x i)) * Vec.part (((fun p => remove (f p)) (L 0)) u) k x = ∫ (y : Label × Space), (∏ i, f (L i) (Fin.cons y x i)) * Vec.part u (k + 1) (Fin.cons y x)
    simp only [part_remove _ (hf _), lower, ← integral_const_mul, Fin.prod_univ_succ, Fin.cons_zero, Fin.cons_succ, Fin.tail]; congr 1; ext y; /-> y : Label × Space  ⊢ (∏ i, f (L i.succ) (x i)) * (f (L 0) y * Vec.part u (k + 1) (Fin.cons y x)) = (f (L 0) y * ∏ i, f (L i.succ) (x i)) * Vec.part u (k + 1) (Fin.cons y x) -/ ring
def ov (ψ : Config 10 → ℝ) (f : ℕ → Tf) (t : Fin 10 → ℕ) := ∫ x, ψ x * ∏ i, (f (t i)).f (x i)
theorem trial_prod (f : Fin 10 → Tf) : Trial fun x : Config 10 => ∏ i, (f i).f (x i) :=
  (fun (φ : Fin 10 → Space → ℝ) (_ : ∀ i, Trial (φ i)) => (by fun_prop : Trial fun x : Config 10 => ∏ i, φ i (x i))) _ fun i => (f i).trial
open FockSpace in
theorem chain_zero {ψ} (S : St ψ) (f : ℕ → Tf) (t : Fin 10 → ℕ) (h : ov ψ f t = 0) :
    chain (fun p => destroy (p % 2) (f (p / 2)).f) 10 (fun i => 2 * t i + i.val / 5) (embed 5 ψ) = 0 := by
  have T := tame S.t.rapid
  --> T : Tame ψ
  refine chain_part (fun p => tag ⟨p % 2, 0⟩ (f (p / 2)).f) (fun p => tame_orbital _ (f _).trial.rapid) _ _ _ (fun j hj => by ext; simp [embed, part_place T, hj]) ?_
  --> ⊢ ∫ (z : Fin 10 → Label × Space), (∏ i, tag { spin := (2 * t i + ↑i / 5) % 2, copy := 0 } (f ((2 * t i + ↑i / 5) / 2)).f (z i)) * Vec.part (embed 5 ψ) 10 z = 0
  have a (i : Fin 10) : (2 * t i + i.val / 5) % 2 = spin 5 i ∧ (2 * t i + i.val / 5) / 2 = t i := by unfold spin; /-> ⊢ ((2 * t i + ↑i / 5) % 2 = if ↑i < 5 then 0 else 1) ∧ (2 * t i + ↑i / 5) / 2 = t i -/ split_ifs <;> omega
  have b (z : Fin 10 → Label × Space) : ∏ i, tag (⟨spin 5 i, 0⟩ : Label) (f (t i)).f (z i) = withSpin 5 (fun x => ∏ i, (f (t i)).f (x i)) z := by
    simp only [tag, withSpin, prod_mul_distrib, prod_boole, funext_iff, labels, Function.comp, mem_univ, true_implies]
  simp only [a, b, embed, part_smul, part_place T, Pi.single_eq_same, mul_left_comm _ (_⁻¹ : ℝ), integral_const_mul, integral_withSpin S.p]
  --> ⊢ (√(symmetries 10 5))⁻¹ * (symmetries 10 5 * ∫ (x : Config 10), ψ x * ∏ i, (f (t i)).f (x i)) = 0
  rw [← ov, h]; /-> ⊢ (√(symmetries 10 5))⁻¹ * (symmetries 10 5 * 0) = 0 -/ simp
theorem ov_perm (ψ f t) (σ : Equiv.Perm (Fin 10)) : ov ψ f (t ∘ σ) = ov (fun x => ψ (x ∘ σ)) f t := by
  rw [ov, ← int_perm σ]; congr 1; ext x; /-> x : Config 10  ⊢ ψ (x ∘ ⇑σ) * ∏ i, (f ((t ∘ ⇑σ) i)).f ((x ∘ ⇑σ) i) = (fun x => ψ (x ∘ ⇑σ)) x * ∏ i, (f (t i)).f (x i) -/ exact congrArg _ (Equiv.prod_comp σ fun i => (f (t i)).f (x i))
theorem ov_flip {ψ} (S : St ψ) (f) (t : Fin 10 → ℕ) (a c) (ha : a ∈ opp c)
    (h : ∀ i ∈ opp c, i ≠ a → ∃ j : Fin 10, c ≠ j ∧ (c.val < 5 ↔ j.val < 5) ∧ ∀ k, t (Equiv.swap i c (Equiv.swap c j k)) = t (Equiv.swap i c k)) : ov ψ f t = ov ψ f (t ∘ Equiv.swap a c) := by
  have : ov ψ f t = ∑ i ∈ opp c, ov ψ f (t ∘ Equiv.swap i c) := by
    simp only [ov_perm]; unfold ov
    --> ⊢ ∫ (x : Config 10), ψ x * ∏ i, (f (t i)).f (x i) = ∑ x ∈ opp c, ∫ (x_1 : Config 10), (fun x_2 => ψ (x_2 ∘ ⇑(Equiv.swap x c))) x_1 * ∏ i, (f (t i)).f (x_1 i)
    rw [← integral_finsetSum _ fun i _ => (((FockSpace.tame S.t.rapid).comp (FockSpace.preserving_perm (Equiv.swap i c))).mul (FockSpace.tame (trial_prod fun i => f (t i)).rapid).1).2]
    --> ⊢ … = ∫ (a : Fin 10 → Space), ∑ i ∈ opp c, ψ (a ∘ ⇑(Equiv.swap i c)) * ∏ i, (f (t i)).f (a i)
    simp only [← sum_mul, ← fk_of S.p S.s c]
  rw [this, sum_opp ha (c := 0), mul_zero, add_zero]
  --> ⊢ ∀ a_1 ∈ opp c, a_1 ≠ a → ov ψ f (t ∘ ⇑(Equiv.swap a_1 c)) = 0
  intro i hi ne; obtain ⟨j, x, y, z⟩ := h i hi ne
  --> i : Fin 10;  hi : i ∈ opp c;  ne : i ≠ a;  j : Fin 10;  x : c ≠ j;  y : ↑c < 5 ↔ ↑j < 5
  --> z : ∀ (k : Fin 10), t ((Equiv.swap i c) ((Equiv.swap c j) k)) = t ((Equiv.swap i c) k)
  --> ⊢ ov ψ f (t ∘ ⇑(Equiv.swap i c)) = 0
  have e := ov_perm ψ f (t ∘ Equiv.swap i c) (Equiv.swap c j)
  --> e : ov ψ f ((t ∘ ⇑(Equiv.swap i c)) ∘ ⇑(Equiv.swap c j)) = ov (fun x => ψ (x ∘ ⇑(Equiv.swap c j))) f (t ∘ ⇑(Equiv.swap i c))
  rw [show (t ∘ Equiv.swap i c) ∘ Equiv.swap c j = t ∘ Equiv.swap i c from funext z] at e
  --> e : ov ψ f (t ∘ ⇑(Equiv.swap i c)) = ov (fun x => ψ (x ∘ ⇑(Equiv.swap c j))) f (t ∘ ⇑(Equiv.swap i c))
  simp only [S.p c j x y, ov, neg_mul, integral_neg] at e ⊢; /-> e : ∫ (x : Config 10), ψ x * ∏ i_1, (f ((t ∘ ⇑(Equiv.swap i c)) i_1)).f (x i_1) = -∫ (a : Config 10), ψ a * ∏ i_1, (f ((t ∘ ⇑(Equiv.swap i c)) i_1)).f (a i_1)  ⊢ ∫ (x : Config 10), ψ x * ∏ i_1, (f ((t ∘ ⇑(Equiv.swap i c)) i_1)).f (x i_1) = 0 -/ linarith
def rf (r : Space) : Space := !₂[r 0, r 2, r 1]
theorem ov_odd {ψ} (h : HasSign rf 1 ψ) (f : ℕ → Tf) (t : Fin 10 → ℕ) (s : Fin 10 → ℝ) (hs : ∀ i y, (f (t i)).f (rf y) = s i * (f (t i)).f y) (p : ∏ i, s i = -1) : ov ψ f t = 0 := by
  let e : Space ≃ₗᵢ[ℝ] Space := LinearIsometryEquiv.piLpCongrLeft 2 ℝ ℝ (Equiv.swap 1 2)
  have he (y) : e y = rf y := by ext k; /-> k : Fin 3  ⊢ (e y).ofLp k = (rf y).ofLp k -/ fin_cases k <;> rfl
  have M : MeasurePreserving (MeasurableEquiv.piCongrRight fun _ : Fin 10 => e.toMeasurableEquiv) := volume_preserving_pi fun _ => e.measurePreserving
  --> M : MeasurePreserving (⇑(MeasurableEquiv.piCongrRight fun x => e.toMeasurableEquiv)) volume volume
  have k := M.integral_comp' fun x => ψ x * ∏ i, (f (t i)).f (x i)
  --> k : ∫ (x : Fin 10 → Space), ψ ((MeasurableEquiv.piCongrRight fun x => e.toMeasurableEquiv) x) * ∏ i, (f (t i)).f ((MeasurableEquiv.piCongrRight fun x => e.toMeasurableEquiv) x i) ∂volume = ∫ (y : Fin 10 → Space), ψ y * ∏ i, (f (t i)).f (y i) ∂volume
  have a (x) : (MeasurableEquiv.piCongrRight fun _ : Fin 10 => e.toMeasurableEquiv) x = rf ∘ x := funext fun i => he _
  --> a : ∀ (x : Fin 10 → Space), (MeasurableEquiv.piCongrRight fun x => e.toMeasurableEquiv) x = rf ∘ x
  simp only [a, h _, Function.comp_apply, hs, prod_mul_distrib, p, one_mul, neg_mul, mul_neg, integral_neg] at k
  --> k : -∫ (a : Fin 10 → Space), ψ a * ∏ x, (f (t x)).f (a x) ∂volume = …
  unfold ov; /-> ⊢ ∫ (x : Config 10), ψ x * ∏ i, (f (t i)).f (x i) = 0 -/ linarith
theorem lc_rf (g : GF) {s k} (c : Cl s k) {x : ℕ → ℝ} {t : ℝ} (h : ∀ a < k, x (pm s 1 a) = t * x a) (y) : (lc k x (gf s)).f (rf y) = t * (lc k x (gf s)).f y := by
  rw [Tf.lc_f, Tf.lc_f, g.sum c (σ := 1) (by norm_num), mul_sum]; refine sumc fun a ha => ?_
  --> a : ℕ;  ha : a < k  ⊢ x (pm s 1 a) * (gf s (pm s 1 a)).f (rf y) = t * (x a * (gf s a).f y)
  obtain ⟨p, q, r⟩ := g.par c (σ := 1) (by norm_num) ha
  --> p : GW s (pm s 1 a) = GW s a;  q : GQ s (pm s 1 a) = GQ s a
  --> r : ∀ k < 3, GX s (pm s 1 a) k = GX s a (P3 1 k)
  have : ‖rf y - pt (GX s (pm s 1 a))‖ ^ 2 = ‖y - pt (GX s a)‖ ^ 2 := by simp [nsq, Fin.sum_univ_three, rf, pt, r, P3]; /-> ⊢ (y.ofLp 0 - GX s a 0) ^ 2 + (y.ofLp 2 - GX s a 2) ^ 2 + (y.ofLp 1 - GX s a 1) ^ 2 = (y.ofLp 0 - GX s a 0) ^ 2 + (y.ofLp 1 - GX s a 1) ^ 2 + (y.ofLp 2 - GX s a 2) ^ 2 -/ ring
  simp only [gf_f, cl, h a ha, p, q, this, mul_assoc]

end H4
end
end

-- Module Sos
def Sos.Facts : Prop :=
  (∀ «L» : ℕ, «L» < (4 : ℕ) → (∀ «y» : ℕ, «y» < (4 : ℕ) → (∀ «w» : ℕ, «w» < (3 : ℕ) → (Numerics.psd (Numerics.«zn» «y» «w») fun «i» «j» : ℕ => (Numerics.«Zb» «L» «y» «w» «i» «j»))))) ∧
  (∀ «L» : ℕ, «L» < (4 : ℕ) → (∀ «b» : ℕ, «b» < (6 : ℕ) → (Numerics.psd (Numerics.«fns» … (the rest restates the numerics in Lean)
section
noncomputable section
namespace H4
open QM Finset Numerics Real MeasureTheory
set_option maxHeartbeats 250000
theorem dek_eq (L y p q r s) : dek L y p q r s = ∑ w ∈ range 4, cfv y p q w * cfv y r s w * Zb L y (min w 2) (dix y p q w) (dix y r s w) := by
  have e : dek L y p q r s = dec L y p q r s := ite_eq_right_iff.2 fun h => (sum_eq_zero fun w hw => if_pos (by
    --> h : dms y p q = 0 ∨ dms y r s = 0 ∨ ∑ w ∈ range 4, dcf y p q w * dcf y r s w = 0;  w : ℕ
    --> hw : w ∈ range 4  ⊢ dcf y p q w = 0 ∨ dcf y r s w = 0
    simp only [dms, sum_eq_zero_iff, mul_eq_zero] at h; rcases h with h | h | h <;> simp [h w hw])).symm
  rw [e]; /-> ⊢ dec L y p q r s = ∑ w ∈ range 4, cfv y p q w * cfv y r s w * Zb L y (min w 2) (dix y p q w) (dix y r s w) -/ exact sumr fun w => ite_eq_right_iff.2 fun h => by rcases h with h | h <;> simp [cfv, h]
theorem sos_pos {ι : Type} (I : Finset ι) {k} {A : ℕ → ℕ → ℝ} (h : psd k A) (sy : ∀ a b, A a b = A b a) (e : ι → ℕ) (he : ∀ a ∈ I, e a < k) (c : ι → ℝ) {K : ι → ι → ℝ} (hK : PosKernel K) :
    0 ≤ ∑ a ∈ I, ∑ b ∈ I, c a * c b * A (e a) (e b) * K a b := by
  simp only [← sum_attach I]
  --> ⊢ 0 ≤ ∑ x ∈ I.attach, ∑ x_1 ∈ I.attach, c ↑x * c ↑x_1 * A (e ↑x) (e ↑x_1) * K ↑x ↑x_1
  exact posK_sum ((posKernel_rank_one fun a : I => c a).mul (posK_idx h sy (fun a : I => e a) fun a => he a a.2)) (hK.comp Subtype.val) _
theorem frob {ι : Type} (I : Finset ι) (X : ι → ι → ℝ) (u : ι → Fock) {T B : ℝ} (t : ∑ a ∈ I, inner ℝ (u a) (u a) ≤ T) (b : ∑ a ∈ I, ∑ b ∈ I, X a b ^ 2 ≤ B) :
    -(T * √B) ≤ ∑ a ∈ I, ∑ b ∈ I, X a b * inner ℝ (u a) (u b) := by
  have t0 : 0 ≤ ∑ a ∈ I, inner ℝ (u a) (u a) := sum_nonneg fun _ _ => real_inner_self_nonneg
  have b0 : 0 ≤ B := le_trans (by positivity) b
  refine (abs_le_of_sq_le_sq' ?_ (mul_nonneg (t0.trans t) (sqrt_nonneg _))).1
  --> ⊢ (∑ a ∈ I, ∑ b ∈ I, X a b * inner ℝ (u a) (u b)) ^ 2 ≤ (T * √B) ^ 2
  have := sum_mul_sq_le_sq_mul_sq (I ×ˢ I) (fun p => X p.1 p.2) fun p => inner ℝ (u p.1) (u p.2)
  --> this : (∑ i ∈ I ×ˢ I, X i.1 i.2 * inner ℝ (u i.1) (u i.2)) ^ 2 ≤ (∑ i ∈ I ×ˢ I, X i.1 i.2 ^ 2) * ∑ i ∈ I ×ˢ I, inner ℝ (u i.1) (u i.2) ^ 2
  simp only [sum_product] at this; rw [mul_pow, sq_sqrt b0, mul_comm]
  --> this : (∑ x ∈ I, ∑ x_1 ∈ I, X x x_1 * inner ℝ (u x) (u x_1)) ^ 2 ≤ (∑ x ∈ I, ∑ x_1 ∈ I, X x x_1 ^ 2) * ∑ x ∈ I, ∑ x_1 ∈ I, inner ℝ (u x) (u x_1) ^ 2
  --> ⊢ (∑ a ∈ I, ∑ b ∈ I, X a b * inner ℝ (u a) (u b)) ^ 2 ≤ B * T ^ 2
  refine this.trans (mul_le_mul b (le_trans ?_ (pow_le_pow_left₀ t0 t 2)) (by positivity) b0)
  --> ⊢ ∑ x ∈ I, ∑ x_1 ∈ I, inner ℝ (u x) (u x_1) ^ 2 ≤ (∑ a ∈ I, inner ℝ (u a) (u a)) ^ 2
  simp only [sq, sum_mul_sum]; /-> ⊢ ∑ x ∈ I, ∑ x_1 ∈ I, inner ℝ (u x) (u x_1) * inner ℝ (u x) (u x_1) ≤ ∑ i ∈ I, ∑ j ∈ I, inner ℝ (u i) (u i) * inner ℝ (u j) (u j) -/ exact sum_le_sum fun _ _ => sum_le_sum fun _ _ => real_inner_mul_inner_self_le _ _
def Z2 (X : ℕ → ℕ → ℝ) := ∑ p ∈ range n, ∑ r ∈ range n, X p r
section
variable (X Y : ℕ → ℕ → ℕ → ℕ → ℝ)
theorem S4_12 : S4 X = S4 fun p q r s => X q p r s := sum_comm
theorem S4_23 : S4 X = S4 fun p q r s => X p r q s := sumr fun _ => sum_comm
theorem S4_34 : S4 X = S4 fun p q r s => X p q s r := sumr fun _ => sumr fun _ => sum_comm
theorem S4_a : S4 X = S4 fun p q r s => X p s r q := (S4_23 _).trans ((S4_34 _).trans (S4_23 _))
theorem S4_b : S4 X = S4 fun p q r s => X p r s q := (S4_34 _).trans (S4_23 _)
theorem S4_f : S4 X = S4 fun p q r s => X q p s r := (S4_12 _).trans (S4_34 _)
theorem S4_t : S4 X = S4 fun p q r s => X r s p q := (S4_23 _).trans ((S4_f _).trans (S4_23 _))
theorem S4_add : (S4 fun p q r s => X p q r s + Y p q r s) = S4 X + S4 Y := by simp only [S4, sum_add_distrib]
theorem S4_sub : (S4 fun p q r s => X p q r s - Y p q r s) = S4 X - S4 Y := by simp only [S4, sum_sub_distrib]
theorem S4_mul (c : ℝ) : (S4 fun p q r s => c * X p q r s) = c * S4 X := by simp only [S4, mul_sum]
theorem S4_d : (S4 fun p q r s => if q = s then X p q r s else 0) = Z2 fun p r => ∑ q ∈ range n, X p q r q :=
  (S4_23 _).trans (sumr fun p => sumr fun r => sumc fun q hq => by simp [hq])
variable {X Y}
theorem S4_c (h : ∀ p < n, ∀ q < n, ∀ r < n, ∀ s < n, X p q r s = Y p q r s) : S4 X = S4 Y := sumc fun p a => sumc fun q b => sumc fun r c => sumc (h p a q b r c)
end
open SpinOrbitals Fock
structure Md {ψ} (S : St ψ) (M : SpinOrbitals (· % 2) (spinCount 10 5)) : Prop where
  g : ∀ {p q} a b, p < n → q < n → a < 2 → b < 2 → M.γ (2 * p + a) (2 * q + b) = if a = b then S.G (phi p) (phi q) else 0
  d : ∀ {p q r s} a b c e, p < n → q < n → r < n → s < n → a < 2 → b < 2 → c < 2 → e < 2 → M.Γ (2 * p + a) (2 * q + b) (2 * r + c) (2 * s + e) =
    (if a = c ∧ b = e then S.d p q r s else 0) - if a = e ∧ b = c then S.d p q s r else 0
theorem St.d_f {ψ} (S : St ψ) (p q r s) : S.d q p s r = S.d p q r s := by rw [St.d, ← S.D_fl, fl_tp, fl_tp]; /-> ⊢ (S.D ((tp (phi p)) (phi q))) ((tp (phi r)) (phi s)) = S.d p q r s -/ rfl
theorem St.d_t {ψ} (S : St ψ) (p q r s) : S.d r s p q = S.d p q r s := S.D_comm _ _
theorem dl2 (p q a b : ℕ) (ha : a < 2) (hb : b < 2) : δ (2 * p + a) (2 * q + b) = if a = b then if p = q then 1 else 0 else 0 := by unfold δ; /-> ⊢ (if 2 * p + a = 2 * q + b then 1 else 0) = if a = b then if p = q then 1 else 0 else 0 -/ split_ifs <;> first | rfl | omega
theorem exists_md (F : TFa) {ψ} (S : St ψ) : ∃ M, Md S M ∧ ∀ t : Fin 10 → ℕ, (∀ i, t i < n) → ov ψ phi t = 0 → chain M.a 10 (fun i => 2 * t i + i.val / 5) M.Ψ = 0 := by
  obtain ⟨M, e, once, anti, g, d⟩ := exists_spinOrbitals (up := 5) (n := n * 2) (· % 2) (f := fun p => (phi (p / 2)).f) (by norm_num) S.p S.t.rapid S.n (fun _ _ => (Tf.trial _).rapid) fun x => by
    --> x : ℕ → ℝ
    have k (f : ℕ → ℝ) : ∑ p ∈ range (n * 2), f p = ∑ p ∈ range n, f (2 * p) + ∑ p ∈ range n, f (2 * p + 1) := by
      simpa [Nat.div_add_mod, sum_range_succ, sum_add_distrib] using sum_range_div_mod n 2 fun p a => f (2 * p + a)
    refine (add_nonneg (gram_phi F fun p => x (2 * p)) (gram_phi F fun p => x (2 * p + 1))).trans_eq ?_
    --> ⊢ ∑ i ∈ range n, ∑ j ∈ range n, x (2 * i) * (fun p q => (if p = q then 1 else 0) - (SF (phi p)) (phi q)) i j * x (2 * j) + ∑ i ∈ range n, ∑ j ∈ range n, x (2 * i + 1) * (fun p q => (if p = q then 1 else 0) - (SF (phi p)) (phi q)) i j * x (2 * j + 1) = …
    have a (p q : ℕ) : 2 * p ≠ 2 * q + 1 ∧ 2 * p + 1 ≠ 2 * q := by omega
    have b (p : ℕ) : (2 * p + 1) / 2 = p := by omega
    simp [k, δ, a, b, SF_eq]
  --> M : SpinOrbitals (fun x => x % 2) (spinCount 10 5);  e : M.Ψ = embed 5 ψ
  --> once : ∀ p < n * 2, (M.a p) M.Ψ = (destroy (p % 2) (phi (p / 2)).f) M.Ψ
  --> anti : ∀ (p s : ℕ) (g : Space → ℝ) (u : Fock), (M.a p) ((destroy s g) u) = -(destroy s g) ((M.a p) u)
  --> g : ∀ p < n * 2, ∀ q < n * 2, p % 2 = q % 2 → M.γ p q = spinRdm₁ 5 ψ (p % 2) (phi (p / 2)).f (phi (q / 2)).f
  --> d : ∀ p < n * 2, ∀ q < n * 2, ∀ r < n * 2, ∀ s < n * 2, p % 2 = r % 2 → q % 2 = s % 2 → M.Γ p q r s = spinRdm₂ 5 ψ (p % 2) (q % 2) (phi (p / 2)).f (phi (q / 2)).f (phi (r / 2)).f (phi (s / 2)).f
  have md (p a : ℕ) (h : a < 2) : (2 * p + a) % 2 = a ∧ (2 * p + a) / 2 = p := by omega
  have D {p q r s} (a b) (_ : p < n) (_ : q < n) (_ : r < n) (_ : s < n) (ha : a < 2) (hb : b < 2) : M.Γ (2 * p + a) (2 * q + b) (2 * r + a) (2 * s + b) = S.d p q r s - if a = b then S.d p q s r else 0 := by
    rw [d _ (by omega) _ (by omega) _ (by omega) _ (by omega) (by omega) (by omega), ← S.d_f p q s r]; simp only [md _ _ ha, md _ _ hb]; /-> ⊢ spinRdm₂ 5 ψ a b (phi p).f (phi q).f (phi r).f (phi s).f = S.d p q r s - if a = b then S.d q p r s else 0 -/ exact S.s2 _ _ _ _ ha hb
  refine ⟨M, ⟨fun a b hp hq ha hb => ?_, fun a b c f hp hq hr hs ha hb hc hf => ?_⟩, fun t ht z => Eq.trans ?_ (e ▸ chain_zero S phi t z)⟩
  --> p✝ q✝ a b : ℕ;  hp : p✝ < n;  hq : q✝ < n;  ha : a < 2;  hb : b < 2
  --> ⊢ M.γ (2 * p✝ + a) (2 * q✝ + b) = if a = b then (S.G (phi p✝)) (phi q✝) else 0
  · split_ifs with h
    --> h : a = b  ⊢ M.γ (2 * p✝ + a) (2 * q✝ + b) = (S.G (phi p✝)) (phi q✝)
    · rw [g _ (by omega) _ (by omega) (by omega)]; simp only [md _ _ ha, md _ _ hb]; /-> ⊢ spinRdm₁ 5 ψ a (phi p✝).f (phi q✝).f = (S.G (phi p✝)) (phi q✝) -/ exact S.s1 _ _ ha
    --> h : ¬a = b  ⊢ M.γ (2 * p✝ + a) (2 * q✝ + b) = 0
    · exact M.γ_eq_zero _ _ (by omega)
  --> p✝ q✝ r✝ s✝ a b c f : ℕ;  hp : p✝ < n;  hq : q✝ < n;  hr : r✝ < n;  hs : s✝ < n;  ha : a < 2
  --> hb : b < 2;  hc : c < 2;  hf : f < 2
  --> ⊢ M.Γ (2 * p✝ + a) (2 * q✝ + b) (2 * r✝ + c) (2 * s✝ + f) = (if a = c ∧ b = f then S.d p✝ q✝ r✝ s✝ else 0) - if a = f ∧ b = c then S.d p✝ q✝ s✝ r✝ else 0
  · by_cases h : a = c ∧ b = f
    --> h : a = c ∧ b = f
    · obtain ⟨rfl, rfl⟩ := h; /-> hc : a < 2;  hf : b < 2  ⊢ M.Γ (2 * p✝ + a) (2 * q✝ + b) (2 * r✝ + a) (2 * s✝ + b) = (if a = a ∧ b = b then S.d p✝ q✝ r✝ s✝ else 0) - if a = b ∧ b = a then S.d p✝ q✝ s✝ r✝ else 0 -/ simp [D a b hp hq hr hs ha hb, eq_comm (a := b)]
    --> h : ¬(a = c ∧ b = f)
    by_cases k : a = f ∧ b = c
    --> k : a = f ∧ b = c
    · obtain ⟨rfl, rfl⟩ := k; rw [M.Γ_swap_right, D a b hp hq hs hr ha hb, if_neg h, if_neg (by omega)]; /-> hf : a < 2;  hc : b < 2;  h : ¬(a = b ∧ b = a)  ⊢ -(S.d p✝ q✝ s✝ r✝ - 0) = 0 - if a = a ∧ b = b then S.d p✝ q✝ s✝ r✝ else 0 -/ simp
    --> k : ¬(a = f ∧ b = c)
    · rw [M.Γ_eq_zero _ _ _ _ (by omega), if_neg h, if_neg k, sub_zero]
  --> t : Fin 10 → ℕ;  ht : ∀ (i : Fin 10), t i < n;  z : ov ψ phi t = 0
  --> ⊢ … = chain (fun p => destroy (p % 2) (phi (p / 2)).f) 10 (fun i => 2 * t i + ↑i / 5) M.Ψ
  · have this (k : ℕ) : ∀ (L : Fin k → ℕ) u, (∀ i, L i < n * 2) → (∀ p < n * 2, M.a p u = destroy (p % 2) (phi (p / 2)).f u) → chain M.a k L u = chain (fun p => destroy (p % 2) (phi (p / 2)).f) k L u := by
      induction k with
      --> ⊢ ∀ (L : Fin 0 → ℕ) (u : Fock), (∀ (i : Fin 0), L i < n * 2) → … → chain M.a 0 L u = chain … 0 L u
      | zero => intros; /-> L✝ : Fin 0 → ℕ;  u✝ : Fock;  a✝¹ : ∀ (i : Fin 0), L✝ i < n * 2;  a✝ : ∀ p < n * 2, (M.a p) u✝ = (destroy (p % 2) (phi (p / 2)).f) u✝  ⊢ chain M.a 0 L✝ u✝ = chain (fun p => destroy (p % 2) (phi (p / 2)).f) 0 L✝ u✝ -/ rfl
      --> ih : ∀ (L : Fin k → ℕ) (u : Fock), (∀ (i : Fin k), L i < n * 2) → (∀ p < n * 2, (M.a p) u = (destroy (p % 2) (phi (p / 2)).f) u) → chain M.a k L u = chain (fun p => destroy (p % 2) (phi (p / 2)).f) k L u
      --> ⊢ ∀ (L : Fin (k + 1) → ℕ) (u : Fock), (∀ (i : Fin (k + 1)), L i < n * 2) → … → chain M.a (k + 1) L u = chain … (k + 1) L u
      | succ k ih => intro L u l h; rw [chain, chain, h _ (l 0)]; /-> L : Fin (k + 1) → ℕ;  u : Fock;  l : ∀ (i : Fin (k + 1)), L i < n * 2;  h : ∀ p < n * 2, (M.a p) u = (destroy (p % 2) (phi (p / 2)).f) u  ⊢ chain M.a k (Fin.tail L) ((destroy (L 0 % 2) (phi (L 0 / 2)).f) u) = chain … k (Fin.tail L) ((destroy (L 0 % 2) (phi (L 0 / 2)).f) u) -/ exact ih _ _ (fun _ => l _) fun p hp => by rw [anti, h p hp, ← destroy_destroy]
    exact this 10 _ _ (fun i => by have := ht i; omega) once
section
variable (F : TFa) (Z : Sos.Facts) {ψ : Config 10 → ℝ} {S : St ψ} {M : SpinOrbitals (· % 2) (spinCount 10 5)} (H : Md S M) {L : ℕ} (hL : L < 4)
include Z hL
theorem dek_pos {y} (hy : y < 4) (I : Finset (ℕ × ℕ)) (hI : ∀ a ∈ I, a.1 < n + 1 ∧ a.2 < n) (u : ℕ × ℕ → Fock) : 0 ≤ ∑ a ∈ I, ∑ b ∈ I, dek L y a.1 a.2 b.1 b.2 * inner ℝ (u a) (u b) := by
  simp only [dek_eq, sum_mul]; rw [sum_comm_cycle]
  --> ⊢ 0 ≤ ∑ z ∈ range 4, ∑ x ∈ I, ∑ y_1 ∈ I, cfv y x.1 x.2 z * cfv y y_1.1 y_1.2 z * Zb L y (min z 2) (dix y x.1 x.2 z) (dix y y_1.1 y_1.2 z) * inner ℝ (u x) (u y_1)
  exact sum_nonneg fun w hw => sos_pos I (Z.1 L hL y hy (min w 2) (by omega)) (fun a b => by simp only [Zb, tix_comm]) (fun a => dix y a.1 a.2 w)
    (fun a ha => Z.2.2.2.1 y hy _ (hI a ha).1 _ (hI a ha).2 w (mem_range.1 hw)) (fun a => cfv y a.1 a.2 w) (posK_inner u)
theorem dek_pos' {y} (hy : y < 4) (u : ℕ → ℕ → Fock) : 0 ≤ S4 fun p q r s => dek L y p q r s * inner ℝ (u p q) (u r s) := by
  simpa only [sum_product, S4] using dek_pos Z hL hy (range n ×ˢ range n) (by simp; omega) fun a => u a.1 a.2
include H
theorem cGt : (S4 fun p q r s => dek L 0 p s r q * S.d p q r s) ≤ Z2 fun p r => ∑ q ∈ range n, dek L 0 p q r q * S.G (phi p) (phi r) := by
  rw [S4_a, ← S4_d fun p q r s => dek L 0 p q r s * S.G (phi p) (phi r), ← sub_nonneg, ← S4_sub]
  --> ⊢ 0 ≤ S4 fun p q r s => (if q = s then dek L 0 p q r s * (S.G (phi p)) (phi r) else 0) - dek L 0 p q r s * S.d p s r q
  refine (dek_pos' Z hL (y := 0) (by norm_num) fun p q => M.c (2 * q + 1) (M.a (2 * p + 0) M.Ψ)).trans_eq (S4_c fun p hp q hq r hr s hs => ?_)
  --> p : ℕ;  hp : p < n;  q : ℕ;  hq : q < n;  r : ℕ;  hr : r < n;  s : ℕ;  hs : s < n
  --> ⊢ dek L 0 p q r s * inner ℝ ((M.c (2 * q + 1)) ((M.a (2 * p + 0)) M.Ψ)) ((M.c (2 * s + 1)) ((M.a (2 * r + 0)) M.Ψ)) = …
  simp (disch := omega) only [M.G, H.g, H.d, dl2]; /-> ⊢ dek L 0 p q r s * (((if True then if q = s then 1 else 0 else 0) * if True then (S.G (phi p)) (phi r) else 0) - ((if True ∧ True then S.d p s r q else 0) - if 0 = 1 ∧ 1 = 0 then S.d p s q r else 0)) = … -/ simp [mul_sub]
theorem cQ {y} (hy : y < 4) : (Z2 fun p r => ∑ q ∈ range n, dek L y p q r q * S.G (phi p) (phi r)) + (Z2 fun p r => ∑ q ∈ range n, dek L y q p q r * S.G (phi p) (phi r)) ≤
    (S4 fun p q r s => dek L y p q r s * S.d p q r s) + Z2 fun p q => dek L y p q p q := by
  have : (Z2 fun p q => dek L y p q p q) = S4 fun p q r s => if p = r then if q = s then dek L y p q r s else 0 else 0 := sumc fun p hp => sumc fun q hq => by simp [hp, hq]
  rw [← S4_d fun p q r s => dek L y q p s r * S.G (phi p) (phi r), S4_f, ← S4_d fun p q r s => dek L y p q r s * S.G (phi p) (phi r), this, ← sub_nonneg, ← S4_add, ← S4_add, ← S4_sub]
  --> ⊢ 0 ≤ S4 fun p q r s => (dek L y p q r s * S.d p q r s + if p = r then if q = s then dek L y p q r s else 0 else 0) - ((if q = s then dek L y p q r s * (S.G (phi p)) (phi r) else 0) + if p = r then dek L y p q r s * (S.G (phi q)) (phi s) else 0)
  refine (dek_pos' Z hL hy fun p q => M.c (2 * p + 0) (M.c (2 * q + 1) M.Ψ)).trans_eq (S4_c fun p hp q hq r hr s hs => ?_)
  --> p : ℕ;  hp : p < n;  q : ℕ;  hq : q < n;  r : ℕ;  hr : r < n;  s : ℕ;  hs : s < n
  --> ⊢ dek L y p q r s * inner ℝ ((M.c (2 * p + 0)) ((M.c (2 * q + 1)) M.Ψ)) ((M.c (2 * r + 0)) ((M.c (2 * s + 1)) M.Ψ)) = …
  simp (disch := omega) only [M.Q, H.g, H.d, dl2]; rw [S.d_t p q r s, S.G_comm (phi s) (phi q), S.G_comm (phi r) (phi p)]
  simp only [zero_ne_one, one_ne_zero, and_self, if_true, if_false]; /-> ⊢ dek L y p q r s * (((if p = r then 1 else 0) * if q = s then 1 else 0) - 0 * 0 - (if p = r then 1 else 0) * (S.G (phi q)) (phi s) - (if q = s then 1 else 0) * (S.G (phi p)) (phi r) + 0 * 0 + 0 * 0 + (S.d p q r s - 0)) = … -/ split_ifs <;> ring
theorem cGs (n0 : 0 < n) : (S4 fun p q r s => dek L 1 p s r q * S.d p q r s) ≤ 2 * (S4 fun p q r s => dek L 1 p r s q * S.d p q r s) +
    (Z2 fun p r => ∑ q ∈ range n, dek L 1 p q r q * S.G (phi p) (phi r)) + 4 * (Z2 fun p r => dek L 1 n 0 p r * S.G (phi p) (phi r)) + 2 * dek L 1 n 0 n 0 := by
  obtain ⟨u, u0, hu⟩ : ∃ u : ℕ × ℕ → Fock, u (n, 0) = (2 : ℝ) • M.Ψ ∧ ∀ p < n, ∀ q, u (p, q) = M.c (2 * q + 0) (M.a (2 * p + 0) M.Ψ) + M.c (2 * q + 1) (M.a (2 * p + 1) M.Ψ) :=
    ⟨fun a => if a.1 < n then M.c (2 * a.2 + 0) (M.a (2 * a.1 + 0) M.Ψ) + M.c (2 * a.2 + 1) (M.a (2 * a.1 + 1) M.Ψ) else (2 : ℝ) • M.Ψ, by simp, fun p hp q => if_pos hp⟩
  have h := dek_pos Z hL (y := 1) (by norm_num) (insert (n, 0) (range n ×ˢ range n)) (by rintro ⟨a, b⟩ h; simp only [mem_insert, Prod.mk.injEq, mem_product, mem_range] at h ⊢; omega) u
  --> h : 0 ≤ ∑ a ∈ insert (n, 0) (range n ×ˢ range n), ∑ b ∈ insert (n, 0) (range n ×ˢ range n), dek L 1 a.1 a.2 b.1 b.2 * inner ℝ (u a) (u b)
  simp only [sum_insert (show (n, 0) ∉ range n ×ˢ range n by simp), sum_product, sum_add_distrib] at h
  --> h : 0 ≤ dek L 1 n 0 n 0 * inner ℝ (u (n, 0)) (u (n, 0)) + ∑ x ∈ range n, ∑ x_1 ∈ range n, dek L 1 n 0 x x_1 * inner ℝ (u (n, 0)) (u (x, x_1)) + (∑ x ∈ range n, ∑ x_1 ∈ range n, dek L 1 x x_1 n 0 * inner ℝ (u (x, x_1)) (u (n, 0)) + ∑ x ∈ range n, ∑ x_1 ∈ range n, ∑ x_2 ∈ range n, ∑ x_3 ∈ range n, dek L 1 x x_1 x_2 x_3 * inner ℝ (u (x, x_1)) (u (x_2, x_3)))
  have a : ∑ p ∈ range n, ∑ q ∈ range n, dek L 1 n 0 p q * inner ℝ (u (n, 0)) (u (p, q)) = 4 * Z2 fun p r => dek L 1 n 0 p r * S.G (phi p) (phi r) := by
    simp only [Z2, mul_sum]; refine sumc fun p hp => sumc fun q hq => ?_
    --> p : ℕ;  hp : p < n;  q : ℕ;  hq : q < n
    --> ⊢ dek L 1 n 0 p q * inner ℝ (u (n, 0)) (u (p, q)) = 4 * (dek L 1 n 0 p q * (S.G (phi p)) (phi q))
    rw [real_inner_comm, u0, hu p hp, real_inner_smul_right, inner_add_left, M.adjoint, M.adjoint, ← γ, ← γ]; simp (disch := omega) only [H.g, if_true]; /-> ⊢ dek L 1 n 0 p q * (2 * ((S.G (phi p)) (phi q) + (S.G (phi p)) (phi q))) = … -/ ring
  have b : ∑ p ∈ range n, ∑ q ∈ range n, dek L 1 p q n 0 * inner ℝ (u (p, q)) (u (n, 0)) = ∑ p ∈ range n, ∑ q ∈ range n, dek L 1 n 0 p q * inner ℝ (u (n, 0)) (u (p, q)) :=
    sumr fun p => sumr fun q => congrArg₂ _ (by simp only [dek_eq, Zb, tix_comm, mul_comm]) (real_inner_comm _ _)
  have c : (S4 fun p q r s => dek L 1 p q r s * inner ℝ (u (p, q)) (u (r, s))) = 2 * (2 * (S4 fun p q r s => dek L 1 p q r s * S.d p s q r) +
      (S4 fun p q r s => if q = s then dek L 1 p q r s * S.G (phi p) (phi r) else 0) - S4 fun p q r s => dek L 1 p q r s * S.d p s r q) := by
    simp only [← S4_mul, ← S4_add, ← S4_sub]; refine S4_c fun p hp q hq r hr s hs => ?_
    --> p : ℕ;  hp : p < n;  q : ℕ;  hq : q < n;  r : ℕ;  hr : r < n;  s : ℕ;  hs : s < n
    --> ⊢ … = 2 * ((2 * (dek L 1 p q r s * S.d p s q r) + …) - dek L 1 p q r s * S.d p s r q)
    simp (disch := omega) only [hu, inner_add_left, inner_add_right, M.G, H.g, H.d, dl2]
    simp only [zero_ne_one, one_ne_zero, and_self, if_true, if_false]; /-> ⊢ dek L 1 p q r s * ((if q = s then 1 else 0) * (S.G (phi p)) (phi r) - (S.d p s r q - S.d p s q r) + (0 * 0 - (0 - S.d p s q r)) + (0 * 0 - (0 - S.d p s q r) + ((if q = s then 1 else 0) * (S.G (phi p)) (phi r) - (S.d p s r q - S.d p s q r)))) = … -/ split_ifs <;> ring
  rw [S4_d, S4_b fun p q r s => dek L 1 p q r s * S.d p s q r, S4_a fun p q r s => dek L 1 p q r s * S.d p s r q, S4] at c
  --> c : ∑ p ∈ range n, ∑ q ∈ range n, ∑ r ∈ range n, ∑ s ∈ range n, … = 2 * (((2 * S4 fun p q r s => dek L 1 p r s q * S.d p q r s) + Z2 fun p r => ∑ q ∈ range n, dek L 1 p q r q * (S.G (phi p)) (phi r)) - S4 fun p q r s => dek L 1 p s r q * S.d p q r s)
  rw [b, a, c, u0, real_inner_smul_left, real_inner_smul_right, M.normal] at h; /-> h : 0 ≤ (dek L 1 n 0 n 0 * (2 * (2 * 1)) + 4 * Z2 fun p r => dek L 1 n 0 p r * (S.G (phi p)) (phi r)) + ((4 * Z2 fun p r => dek L 1 n 0 p r * (S.G (phi p)) (phi r)) + 2 * (((2 * S4 fun p q r s => dek L 1 p r s q * S.d p q r s) + Z2 fun p r => ∑ q ∈ range n, dek L 1 p q r q * (S.G (phi p)) (phi r)) - S4 fun p q r s => dek L 1 p s r q * S.d p q r s)) -/ linarith
omit Z hL H in
def St.K (S : St ψ) (c t p r : ℕ) := (5 - (t : ℝ)) * S.G (phi p) (phi r) - ∑ q ∈ range Numerics.n, if blv q ≤ c then S.d p q r q - t * S.d p q q r else 0
omit Z hL H in
def St.N (S : St ψ) (c : ℕ) := ∑ q ∈ range Numerics.n, if blv q ≤ c then S.G (phi q) (phi q) else 0
omit hL in
theorem contr (c) {t} (ht : t < 2) : psd n (S.K c t) ∧ (psd n fun p r => (if p = r then 5 - S.N c else 0) - S.K c t p r) ∧ S.N c ≤ 5 := by
  let I (c) := ((range n).filter (blv · ≤ c)).image (2 * · + 1)
  have hI (c) : ∀ r ∈ I c, r % 2 = 1 := by simp only [I, mem_image]; rintro _ ⟨i, _, rfl⟩; /-> i : ℕ;  left✝ : i ∈ {x ∈ range n | blv x ≤ c}  ⊢ (2 * i + 1) % 2 = 1 -/ omega
  have sI (c) (f : ℕ → ℝ) : ∑ r ∈ I c, f r = ∑ q ∈ range n, if blv q ≤ c then f (2 * q + 1) else 0 := by rw [sum_image (fun _ _ _ _ h => by simpa using h), sum_filter]
  have e {p q r} (hp : p < n) (hq : q < n) (hr : r < n) : M.Γ (2 * p + t) (2 * q + 1) (2 * r + t) (2 * q + 1) = S.d p q r q - t * S.d p q q r := by
    simp (disch := omega) only [H.d]; /-> ⊢ ((if True ∧ True then S.d p q r q else 0) - if t = 1 ∧ 1 = t then S.d p q q r else 0) = S.d p q r q - ↑t * S.d p q q r -/ interval_cases t <;> simp
  have e' {p q r} (hp : p < n) (hq : q < n) (hr : r < n) : M.Γ (2 * q + 1) (2 * p + t) (2 * q + 1) (2 * r + t) = S.d p q r q - t * S.d p q q r := by
    rw [M.Γ_swap_left, M.Γ_swap_right, neg_neg, e hp hq hr]
  have dt (r) : δ ((2 * r + t) % 2) 1 = t := by interval_cases t <;> simp [δ]
  have c5 : (spinCount 10 5 1 : ℝ) = 5 := by simp [spinCount]
  refine ⟨psd_congr (M.psd_contraction 1 (hI c) n (2 * · + t)) fun p hp r hr => ?_, ?_, le_of_eq_of_le ?_ ((M.trace_le 1 (hI c)).trans_eq c5)⟩
  --> p : ℕ;  hp : p < n;  r : ℕ;  hr : r < n
  --> ⊢ (↑(spinCount 10 5 1) - δ ((2 * r + t) % 2) 1) * M.γ (2 * p + t) (2 * r + t) - ∑ r_1 ∈ I c, M.Γ (2 * p + t) r_1 (2 * r + t) r_1 = S.K c t p r
  · simp only [sI, H.g t t hp hr ht ht, if_true, dt, c5]; /-> ⊢ ((5 - ↑t) * (S.G (phi p)) (phi r) - ∑ q ∈ range n, if blv q ≤ c then M.Γ (2 * p + t) (2 * q + 1) (2 * r + t) (2 * q + 1) else 0) = S.K c t p r -/ exact congrArg _ (sumc fun q hq => by rw [e hp hq hr])
  swap; rw [sI]; /-> ⊢ S.N c = ∑ q ∈ range n, if blv q ≤ c then M.γ (2 * q + 1) (2 * q + 1) else 0 -/ exact sumc fun q hq => by simp (disch := omega) only [H.g, if_true]
  --> ⊢ psd n fun p r => (if p = r then 5 - S.N c else 0) - S.K c t p r
  refine psd_congr (psd_transpose (psd_add (M.psd_outside 1 (hI 2) n fun p => M.c (2 * p + t) M.Ψ) (psd_sum (s := range n) fun q _ =>
    psd_mul (t := if blv q ≤ c then 0 else 1) (by positivity) (psd_inner n fun p => M.c (2 * p + t) (M.a (2 * q + 1) M.Ψ))))) fun p hp r hr => ?_
  --> p : ℕ;  hp : p < n;  r : ℕ;  hr : r < n
  --> ⊢ inner ℝ ((M.c (2 * r + t)) M.Ψ) ((M.total 1) ((M.c (2 * p + t)) M.Ψ)) - ∑ r_1 ∈ I 2, inner ℝ ((M.a r_1) ((M.c (2 * r + t)) M.Ψ)) ((M.a r_1) ((M.c (2 * p + t)) M.Ψ)) + ∑ a ∈ range n, (if blv a ≤ c then 0 else 1) * inner ℝ ((M.c (2 * r + t)) ((M.a (2 * a + 1)) M.Ψ)) ((M.c (2 * p + t)) ((M.a (2 * a + 1)) M.Ψ)) = …
  have k (P R q) : inner ℝ (M.a q (M.c R M.Ψ)) (M.a q (M.c P M.Ψ)) = δ q R * δ q P - δ q R * M.γ P q - δ q P * M.γ q R + δ R P * M.γ q q - M.Γ q P q R := by
    simp only [M.ac q, inner_sub_left, inner_sub_right, real_inner_smul_left, real_inner_smul_right, M.G, M.normal]
    --> ⊢ δ q P * (δ q R * 1) - δ q P * inner ℝ ((M.c R) ((M.a q) M.Ψ)) M.Ψ - (δ q R * inner ℝ M.Ψ ((M.c P) ((M.a q) M.Ψ)) - (δ R P * M.γ q q - M.Γ q P q R)) = …
    rw [real_inner_comm (M.c _ _) M.Ψ, M.adjoint, M.adjoint, ← γ, ← γ, M.γ_comm P q]; /-> ⊢ δ q P * (δ q R * 1) - δ q P * M.γ q R - (δ q R * M.γ q P - (δ R P * M.γ q q - M.Γ q P q R)) = δ q R * δ q P - δ q R * M.γ q P - δ q P * M.γ q R + δ R P * M.γ q q - M.Γ q P q R -/ ring
  rw [sI, sub_add, ← sum_sub_distrib, sumc (g := fun q => (if q = r then t * ((if p = r then 1 else 0) - S.G (phi p) (phi r)) else 0) - (if q = p then t * S.G (phi p) (phi r) else 0) +
    (if p = r then 1 else 0) * (if blv q ≤ c then S.G (phi q) (phi q) else 0) - if blv q ≤ c then S.d p q r q - t * S.d p q q r else 0) fun q hq => ?_]
  --> ⊢ … - ∑ i ∈ range n, ((((if i = r then ↑t * ((if p = r then 1 else 0) - (S.G (phi p)) (phi r)) else 0) - if i = p then ↑t * (S.G (phi p)) (phi r) else 0) + (if p = r then 1 else 0) * if blv i ≤ c then (S.G (phi i)) (phi i) else 0) - if blv i ≤ c then S.d p i r i - ↑t * S.d p i i r else 0) = …
  · simp only [sum_sub_distrib, sum_add_distrib, ← mul_sum, sum_ite_eq', mem_range, hp, hr, if_true, M.total_c, M.total_Ψ, map_smul, inner_add_right, real_inner_smul_right, M.inner_c, M.normal, dt, c5]
    --> ⊢ 5 * (δ (2 * r + t) (2 * p + t) * 1 - inner ℝ ((M.a (2 * p + t)) M.Ψ) ((M.a (2 * r + t)) M.Ψ)) + ↑t * (δ (2 * r + t) (2 * p + t) * 1 - inner ℝ ((M.a (2 * p + t)) M.Ψ) ((M.a (2 * r + t)) M.Ψ)) - ((… - ↑t * (S.G (phi p)) (phi r) + (if p = r then 1 else 0) * ∑ i ∈ range n, …) - ∑ x ∈ range n, if blv x ≤ c then S.d p x r x - ↑t * S.d p x x r else 0) = …
    rw [← γ, H.g t t hp hr ht ht, dl2 _ _ _ _ ht ht, St.K, St.N]; simp only [if_true, eq_comm (a := r)]; /-> ⊢ 5 * ((if p = r then 1 else 0) * 1 - (S.G (phi p)) (phi r)) + ↑t * ((if p = r then 1 else 0) * 1 - (S.G (phi p)) (phi r)) - … = (if p = r then 5 - ∑ q ∈ range n, if blv q ≤ c then (S.G (phi q)) (phi q) else 0 else 0) - ((5 - ↑t) * (S.G (phi p)) (phi r) - ∑ x ∈ range n, if blv x ≤ c then S.d p x r x - ↑t * S.d p x x r else 0) -/ split_ifs <;> ring
  --> q : ℕ;  hq : q < n  ⊢ (long)
  · simp (disch := omega) only [k, M.G, e', H.g, dl2, if_true, (Z.2.2.2.2.2.2.1 q hq).1, eq_comm (a := r)]
    generalize S.d p q r q - t * S.d p q q r = X
    --> X : ℝ  ⊢ (long)
    interval_cases t <;> simp only [one_ne_zero, if_true, if_false, Nat.cast_zero, Nat.cast_one] <;> split_ifs <;> first | omega | (subst_vars; ring1)
theorem cCon {c t} (hc : c < 3) (ht : t < 2) : 0 ≤ 5 * ∑ q ∈ range n, Zd L c (t + 2) q q -
    (Z2 fun p r => ((5 - (t : ℝ)) * (Zd L c (t + 2) p r - Zd L c t p r) + if p = r ∧ blv p ≤ c then ∑ q ∈ range n, Zd L c (t + 2) q q else 0) * S.G (phi p) (phi r)) +
    Z2 fun p r => ∑ q ∈ range n, (if blv q ≤ c then Zd L c (t + 2) p r - Zd L c t p r else 0) * (S.d p q r q - t * S.d p q q r) := by
  have k {t} (ht : t < 4) {K} (h : psd n K) : 0 ≤ Z2 fun p r => K p r * Zd L c t p r := psd_trace h (fun x =>
    (Z.2.2.1 L hL c hc t ht fun p => if blv p + c ≤ 2 then x p else 0).trans_eq (sumr fun p => sumr fun r => by simp only [Zd, ite_and]; /-> ht✝ : t✝ < 2;  ht : t < 4;  K : ℕ → ℕ → ℝ;  h : psd n K;  x : ℕ → ℝ;  p r : ℕ  ⊢ ((if blv p + c ≤ 2 then x p else 0) * Zc L c t p r * if blv r + c ≤ 2 then x r else 0) = (x p * if blv p + c ≤ 2 then if blv r + c ≤ 2 then Zc L c t p r else 0 else 0) * x r -/ split_ifs <;> ring))
    fun p _ r _ => by simp only [Zd, Zc, and_comm, max_comm, min_comm]
  refine (add_nonneg (k (t := t) (by omega) (contr Z H c ht).1) (k (t := t + 2) (by omega) (contr Z H c ht).2.1)).trans_eq ?_
  --> ⊢ ((Z2 fun p r => S.K c t p r * Zd L c t p r) + Z2 fun p r => ((if p = r then 5 - S.N c else 0) - S.K c t p r) * Zd L c (t + 2) p r) = …
  have a : (Z2 fun p r => (if p = r then 5 - S.N c else 0) * Zd L c (t + 2) p r) = (5 - S.N c) * ∑ q ∈ range n, Zd L c (t + 2) q q := by rw [mul_sum]; /-> ⊢ … = ∑ i ∈ range n, (5 - S.N c) * Zd L c (t + 2) i i -/ exact sumc fun p hp => sum_pick hp _ _
  have b (T : ℝ) : (Z2 fun p r => (if p = r ∧ blv p ≤ c then T else 0) * S.G (phi p) (phi r)) = T * S.N c := by rw [St.N, mul_sum]; /-> ⊢ … = ∑ i ∈ range n, T * if blv i ≤ c then (S.G (phi i)) (phi i) else 0 -/ exact sumc fun p hp => by simp [ite_and, hp]
  have d (p r) (T : ℝ) : ∑ q ∈ range n, (if blv q ≤ c then T else 0) * (S.d p q r q - t * S.d p q q r) = (5 - t) * T * S.G (phi p) (phi r) - S.K c t p r * T := by
    rw [St.K, sub_mul (_ * _), mul_right_comm, sub_sub_cancel, sum_mul]; /-> ⊢ … = ∑ i ∈ range n, (if blv i ≤ c then S.d p i r i - ↑t * S.d p i i r else 0) * T -/ exact sumr fun q => by split_ifs <;> ring
  simp only [d]; simp only [Z2] at a b ⊢
  --> a : ∑ x ∈ range n, ∑ x_1 ∈ range n, (if x = x_1 then 5 - S.N c else 0) * Zd L c (t + 2) x x_1 = …
  --> b : ∀ (T : ℝ), ∑ x ∈ range n, ∑ x_1 ∈ range n, (if x = x_1 ∧ blv x ≤ c then T else 0) * (S.G (phi x)) (phi x_1) = T * S.N c
  --> ⊢ (long)
  simp only [add_mul, sub_mul (ite _ _ _), mul_sub (S.K _ _ _ _), sum_add_distrib, sum_sub_distrib, a, b]; ring
theorem cP (n7 : 7 ≤ n) (z : ∀ j < 2 ^ L - 1, chain M.a 10 (fun i => 2 * borb j i + i.val / 5) M.Ψ = 0) :
    0 ≤ zl0 L + (Z2 fun p r => (if p = r ∧ p < 6 then ∑ a ∈ range 2, zl L (2 * p + a) (2 * p + a) else 0) * S.G (phi p) (phi r)) +
    (Z2 fun p r => ∑ q ∈ range n, (if p = r ∧ p < 6 ∧ q < 6 then ∑ a ∈ range 2, ∑ b ∈ range 2, zl L (2 * p + a) (2 * q + b) else 0) * S.d p q r q) -
    Z2 fun p r => ∑ q ∈ range n, (if p = r ∧ p < 6 ∧ q < 6 then ∑ a ∈ range 2, zl L (2 * p + a) (2 * q + a) else 0) * S.d p q q r := by
  have j7 {j} (h : j < 2 ^ L - 1) : j < 7 := by interval_cases L <;> omega
  have l12 (j i) (h : i < 10) : 2 * borb j i + i / 5 < 12 := by unfold borb; /-> ⊢ (2 * if i = slot j then 5 else i % 5) + i / 5 < 12 -/ split_ifs <;> omega
  refine (pattern M (by decide) (2 ^ L - 1) (fun j i => 2 * borb j i + i / 5) (fun j hj => ⟨l12 j, fun v h => ?_⟩) (zl0 L) (zl L) fun b b2 c o => ?_).trans_eq ?_
  --> j : ℕ;  hj : j < 2 ^ L - 1;  v : Fock;  h : ∀ i < 10, (nn M (2 * borb j i + i / 5)) v = v
  --> ⊢ inner ℝ v M.Ψ = 0
  · have : ∀ j < 7, ∀ i k : Fin 10, 2 * borb j i + i.val / 5 = 2 * borb j k + k.val / 5 → i = k := by decide +kernel
    rw [chain_in M 10 (fun i => 2 * borb j i + i.val / 5) (this j (j7 hj)) v _ fun i => h i i.2, z j hj, inner_zero_right]
  --> b : ℕ → ℕ;  b2 : ∀ (p : ℕ), b p < 2;  c : ∀ s < 2, ∑ i ∈ range 6, b (2 * i + s) ≤ 5
  --> o : ∀ j < 2 ^ L - 1, ∑ i ∈ range 10, b (2 * borb j i + i / 5) < 10
  --> ⊢ 0 ≤ zl0 L + ∑ p ∈ range 12, ∑ q ∈ range 12, zl L p q * ↑(b p * b q)
  · have h := Z.2.2.2.2.2.2.2.1 L hL _ (b2 0) _ (b2 1) _ (b2 2) _ (b2 3) _ (b2 4) _ (b2 5) _ (b2 6) _ (b2 7) _ (b2 8) _ (b2 9) _ (b2 10) _ (b2 11)
    have e (p) (hp : p < 12) : sel p (b 0) (b 1) (b 2) (b 3) (b 4) (b 5) (b 6) (b 7) (b 8) (b 9) (b 10) (b 11) = b p := by clear h; interval_cases p <;> rfl
    rcases h with h | h | h | h
    --> h : 5 < ∑ i ∈ range 6, sel (2 * i) (b 0) (b 1) (b 2) (b 3) (b 4) (b 5) (b 6) (b 7) (b 8) (b 9) (b 10) (b 11)
    · exact absurd (c 0 two_pos) (h.trans_eq (sumc fun i hi => e _ (by omega))).not_ge
    --> h : 5 < ∑ i ∈ range 6, sel (2 * i + 1) (b 0) (b 1) (b 2) (b 3) (b 4) (b 5) (b 6) (b 7) (b 8) (b 9) (b 10) (b 11)
    · exact absurd (c 1 one_lt_two) (h.trans_eq (sumc fun i hi => e _ (by omega))).not_ge
    --> h : 0 < ∑ j ∈ range (2 ^ L - 1), (∑ i ∈ range 10, sel (2 * borb j i + i / 5) (b 0) (b 1) (b 2) (b 3) (b 4) (b 5) (b 6) (b 7) (b 8) (b 9) (b 10) (b 11)) / 10
    · exact absurd (sum_eq_zero fun j hj => Nat.div_eq_of_lt ((sumc fun i hi => e _ (l12 j i hi)).trans_lt (o j (mem_range.1 hj)))) h.ne'
    --> h : 0 ≤ zl0 L + ∑ p ∈ range 12, ∑ q ∈ range 12, zl L p q * ↑(sel p (b 0) (b 1) (b 2) (b 3) (b 4) (b 5) (b 6) (b 7) (b 8) (b 9) (b 10) (b 11) * sel q (b 0) (b 1) (b 2) (b 3) (b 4) (b 5) (b 6) (b 7) (b 8) (b 9) (b 10) (b 11))
    · exact h.trans_eq (congrArg _ (sumc fun p hp => sumc fun q hq => by rw [e p hp, e q hq]))
  --> ⊢ zl0 L + ∑ p ∈ range 12, ∑ q ∈ range 12, zl L p q * (δ p q * M.γ p p + M.Γ p q p q) = …
  have k (f : ℕ → ℝ) : ∑ p ∈ range 12, f p = ∑ p ∈ range 6, (f (2 * p + 0) + f (2 * p + 1)) := by simp [sum_range_succ, add_assoc]
  have n6 : 6 ≤ n := by omega
  have a (X : ℕ → ℝ) : (Z2 fun p r => (if p = r ∧ p < 6 then X p else 0) * S.G (phi p) (phi r)) = ∑ p ∈ range 6, ∑ q ∈ range 6, if p = q then X p * S.G (phi p) (phi p) else 0 := by
    rw [← sum_cut n6]; /-> ⊢ … = ∑ i ∈ range n, if i < 6 then ∑ q ∈ range 6, if i = q then X i * (S.G (phi i)) (phi i) else 0 else 0 -/ exact sumc fun p hp => by simp +contextual [ite_and, hp]
  have b (X : ℕ → ℕ → ℝ) (Y : ℕ → ℕ → ℕ → ℝ) : (Z2 fun p r => ∑ q ∈ range n, (if p = r ∧ p < 6 ∧ q < 6 then X p q else 0) * Y p q r) = ∑ p ∈ range 6, ∑ q ∈ range 6, X p q * Y p q p := by
    rw [← sum_cut2 n6]; /-> ⊢ … = ∑ i ∈ range n, ∑ j ∈ range n, if i < 6 ∧ j < 6 then X i j * Y i j i else 0 -/ exact sumc fun p hp => by simp [ite_and, hp]
  rw [a, b _ fun p q r => S.d p q r q, b _ fun p q r => S.d p q q r, add_assoc, add_sub_assoc]; simp only [k, ← sum_add_distrib, ← sum_sub_distrib]
  refine congrArg _ (sumc fun p hp => sumc fun q hq => ?_)
  --> p : ℕ;  hp : p < 6;  q : ℕ;  hq : q < 6  ⊢ (long)
  simp (disch := omega) only [H.g, H.d, dl2, sum_range_succ, sum_range_zero]; simp only [zero_ne_one, one_ne_zero, and_self, if_true, if_false]
  split_ifs <;> subst_vars <;> ring
omit H hL in
theorem cW {e} (he : e < 2) (F : TFa) : ∑ w ∈ range 4, ∑ i ∈ range (fns (sb e w)), ∑ j ∈ range (fns (sb e w)), Zb L (4 + sb e w / 3) (sb e w % 3) i j * S.D (fS e w i) (fS e w j) =
    S4 fun p q r s => dek L (4 + e) p q r s * S.d p q r s := by
  simp only [dek_eq, sum_mul]; rw [← S4_sum]; refine sumc fun w hw => ?_
  --> w : ℕ;  hw : w < 4
  --> ⊢ … = S4 fun p q r s => cfv (4 + e) p q w * cfv (4 + e) r s w * Zb L (4 + e) (min w 2) (dix (4 + e) p q w) (dix (4 + e) r s w) * S.d p q r s
  have f {i} (hi : i < fns (sb e w)) : fS e w i = TT n (FU e w i) phi := fS_TT fun t ht => by have := (F.p.f.2.2.2.2.2.1 e he w hw i (Nat.lt_add_right _ hi)).2.2.2.2.2 t ht; /-> i : ℕ;  hi : i < fns (sb e w);  t : ℕ;  ht : t < fn e w i;  this : fp e w i t < n ∧ fq e w i t < n ∧ blv (fp e w i t) + blv (fq e w i t) ≤ 2  ⊢ fp e w i t < n ∧ fq e w i t < n -/ omega
  rw [sumc fun i hi => sumc fun j hj => by rw [f hi, f hj, S.D_TT, ← S4_mul]]; simp only [S4_sum]; refine S4_c fun p hp q hq r hr s hs => ?_
  --> p : ℕ;  hp : p < n;  q : ℕ;  hq : q < n;  r : ℕ;  hr : r < n;  s : ℕ;  hs : s < n
  --> ⊢ ∑ i ∈ range (fns (sb e w)), ∑ i_1 ∈ range (fns (sb e w)), Zb L (4 + sb e w / 3) (sb e w % 3) i i_1 * (FU e w i p q * FU e w i_1 r s * S.d p q r s) = …
  obtain ⟨a, A⟩ := Z.2.2.2.2.2.1 e he w hw p hp q hq; obtain ⟨b, B⟩ := Z.2.2.2.2.2.1 e he w hw r hr s hs
  --> a : dix (4 + e) p q w < fns (sb e w)
  --> A : ∀ i < fns (sb e w), FU e w i p q = if dix (4 + e) p q w = i then cfv (4 + e) p q w else 0
  --> b : dix (4 + e) r s w < fns (sb e w)
  --> B : ∀ i < fns (sb e w), FU e w i r s = if dix (4 + e) r s w = i then cfv (4 + e) r s w else 0
  rw [sumc fun i hi => sumc fun j hj => by rw [A i hi, B j hj], show sb e w / 3 = e by unfold sb; omega, show sb e w % 3 = min w 2 by unfold sb; /-> ⊢ (3 * e + min w 2) % 3 = min w 2 -/ omega]
  --> ⊢ ∑ i ∈ range (fns (sb e w)), ∑ i_1 ∈ range (fns (sb e w)), Zb L (4 + e) (min w 2) i i_1 * (((if dix (4 + e) p q w = i then cfv (4 + e) p q w else 0) * if dix (4 + e) r s w = i_1 then cfv (4 + e) r s w else 0) * S.d p q r s) = …
  simp only [ite_mul, mul_ite, zero_mul, mul_zero, sum_ite_eq, mem_range, a, b, if_true]; /-> ⊢ … * (cfv (4 + e) p q w * cfv (4 + e) r s w * S.d p q r s) = cfv (4 + e) p q w * cfv (4 + e) r s w * Zb L (4 + e) (min w 2) (dix (4 + e) p q w) (dix (4 + e) r s w) * S.d p q r s -/ ring
omit hL in
theorem resid : ELo L ≤ RC L + (Z2 fun p r => R2 L p r * S.G (phi p) (phi r)) + S4 fun p q r s => R4 L p q r s * S.d p q r s := by
  have lv := Z.2.2.2.2.2.2.1
  --> lv : ∀ p < n, blv p ≤ 2 ∧ (7 ≤ p ∨ blv p = 0)
  obtain ⟨K, -, N⟩ := contr Z H 2 two_pos
  --> K : psd n (S.K 2 0);  N : S.N 2 ≤ 5
  rw [St.N, sumc fun q hq => if_pos (lv q hq).1] at N
  --> N : ∑ i ∈ range n, (S.G (phi i)) (phi i) ≤ 5
  have a := frob (range n) (fun p r => (R2 L p r + R2 L r p) / 2) (fun p => an 0 (phi p) (embed 5 ψ)) (T := 5) (by simpa only [S.a1 _ _ two_pos] using N) le_rfl
  --> a : -(5 * √(∑ a ∈ range n, ∑ b ∈ range n, ((R2 L a b + R2 L b a) / 2) ^ 2)) ≤ ∑ a ∈ range n, ∑ b ∈ range n, (R2 L a b + R2 L b a) / 2 * inner ℝ (((an 0) (phi a)) (embed 5 ψ)) (((an 0) (phi b)) (embed 5 ψ))
  have z {p q r s} (hp : p < n) (hq : q < n) (hr : r < n) (hs : s < n) (h : 4 < blv p + blv q + blv r + blv s) : R4 L p q r s = 0 := by
    have d {y p q r s} (hy : y < 6) (hp : p < n) (hq : q < n) (hr : r < n) (hs : s < n) (h : 4 < blv p + blv q + blv r + blv s) : dek L y p q r s = 0 := if_pos (by
      --> hp✝ : p✝ < n;  hq✝ : q✝ < n;  hr✝ : r✝ < n;  hs✝ : s✝ < n;  h✝ : 4 < blv p✝ + blv q✝ + blv r✝ + blv s✝
      --> y : ℕ;  hy : y < 6  ⊢ dms y p q = 0 ∨ dms y r s = 0 ∨ ∑ w ∈ range 4, dcf y p q w * dcf y r s w = 0
      have := Z.2.2.2.2.1 y hy p hp q hq; have := Z.2.2.2.2.1 y hy r hr s hs; /-> this✝ : blv p + blv q ≤ 2 ∨ dms y p q = 0;  this : blv r + blv s ≤ 2 ∨ dms y r s = 0 -/ omega)
    have e {t p q r} (h : 4 < blv p + blv q + blv r + blv q) : Ze L t p q r = 0 := sum_eq_zero fun c _ => by unfold Zd; /-> hp : p✝ < n;  hq : q✝ < n;  hr : r✝ < n;  h✝ : 4 < blv p✝ + blv q✝ + blv r✝ + blv s;  t : ℕ;  h : 4 < blv p + blv q + blv r + blv q;  c : ℕ;  x✝ : c ∈ range 3  ⊢ (if blv q ≤ c then (if blv p + c ≤ 2 ∧ blv r + c ≤ 2 then Zc L c (t + 2) p r else 0) - if blv p + c ≤ 2 ∧ blv r + c ≤ 2 then Zc L c t p r else 0 else 0) = 0 -/ split_ifs <;> first | omega | simp
    have := lv p hp; have := lv q hq; have := lv r hr; have := lv s hs
    --> this✝² : blv p ≤ 2 ∧ (7 ≤ p ∨ blv p = 0);  this✝¹ : blv q ≤ 2 ∧ (7 ≤ q ∨ blv q = 0)
    --> this✝ : blv r ≤ 2 ∧ (7 ≤ r ∨ blv r = 0);  this : blv s ≤ 2 ∧ (7 ≤ s ∨ blv s = 0)
    simp (disch := omega) only [R4, d]
    --> ⊢ (((if r < 7 ∧ s < 7 then Numerics.LT p q r s else 0) + 0 + 3 * 0 + 0 + 0 - 2 * 0 - 0 - 0 - if q = s then Ze L 0 p q r + Ze L 1 p q r + if p = r ∧ p < 6 ∧ q < 6 then ∑ a ∈ range 2, ∑ b ∈ range 2, zl L (2 * p + a) (2 * q + b) else 0 else 0) + if q = r then Ze L 1 p q s + if p = s ∧ p < 6 ∧ q < 6 then ∑ a ∈ range 2, zl L (2 * p + a) (2 * q + a) else 0 else 0) = 0
    rw [if_neg (by omega), ite_eq_right_iff.2 fun x : q = s => by subst x; rw [e (by omega), e (by omega), if_neg (by omega)]; /-> hs : q < n;  h : 4 < blv p + blv q + blv r + blv q;  this : blv q ≤ 2 ∧ (7 ≤ q ∨ blv q = 0)  ⊢ 0 + 0 + 0 = 0 -/ simp,
      ite_eq_right_iff.2 fun x : q = r => by subst x; rw [e (by omega), if_neg (by omega)]; simp]; /-> ⊢ 0 + 0 + 3 * 0 + 0 + 0 - 2 * 0 - 0 - 0 - 0 + 0 = 0 -/ simp
  have b := frob (range n ×ˢ range n) (fun a b => R4 L a.1 a.2 b.1 b.2 + R4 L a.2 a.1 b.2 b.1 + R4 L b.1 b.2 a.1 a.2 + R4 L b.2 b.1 a.2 a.1)
    (fun a => an 1 (phi a.2) (an 0 (phi a.1) (embed 5 ψ))) (T := 25) (B := 4 * RN4 L) (by
      --> ⊢ ∑ a ∈ range n ×ˢ range n, inner ℝ (((an 1) (phi a.2)) (((an 0) (phi a.1)) (embed 5 ψ))) (((an 1) (phi a.2)) (((an 0) (phi a.1)) (embed 5 ψ))) ≤ 25
      simp only [S.a2, sum_product]; refine (suml (g := fun p => 5 * S.G (phi p) (phi p)) fun p hp => ?_).trans (by rw [← mul_sum]; /-> ⊢ 5 * ∑ i ∈ range n, (S.G (phi i)) (phi i) ≤ 25 -/ linarith)
      --> p : ℕ;  hp : p < n
      --> ⊢ ∑ x ∈ range n, (S.D ((tp (phi p)) (phi x))) ((tp (phi p)) (phi x)) ≤ 5 * (S.G (phi p)) (phi p)
      have : 0 ≤ S.K 2 0 p p := by simpa using psd_reindex K {p} id (by simpa) fun _ => 1
      rw [St.K, sumc fun q hq => if_pos (lv q hq).1] at this; simpa [St.d] using this) (by
      --> ⊢ ∑ a ∈ range n ×ˢ range n, ∑ b ∈ range n ×ˢ range n, (R4 L a.1 a.2 b.1 b.2 + R4 L a.2 a.1 b.2 b.1 + R4 L b.1 b.2 a.1 a.2 + R4 L b.2 b.1 a.2 a.1) ^ 2 ≤ 4 * RN4 L
      simp only [sum_product]; change S4 (RS4 L) ≤ _
      --> ⊢ S4 (RS4 L) ≤ 4 * RN4 L
      have e : RN4 L = S4 fun p q r s => if q < p + 1 then if r < p + 1 then if s < p + 1 then RS4 L p q r s else 0 else 0 else 0 := sumc fun p hp => by
        --> p : ℕ;  hp : p < n
        --> ⊢ (∑ q ∈ range (p + 1), ∑ r ∈ range (p + 1), if 4 < blv p + blv q + blv r then 0 else ∑ s ∈ range (p + 1), if 4 < blv p + blv q + blv r + blv s then 0 else RS4 L p q r s) = ∑ q ∈ range n, ∑ r ∈ range n, ∑ s ∈ range n, (fun p q r s => if q < p + 1 then if r < p + 1 then if s < p + 1 then RS4 L p q r s else 0 else 0 else 0) p q r s
        simp only [sum_ite_irrel, sum_const_zero, sum_cut (show p + 1 ≤ n from hp)]; refine sumc fun q hq => sumc fun r hr => ?_
        --> q : ℕ;  hq : q < p + 1;  r : ℕ;  hr : r < p + 1
        --> ⊢ (if 4 < blv p + blv q + blv r then 0 else …) = ∑ i ∈ range (p + 1), RS4 L p q r i
        have y {s} (hs : s < p + 1) (h : 4 < blv p + blv q + blv r + blv s) : 0 = RS4 L p q r s := by simp (disch := omega) only [RS4, z]; /-> ⊢ 0 = (0 + 0 + 0 + 0) ^ 2 -/ simp
        split_ifs; /-> h✝ : 4 < blv p + blv q + blv r  ⊢ 0 = ∑ i ∈ range (p + 1), RS4 L p q r i -/ exact (sum_eq_zero fun s hs => (y (mem_range.1 hs) (by omega)).symm).symm
        --> h✝ : ¬4 < blv p + blv q + blv r  ⊢ (∑ s ∈ range (p + 1), …) = ∑ i ∈ range (p + 1), RS4 L p q r i
        exact sumc fun s hs => ite_eq_right_iff.2 (y hs)
      rw [show 4 * RN4 L = RN4 L + RN4 L + RN4 L + RN4 L by ring]
      --> ⊢ S4 (RS4 L) ≤ RN4 L + RN4 L + RN4 L + RN4 L
      nth_rw 1 [e]; nth_rw 1 [e.trans (S4_f _)]; nth_rw 1 [e.trans (S4_t _)]; rw [(e.trans (S4_t _)).trans (S4_f _), ← S4_add, ← S4_add, ← S4_add]
      --> ⊢ S4 (RS4 L) ≤ S4 fun p q r s => (((if q < p + 1 then if r < p + 1 then if s < p + 1 then RS4 L p q r s else 0 else 0 else 0) + if p < q + 1 then if s < q + 1 then if r < q + 1 then RS4 L q p s r else 0 else 0 else 0) + if s < r + 1 then if p < r + 1 then if q < r + 1 then RS4 L r s p q else 0 else 0 else 0) + if r < s + 1 then if q < s + 1 then if p < s + 1 then RS4 L s r q p else 0 else 0 else 0
      refine suml fun p _ => suml fun q _ => suml fun r _ => suml fun s _ => ?_
      --> p : ℕ;  x✝³ : p < n;  q : ℕ;  x✝² : q < n;  r : ℕ;  x✝¹ : r < n;  s : ℕ;  x✝ : s < n
      --> ⊢ RS4 L p q r s ≤ (fun p q r s => …) p q r s
      have : 0 ≤ RS4 L p q r s := sq_nonneg _
      beta_reduce; rw [show RS4 L q p s r = RS4 L p q r s by unfold RS4; ring, show RS4 L r s p q = RS4 L p q r s by unfold RS4; ring, show RS4 L s r q p = RS4 L p q r s by unfold RS4; /-> ⊢ (R4 L s r q p + R4 L r s p q + R4 L q p s r + R4 L p q r s) ^ 2 = (R4 L p q r s + R4 L q p s r + R4 L r s p q + R4 L s r q p) ^ 2 -/ ring]
      --> ⊢ RS4 L p q r s ≤ ((… + if p < q + 1 then if s < q + 1 then if r < q + 1 then RS4 L p q r s else 0 else 0 else 0) + if s < r + 1 then if p < r + 1 then if q < r + 1 then RS4 L p q r s else 0 else 0 else 0) + if r < s + 1 then if q < s + 1 then if p < s + 1 then RS4 L p q r s else 0 else 0 else 0
      generalize RS4 L p q r s = X at this; clear * - this; simp only [← ite_and]; /-> X : ℝ;  this : 0 ≤ X  ⊢ X ≤ (((if q < p + 1 ∧ r < p + 1 ∧ s < p + 1 then X else 0) + if p < q + 1 ∧ s < q + 1 ∧ r < q + 1 then X else 0) + if s < r + 1 ∧ p < r + 1 ∧ q < r + 1 then X else 0) + if r < s + 1 ∧ q < s + 1 ∧ p < s + 1 then X else 0 -/ split_ifs <;> first | linarith | omega)
  --> b : -(25 * √(4 * RN4 L)) ≤ ∑ a ∈ range n ×ˢ range n, ∑ b ∈ range n ×ˢ range n, (R4 L a.1 a.2 b.1 b.2 + R4 L a.2 a.1 b.2 b.1 + R4 L b.1 b.2 a.1 a.2 + R4 L b.2 b.1 a.2 a.1) * inner ℝ (((an 1) (phi a.2)) (((an 0) (phi a.1)) (embed 5 ψ))) (((an 1) (phi b.2)) (((an 0) (phi b.1)) (embed 5 ψ)))
  have s0 : ∑ p ∈ range n, ∑ r ∈ range n, R2 L r p * S.G (phi p) (phi r) = ∑ p ∈ range n, ∑ r ∈ range n, R2 L p r * S.G (phi p) (phi r) :=
    sum_comm.trans (sumr fun p => sumr fun r => by rw [S.G_comm])
  simp only [S.a1 _ _ two_pos, div_mul_eq_mul_div, add_mul, ← sum_div, sum_add_distrib] at a; simp only [S.a2, sum_product, ← St.d.eq_1, add_mul, sum_add_distrib] at b
  --> a : … ≤ (∑ x ∈ range n, ∑ x_1 ∈ range n, R2 L x x_1 * (S.G (phi x)) (phi x_1) + ∑ x ∈ range n, ∑ x_1 ∈ range n, R2 L x_1 x * (S.G (phi x)) (phi x_1)) / 2
  have s1 := S4_f fun p q r s => R4 L p q r s * S.d p q r s
  --> s1 : (S4 fun p q r s => R4 L p q r s * S.d p q r s) = S4 fun p q r s => R4 L q p s r * S.d q p s r
  have s2 := S4_t fun p q r s => R4 L p q r s * S.d p q r s
  --> s2 : (S4 fun p q r s => R4 L p q r s * S.d p q r s) = S4 fun p q r s => R4 L r s p q * S.d r s p q
  replace s1 := s1.trans (S4_c fun p _ q _ r _ s _ => congrArg _ (S.d_f p q r s))
  --> s1 : (S4 fun p q r s => R4 L p q r s * S.d p q r s) = S4 fun p q r s => R4 L q p s r * S.d p q r s
  replace s2 := s2.trans (S4_c fun p _ q _ r _ s _ => congrArg _ (S.d_t p q r s))
  --> s2 : (S4 fun p q r s => R4 L p q r s * S.d p q r s) = S4 fun p q r s => R4 L r s p q * S.d p q r s
  have s3 := (s2.trans (S4_f _)).trans (S4_c fun p _ q _ r _ s _ => congrArg _ (S.d_f p q r s))
  --> s3 : (S4 fun p q r s => R4 L p q r s * S.d p q r s) = S4 fun p q r s => R4 L s r q p * S.d p q r s
  simp only [S4, Z2, ELo] at s1 s2 s3 ⊢; linarith
end
theorem cert (F : TFa) (Z : Sos.Facts) {ψ} (S : St ψ) {L} (hL : L < 4) (z : ∀ j < 2 ^ L - 1, ov ψ phi (borb j ·) = 0) : ELo L ≤ states.energy ψ := by
  obtain ⟨M, H, ch⟩ := exists_md F S
  --> M : SpinOrbitals (fun x => x % 2) (spinCount 10 5);  H : Md S M
  --> ch : ∀ (t : Fin 10 → ℕ), (∀ (i : Fin 10), t i < n) → ov ψ phi t = 0 → chain M.a 10 (fun i => 2 * t i + ↑i / 5) M.Ψ = 0
  have n7 := F.f.2.2.1.2.2
  --> n7 : 7 ≤ n
  have E := energy_le F S (fun b => Zb L (4 + b / 3) (b % 3)) (Z.2.1 L hL)
  --> E : (econ + tr2 S.G n H1 phi + S4 fun p q r s => (if r < 7 ∧ s < 7 then Numerics.LT p q r s else 0) * S.d p q r s) + ∑ e ∈ range 2, ∑ w ∈ range 4, (2 - sgn e) * ∑ i ∈ range (fns (sb e w)), ∑ j ∈ range (fns (sb e w)), Zb L (4 + sb e w / 3) (sb e w % 3) i j * (S.D (fS e w i)) (fS e w j) ≤ states.energy ψ
  simp only [← mul_sum _ _ (2 - sgn _)] at E
  --> E : … + ∑ x ∈ range 2, (2 - sgn x) * ∑ i ∈ range 4, ∑ i_1 ∈ range (fns (sb x i)), ∑ j ∈ range (fns (sb x i)), Zb L (4 + sb x i / 3) (sb x i % 3) i_1 j * (S.D (fS x i i_1)) (fS x i j) ≤ states.energy ψ
  rw [sum_range_succ _ 1, sum_range_one, cW Z two_pos F, cW Z one_lt_two F] at E
  --> E : … + (((2 - sgn 0) * S4 fun p q r s => dek L (4 + 0) p q r s * S.d p q r s) + (2 - sgn 1) * S4 fun p q r s => dek L (4 + 1) p q r s * S.d p q r s) ≤ states.energy ψ
  have P := cP Z H hL n7 fun j hj => ch _ (fun i => by unfold borb; split_ifs <;> omega) (z j hj)
  --> P : 0 ≤ ((zl0 L + Z2 fun p r => (if p = r ∧ p < 6 then ∑ a ∈ range 2, zl L (2 * p + a) (2 * p + a) else 0) * (S.G (phi p)) (phi r)) + Z2 fun p r => ∑ q ∈ range n, (if p = r ∧ p < 6 ∧ q < 6 then ∑ a ∈ range 2, ∑ b ∈ range 2, zl L (2 * p + a) (2 * q + b) else 0) * S.d p q r q) - Z2 fun p r => ∑ q ∈ range n, (if p = r ∧ p < 6 ∧ q < 6 then ∑ a ∈ range 2, zl L (2 * p + a) (2 * q + a) else 0) * S.d p q q r
  have R := resid Z H (L := L)
  --> R : ELo L ≤ (RC L + Z2 fun p r => R2 L p r * (S.G (phi p)) (phi r)) + S4 fun p q r s => R4 L p q r s * S.d p q r s
  have d' (X : ℕ → ℕ → ℕ → ℕ → ℝ) : (S4 fun p q r s => (if q = r then X p q r s else 0) * S.d p q r s) = Z2 fun p r => ∑ q ∈ range n, X p q q r * S.d p q q r := by
    simp only [ite_mul, zero_mul]; /-> ⊢ (S4 fun p q r s => if q = r then X p q r s * S.d p q r s else 0) = … -/ exact (S4_34 _).trans (S4_d _)
  have d (X : ℕ → ℕ → ℕ → ℕ → ℝ) : (S4 fun p q r s => (if q = s then X p q r s else 0) * S.d p q r s) = Z2 fun p r => ∑ q ∈ range n, X p q r q * S.d p q r q := by
    simp only [ite_mul, zero_mul]; /-> ⊢ (S4 fun p q r s => if q = s then X p q r s * S.d p q r s else 0) = … -/ exact S4_d _
  simp only [R4, add_mul, sub_mul, S4_add, S4_sub, d, d', mul_assoc, S4_mul] at R
  have C := sum_nonneg fun t ht => sum_nonneg fun c hc => cCon Z H hL (mem_range.1 hc) (mem_range.1 ht)
  --> C : 0 ≤ ∑ i ∈ range 2, ∑ i_1 ∈ range 3, ((5 * ∑ q ∈ range n, Zd L i_1 (i + 2) q q - Z2 fun p r => ((5 - ↑i) * (Zd L i_1 (i + 2) p r - Zd L i_1 i p r) + if p = r ∧ blv p ≤ i_1 then ∑ q ∈ range n, Zd L i_1 (i + 2) q q else 0) * (S.G (phi p)) (phi r)) + Z2 fun p r => ∑ q ∈ range n, (if blv q ≤ i_1 then Zd L i_1 (i + 2) p r - Zd L i_1 i p r else 0) * (S.d p q r q - ↑i * S.d p q q r))
  have zs (k) (X : ℕ → ℕ → ℕ → ℝ) : ∑ c ∈ range k, Z2 (X c) = Z2 fun p r => ∑ c ∈ range k, X c p r := sum_comm_cycle.symm
  have ze (t p r) : ∑ c ∈ range 3, ∑ q ∈ range n, (if blv q ≤ c then Zd L c (t + 2) p r - Zd L c t p r else 0) * (S.d p q r q - t * S.d p q q r) =
      ∑ q ∈ range n, Ze L t p q r * S.d p q r q - t * ∑ q ∈ range n, Ze L t p q r * S.d p q q r := by rw [sum_comm]; unfold Ze; /-> ⊢ ∑ y ∈ range n, ∑ x ∈ range 3, (if blv y ≤ x then Zd L x (t + 2) p r - Zd L x t p r else 0) * (S.d p y r y - ↑t * S.d p y y r) = ∑ q ∈ range n, (∑ c ∈ range 3, if blv q ≤ c then Zd L c (t + 2) p r - Zd L c t p r else 0) * S.d p q r q - ↑t * ∑ q ∈ range n, (∑ c ∈ range 3, if blv q ≤ c then Zd L c (t + 2) p r - Zd L c t p r else 0) * S.d p q q r -/ ssring
  simp only [sum_add_distrib, sum_sub_distrib, zs 3, ze, ← mul_sum _ _ (5 : ℝ)] at C
  --> C : 0 ≤ (5 * ∑ i ∈ range 2, ∑ i_1 ∈ range 3, ∑ q ∈ range n, Zd L i_1 (i + 2) q q - ∑ x ∈ range 2, Z2 fun p r => ∑ c ∈ range 3, ((5 - ↑x) * (Zd L c (x + 2) p r - Zd L c x p r) + if p = r ∧ blv p ≤ c then ∑ q ∈ range n, Zd L c (x + 2) q q else 0) * (S.G (phi p)) (phi r)) + ∑ x ∈ range 2, Z2 fun p r => ∑ q ∈ range n, Ze L x p q r * S.d p q r q - ↑x * ∑ q ∈ range n, Ze L x p q r * S.d p q q r
  rw [zs 2, sum_range_succ (fun t => Z2 _) 1, sum_range_one] at C; simp only [← sum_mul _ _ (S.G _ _), Nat.cast_zero, Nat.cast_one, zero_mul, one_mul, sub_zero] at C
  --> C : 0 ≤ (… - Z2 fun p r => (∑ i ∈ range 2, ∑ i_1 ∈ range 3, ((5 - ↑i) * (Zd L i_1 (i + 2) p r - Zd L i_1 i p r) + if p = r ∧ blv p ≤ i_1 then ∑ q ∈ range n, Zd L i_1 (i + 2) q q else 0)) * (S.G (phi p)) (phi r)) + ((Z2 fun p r => ∑ q ∈ range n, Ze L 0 p q r * S.d p q r q) + Z2 fun p r => ∑ q ∈ range n, Ze L 1 p q r * S.d p q r q - ∑ q ∈ range n, Ze L 1 p q r * S.d p q q r)
  have g1 := cGt Z H hL; have g2 := cGs Z H hL (by omega); have q1 := cQ Z H hL (y := 2) (by norm_num); have q2 := cQ Z H hL (y := 3) (by norm_num)
  --> g1 : (S4 fun p q r s => dek L 0 p s r q * S.d p q r s) ≤ Z2 fun p r => ∑ q ∈ range n, dek L 0 p q r q * (S.G (phi p)) (phi r)
  --> g2 : (S4 fun p q r s => dek L 1 p s r q * S.d p q r s) ≤ (((2 * S4 fun p q r s => dek L 1 p r s q * S.d p q r s) + Z2 fun p r => ∑ q ∈ range n, dek L 1 p q r q * (S.G (phi p)) (phi r)) + 4 * Z2 fun p r => dek L 1 n 0 p r * (S.G (phi p)) (phi r)) + 2 * dek L 1 n 0 n 0
  --> q1 : ((Z2 fun p r => ∑ q ∈ range n, dek L 2 p q r q * (S.G (phi p)) (phi r)) + Z2 fun p r => ∑ q ∈ range n, dek L 2 q p q r * (S.G (phi p)) (phi r)) ≤ (S4 fun p q r s => dek L 2 p q r s * S.d p q r s) + Z2 fun p q => dek L 2 p q p q
  --> q2 : ((Z2 fun p r => ∑ q ∈ range n, dek L 3 p q r q * (S.G (phi p)) (phi r)) + Z2 fun p r => ∑ q ∈ range n, dek L 3 q p q r * (S.G (phi p)) (phi r)) ≤ (S4 fun p q r s => dek L 3 p q r s * S.d p q r s) + Z2 fun p q => dek L 3 p q p q
  simp only [R2, RC, Z2, tr2, sgn, Nat.cast_zero, Nat.cast_one, Nat.reduceAdd, add_mul _ _ (S.G _ _), sub_mul _ _ (S.G _ _), sum_mul (range n), sum_add_distrib (s := range n), sum_sub_distrib (s := range n),
    mul_assoc (4 : ℝ), ← mul_sum _ _ (4 : ℝ)] at R C P E g1 g2 q1 q2
  --> E : (econ + ∑ a ∈ range n, ∑ b ∈ range n, H1 a b * (S.G (phi a)) (phi b) + …) + (((2 - (1 - 2 * 0)) * S4 fun p q r s => dek L 4 p q r s * S.d p q r s) + (2 - (1 - 2 * 1)) * S4 fun p q r s => dek L 5 p q r s * S.d p q r s) ≤ states.energy ψ
  --> g1 : … ≤ ∑ x ∈ range n, ∑ x_1 ∈ range n, ∑ q ∈ range n, dek L 0 x q x_1 q * (S.G (phi x)) (phi x_1)
  --> g2 : … ≤ … + ∑ x ∈ range n, ∑ x_1 ∈ range n, ∑ q ∈ range n, dek L 1 x q x_1 q * (S.G (phi x)) (phi x_1) + 4 * ∑ x ∈ range n, ∑ x_1 ∈ range n, dek L 1 n 0 x x_1 * (S.G (phi x)) (phi x_1) + 2 * dek L 1 n 0 n 0
  --> q1 : ∑ x ∈ range n, ∑ x_1 ∈ range n, ∑ q ∈ range n, dek L 2 x q x_1 q * (S.G (phi x)) (phi x_1) + ∑ x ∈ range n, ∑ x_1 ∈ range n, ∑ q ∈ range n, dek L 2 q x q x_1 * (S.G (phi x)) (phi x_1) ≤ … + ∑ x ∈ range n, ∑ x_1 ∈ range n, dek L 2 x x_1 x x_1
  --> q2 : ∑ x ∈ range n, ∑ x_1 ∈ range n, ∑ q ∈ range n, dek L 3 x q x_1 q * (S.G (phi x)) (phi x_1) + ∑ x ∈ range n, ∑ x_1 ∈ range n, ∑ q ∈ range n, dek L 3 q x q x_1 * (S.G (phi x)) (phi x_1) ≤ … + ∑ x ∈ range n, ∑ x_1 ∈ range n, dek L 3 x x_1 x x_1
  linarith
theorem lower (F : TFa) (Z : Sos.Facts) (R : Regular states) {L} (hL : L < 4) (neg : ELo L ≤ 0) : ELo L ≤ states.level L := by
  refine le_level (R.fewBelow_of_gap (range L) (fun a x => ∏ i : Fin 10, (phi (borb (2 * a - 1) i)).f (x i)) (fun a _ => (trial_prod _).weight) (by simp) fun ψ T A o => ?_) (fun _ => Test.admits) (.inl neg)
  --> ψ : (Fin 10 → Space) → ℝ;  T : Test ψ;  A : states.Allowed ψ
  --> o : ∀ a ∈ range L, ∫ (x : Config 10), (∏ i, (phi (borb (2 * a - 1) ↑i)).f (x i)) * ψ x = 0
  --> ⊢ ELo L * ∫ (x : Fin 10 → Space), ψ x ^ 2 ≤ states.energy ψ
  have key {ψ} (T : Test ψ) (A : states.Allowed ψ) (N : ∫ x, ψ x ^ 2 = 1) (o : ∀ a < L, ov ψ phi (borb (2 * a - 1) ·) = 0) : ELo L ≤ states.energy ψ := by
    have S : St ψ := ⟨T, A.1, A.2.1, N⟩
    refine cert F Z S hL fun j hj => ?_
    --> j : ℕ;  hj : j < 2 ^ L - 1  ⊢ (ov ψ phi fun x => borb j ↑x) = 0
    have hj' : (j = 0 ∧ 0 < L) ∨ ((j = 1 ∨ j = 2) ∧ 1 < L) ∨ ((j = 3 ∨ j = 4) ∧ 2 < L) ∨ j = 5 ∨ j = 6 := by clear * - hj hL; interval_cases L <;> omega
    rcases hj' with ⟨rfl, h⟩ | ⟨rfl | rfl, h⟩ | ⟨rfl | rfl, h⟩ | h
    --> h : 0 < L;  hj : 0 < 2 ^ L - 1  ⊢ (ov ψ phi fun x => borb 0 ↑x) = 0
    · exact o 0 h
    --> h : 1 < L;  hj : 1 < 2 ^ L - 1  ⊢ (ov ψ phi fun x => borb 1 ↑x) = 0
    · exact o 1 h
    --> h : 1 < L;  hj : 2 < 2 ^ L - 1  ⊢ (ov ψ phi fun x => borb 2 ↑x) = 0
    · exact (ov_flip S phi _ 4 9 (by decide) (by decide +kernel)).trans (Eq.trans (congrArg _ (by decide +kernel)) (o 1 h))
    --> h : 2 < L;  hj : 3 < 2 ^ L - 1  ⊢ (ov ψ phi fun x => borb 3 ↑x) = 0
    · exact o 2 h
    --> h : 2 < L;  hj : 4 < 2 ^ L - 1  ⊢ (ov ψ phi fun x => borb 4 ↑x) = 0
    · exact (ov_flip S phi _ 2 7 (by decide) (by decide +kernel)).trans (Eq.trans (congrArg _ (by decide +kernel)) (o 2 h))
    --> h : j = 5 ∨ j = 6
    refine ov_odd A.2.2 _ _ (fun i => if borb j i = 3 then -1 else 1) (fun i => lc_rf F.g F.g.cn fun a ha => ?_) (by rcases h with rfl | rfl <;> simp only [Fin.prod_univ_succ] <;> simp [borb, slot])
    --> i : Fin 10;  a : ℕ;  ha : a < n
    --> ⊢ bC (borb j ↑i) (pm 0 1 a) = (if borb j ↑i = 3 then -1 else 1) * bC (borb j ↑i) a
    rw [bC, bC, Z.2.2.2.2.2.2.2.2.1 _ (by unfold borb; split_ifs <;> omega) a ha]; /-> ⊢ bnr (borb j ↑i) * ((if borb j ↑i = 3 then -1 else 1) * bC0 (borb j ↑i) a) = (if borb j ↑i = 3 then -1 else 1) * (bnr (borb j ↑i) * bC0 (borb j ↑i) a) -/ ring
  have sc (c : ℝ) : states.energy (fun x => c * ψ x) = c ^ 2 * states.energy ψ := by rw [← form_self, ← form_self, form_const_mul, form_comm, form_const_mul]; /-> ⊢ c * (c * form states ψ ψ) = c ^ 2 * form states ψ ψ -/ ring
  rcases (show 0 ≤ ∫ x, ψ x ^ 2 from integral_nonneg fun x => sq_nonneg (ψ x)).eq_or_lt with z | z
  --> z : 0 = ∫ (x : Fin 10 → Space), ψ x ^ 2
  · have : ψ = fun x => 0 * ψ x := by
      have := (Continuous.ae_eq_iff_eq volume (T.smooth.continuous.pow 2) continuous_zero).1 ((integral_eq_zero_iff_of_nonneg (fun x => sq_nonneg (ψ x)) (by fun_prop)).1 z.symm)
      --> this : ψ ^ 2 = 0
      ext x; /-> x : Fin 10 → Space  ⊢ ψ x = 0 * ψ x -/ simpa using congrFun this x
    rw [← z, this, sc]; /-> ⊢ ELo L * 0 ≤ 0 ^ 2 * states.energy ψ -/ simp
  --> z : 0 < ∫ (x : Fin 10 → Space), ψ x ^ 2
  have := key (ψ := fun x => (√(∫ x, ψ x ^ 2))⁻¹ * ψ x) (by fun_prop) ⟨fun i j a b x => by simp only [A.1 i j a b, mul_neg], fun j h x => by rw [← mul_sum, ← A.2.1 j h], fun x => by simp only [A.2.2 x, one_mul]⟩
    (by simp only [mul_pow, integral_const_mul, inv_pow, sq_sqrt z.le, inv_mul_cancel₀ z.ne']) fun a ha => by simp only [ov, mul_assoc, integral_const_mul, mul_comm (ψ _), o a (mem_range.2 ha), mul_zero]
  --> this : ELo L ≤ states.energy fun x => (√(∫ (x : Fin 10 → Space), ψ x ^ 2))⁻¹ * ψ x
  rwa [sc, inv_pow, sq_sqrt z.le, inv_mul_eq_div, le_div_iff₀ z] at this

end H4
end
end

-- Module Ten
section
noncomputable section
namespace H4
open QM Finset Numerics Real MeasureTheory
set_option maxHeartbeats 250000
open Equiv
section
variable {M : ℕ}
abbrev Ix (M : ℕ) := Fin 10 → Fin M
def wv (f : ℕ → Tf) (T : Ix M → ℝ) (x : Config 10) : ℝ := ∑ t, T t * ∏ i, (f (t i)).f (x i)
def tq (T T' : Ix M → ℝ) (K : Ix M → Ix M → ℝ) : ℝ := ∑ t, ∑ u, T t * K t u * T' u
def k2 (W : ℕ → ℕ → ℕ → ℕ → ℝ) (i j : Fin 10) (t u : Ix M) : ℝ := if ∀ k, k ≠ i → k ≠ j → t k = u k then W (t i) (t j) (u i) (u j) else 0
theorem wv_perm (f) (T : Ix M → ℝ) (σ : Perm (Fin 10)) (x) : wv f T (x ∘ σ) = wv f (fun t => T (t ∘ σ)) x :=
  (sum_perm σ _).trans (sumr fun t => congrArg _ (Equiv.prod_comp σ fun i => (f (t i)).f (x i)))
theorem wv_adm (f) {T : Ix M → ℝ} (p : Pa T) (k : Fk T) (s : ℕ → ℝ) (hs : ∀ a < M, ∀ y, (f a).f (rf y) = s a * (f a).f y) (ev : ∀ t, T t * ∏ i, s (t i) = T t) : Admits states.Allowed (wv f T) := by
  refine ((smoothable_pauli 5).and ((smoothable_spin 5).and (smoothable_sign (g := rf) 1 fun p q => by simp [rf, Fin.sum_univ_three]; ring))).admits ?_ ⟨fun i j a b x => ?_, fun j hj x => ?_, fun x => ?_⟩
  --> ⊢ Trial (wv f T)
  · exact (fun (g : Ix M → Config 10 → ℝ) (_ : ∀ t, Trial (g t)) => (by fun_prop : Trial fun x => ∑ t, T t * g t x)) _ fun t => trial_prod _
  --> i j : Fin 10;  a : i ≠ j;  b : ↑i < 5 ↔ ↑j < 5;  x : Fin 10 → Space
  --> ⊢ wv f T (x ∘ ⇑(swap i j)) = -wv f T x
  · rw [wv_perm]; /-> ⊢ wv f (fun t => T (t ∘ ⇑(swap i j))) x = -wv f T x -/ simp only [wv, p i j a b, neg_mul, sum_neg_distrib]
  --> j : Fin 10;  hj : 5 ≤ ↑j;  x : Config 10  ⊢ wv f T x = ∑ i with ↑i < 5, wv f T (x ∘ ⇑(swap i j))
  · simp only [wv_perm]; unfold wv; rw [sum_comm, ← opp_hi j hj]; /-> ⊢ ∑ t, T t * ∏ i, (f ↑(t i)).f (x i) = ∑ y, ∑ x_1 ∈ opp j, (fun t => T (t ∘ ⇑(swap x_1 j))) y * ∏ i, (f ↑(y i)).f (x i) -/ simp only [← sum_mul, ← k j]
  --> x : Fin 10 → Space  ⊢ wv f T (rf ∘ x) = 1 * wv f T x
  · simp only [wv, Function.comp, hs _ (Fin.is_lt _), prod_mul_distrib, ← mul_assoc, ev, one_mul]
theorem tq_sing {T : Ix M → ℝ} (p : Pa T) (k : Fk T) (W) {i j} (h : i ≠ j) : tq T T (k2 W i j) =
    if (i.val < 5 ↔ j.val < 5) then 5 / 4 * (tq T T (k2 W 0 5) - tq T T (k2 (fun p q => W q p) 0 5)) else tq T T (k2 W 0 5) := by
  refine (Cov.sing (b := fun i j τ ρ => tq (fun t => T (t ∘ τ)) (fun t => T (t ∘ ρ)) (k2 W i j)) ⟨fun σ i j τ ρ => ?_,
    fun a c u v _ _ _ _ => by simp only [tq, p.mul u v, neg_mul, sum_neg_distrib], fun a c u v _ _ _ _ => by simp only [tq, p.mul u v, mul_neg, sum_neg_distrib]⟩
    (fun c i j => ?_) (fun c i j => ?_) i j h).trans (if_congr .rfl (congrArg _ (congrArg _ ?_)) rfl)
  --> h : i✝ ≠ j✝;  σ τ ρ : Perm (Fin 10)
  --> ⊢ tq (fun t => T (t ∘ ⇑τ)) (fun t => T (t ∘ ⇑ρ)) (k2 W i j) = tq (fun t => T (t ∘ ⇑(σ * τ))) (fun t => T (t ∘ ⇑(σ * ρ))) (k2 W (σ i) (σ j))
  · refine (sum_perm σ _).trans (sumr fun t => (sum_perm σ _).trans (sumr fun u => congrArg (_ * · * _) (if_congr ?_ rfl rfl)))
    --> t u : Fin 10 → Fin M
    --> ⊢ (∀ (k : Fin 10), k ≠ i → k ≠ j → (t ∘ ⇑σ) k = (u ∘ ⇑σ) k) ↔ ∀ (k : Fin 10), k ≠ σ i → k ≠ σ j → t k = u k
    exact σ.forall_congr (by simp)
  --> h : i✝ ≠ j✝;  c : Fin 10
  --> ⊢ tq (fun t => T (t ∘ ⇑1)) (fun t => T (t ∘ ⇑1)) (k2 W i j) = ∑ a ∈ opp c, tq (fun t => T (t ∘ ⇑(swap a c))) (fun t => T (t ∘ ⇑1)) (k2 W i j)
  · unfold tq; rw [← sum_comm_cycle]; simp only [← sum_mul, ← k c]; /-> ⊢ ∑ x, ∑ x_1, T (x ∘ ⇑1) * k2 W i j x x_1 * T (x_1 ∘ ⇑1) = ∑ x, ∑ x_1, T x * k2 W i j x x_1 * T (x_1 ∘ ⇑1) -/ rfl
  --> h : i✝ ≠ j✝;  c : Fin 10
  --> ⊢ tq (fun t => T (t ∘ ⇑1)) (fun t => T (t ∘ ⇑1)) (k2 W i j) = ∑ a ∈ opp c, tq (fun t => T (t ∘ ⇑1)) (fun t => T (t ∘ ⇑(swap a c))) (k2 W i j)
  · unfold tq; rw [← sum_comm_cycle]; simp only [← mul_sum, ← k c]; /-> ⊢ ∑ x, ∑ x_1, T (x ∘ ⇑1) * k2 W i j x x_1 * T (x_1 ∘ ⇑1) = ∑ x, ∑ x_1, T (x ∘ ⇑1) * k2 W i j x x_1 * T x_1 -/ rfl
  --> ⊢ tq (fun t => T (t ∘ ⇑(swap 0 5))) (fun t => T (t ∘ ⇑1)) (k2 W 0 5) = tq T T (k2 (fun p q => W q p) 0 5)
  · refine (sum_perm (swap 0 5) _).trans (sumr fun t => sumr fun u => congrArg₂ (· * · * _) (congrArg T (by funext i; simp)) (if_congr ?_ rfl rfl))
    --> t : Fin 10 → Fin M;  u : Ix M
    --> ⊢ (∀ (k : Fin 10), k ≠ 0 → k ≠ 5 → (t ∘ ⇑(swap 0 5)) k = u k) ↔ ∀ (k : Fin 10), k ≠ 0 → k ≠ 5 → t k = u k
    exact forall₃_congr fun k a b => by rw [Function.comp_apply, swap_apply_of_ne_of_ne a b]
def dl (p q : ℕ) : ℝ := if p = q then 1 else 0
theorem k2_pr (W i j) (t u : Ix M) : k2 W i j t u = W (t i) (t j) (u i) (u j) * ∏ k ∈ (univ.erase j).erase i, dl (t k) (u k) := by
  simp only [dl, prod_boole, k2, mem_erase, mem_univ, and_true, and_imp, Fin.val_inj, mul_ite, mul_one, mul_zero]
theorem tq_id (T T' : Ix M → ℝ) {i j} : tq T T' (k2 (fun p q r s => dl p r * dl q s) i j) = ∑ t, T t * T' t := by
  have (t u : Ix M) : k2 (fun p q r s => dl p r * dl q s) i j t u = if t = u then 1 else 0 := by
    simp only [k2, dl, Fin.val_inj, ite_mul, one_mul, zero_mul, ← ite_and, funext_iff]; /-> ⊢ (if (∀ (k : Fin 10), k ≠ i → k ≠ j → t k = u k) ∧ t i = u i ∧ t j = u j then 1 else 0) = if ∀ (x : Fin 10), t x = u x then 1 else 0 -/ exact if_congr (by grind) rfl rfl
  simp only [tq, this, mul_ite, ite_mul, mul_one, mul_zero, zero_mul, sum_ite_eq, mem_univ, if_true]
theorem tq_sw (T : Ix M → ℝ) : tq T T (k2 (fun p q r s => dl p s * dl q r) 0 5) = ∑ t : Ix M, T (t ∘ swap 0 5) * T t := by
  rw [← tq_id _ _ (i := 0) (j := 5)]
  --> ⊢ … = tq (fun t => T (t ∘ ⇑(swap 0 5))) T (k2 (fun p q r s => dl p r * dl q s) 0 5)
  refine (sum_perm (swap 0 5) _).trans (sumr fun t => sumr fun u => congrArg (_ * · * _) (if_congr ?_ (mul_comm _ _) rfl))
  --> t : Fin 10 → Fin M;  u : Ix M
  --> ⊢ (∀ (k : Fin 10), k ≠ 0 → k ≠ 5 → (t ∘ ⇑(swap 0 5)) k = u k) ↔ ∀ (k : Fin 10), k ≠ 0 → k ≠ 5 → t k = u k
  exact forall₃_congr fun k a b => by rw [Function.comp_apply, swap_apply_of_ne_of_ne a b]
theorem tq_lin (T : Ix M → ℝ) (a b : ℝ) (W V i j) : tq T T (k2 (fun p q r s => a * W p q r s + b * V p q r s) i j) = a * tq T T (k2 W i j) + b * tq T T (k2 V i j) := by
  simp only [tq, k2_pr]; /-> ⊢ ∑ x, ∑ x_1, T x * ((a * W ↑(x i) ↑(x j) ↑(x_1 i) ↑(x_1 j) + b * V ↑(x i) ↑(x j) ↑(x_1 i) ↑(x_1 j)) * ∏ k ∈ (univ.erase j).erase i, dl ↑(x k) ↑(x_1 k)) * T x_1 = a * ∑ x, ∑ x_1, T x * (W ↑(x i) ↑(x j) ↑(x_1 i) ↑(x_1 j) * ∏ k ∈ (univ.erase j).erase i, dl ↑(x k) ↑(x_1 k)) * T x_1 + b * ∑ x, ∑ x_1, T x * (V ↑(x i) ↑(x j) ↑(x_1 i) ↑(x_1 j) * ∏ k ∈ (univ.erase j).erase i, dl ↑(x k) ↑(x_1 k)) * T x_1 -/ ssring
theorem tq_el {T : Ix M → ℝ} (p : Pa T) (k : Fk T) (c : ℝ) (h : ℕ → ℕ → ℝ) (g : ℕ → ℕ → ℕ → ℕ → ℝ) :
    (tq T T fun t u => Slater.element c (fun i => dl (t i) (u i)) (fun i => h (t i) (u i)) fun i j => g (t i) (u i) (t j) (u j)) =
    tq T T (k2 (fun p q r s => (c * dl p r + 10 * h p r) * dl q s + 25 * (2 * g p r q s - g q r p s)) 0 5) := by
  let o (i : Fin 10) : Fin 10 := i + 5
  have ho : ∀ i, i ≠ o i ∧ ¬(i.val < 5 ↔ (o i).val < 5) := by decide
  have e (t u : Ix M) : (Slater.element c (fun i => dl (t i) (u i)) (fun i => h (t i) (u i)) fun i j => g (t i) (u i) (t j) (u j)) =
      ∑ i, (k2 (fun p q r s => (c / 10 * dl p r + h p r) * dl q s) i (o i) t u + ∑ j, (if j = i then 0 else 1 / 2) * k2 (fun p q r s => g p r q s) i j t u) := by
    rw [Slater.element, sum_add_distrib]; refine congrArg₂ _ ?_ ?_
    --> ⊢ c * ∏ m, dl ↑(t m) ↑(u m) + ∑ i, h ↑(t i) ↑(u i) * ∏ m ∈ univ.erase i, dl ↑(t m) ↑(u m) = ∑ x, k2 … x (o x) t u
    · rw [show c * ∏ k, dl (t k) (u k) = ∑ _i : Fin 10, c / 10 * ∏ k, dl (t k) (u k) by simp; ring, ← sum_add_distrib]; refine sumr fun i => ?_
      --> i : Fin 10  ⊢ c / 10 * ∏ k, dl ↑(t k) ↑(u k) + … = k2 … i (o i) t u
      rw [k2_pr, erase_right_comm, ← mul_prod_erase _ _ (mem_univ i), ← mul_prod_erase (univ.erase i) _ (mem_erase.2 ⟨(ho i).1.symm, mem_univ _⟩)]; /-> ⊢ c / 10 * (dl ↑(t i) ↑(u i) * (dl ↑(t (o i)) ↑(u (o i)) * ∏ x ∈ (univ.erase i).erase (o i), dl ↑(t x) ↑(u x))) + h ↑(t i) ↑(u i) * (dl ↑(t (o i)) ↑(u (o i)) * ∏ x ∈ (univ.erase i).erase (o i), dl ↑(t x) ↑(u x)) = (c / 10 * dl ↑(t i) ↑(u i) + h ↑(t i) ↑(u i)) * dl ↑(t (o i)) ↑(u (o i)) * ∏ k ∈ (univ.erase i).erase (o i), dl ↑(t k) ↑(u k) -/ ring
    --> ⊢ (∑ i, ∑ j, if j = i then 0 else g ↑(t i) ↑(u i) ↑(t j) ↑(u j) * ∏ m ∈ (univ.erase j).erase i, dl ↑(t m) ↑(u m)) / 2 = ∑ x, ∑ j, (if j = x then 0 else 1 / 2) * k2 (fun p q r s => g p r q s) x j t u
    · simp only [sum_div, k2_pr]; /-> ⊢ ∑ x, ∑ i, (if i = x then 0 else g ↑(t x) ↑(u x) ↑(t i) ↑(u i) * ∏ m ∈ (univ.erase i).erase x, dl ↑(t m) ↑(u m)) / 2 = ∑ x, ∑ x_1, (if x_1 = x then 0 else 1 / 2) * (g ↑(t x) ↑(u x) ↑(t x_1) ↑(u x_1) * ∏ m ∈ (univ.erase x_1).erase x, dl ↑(t m) ↑(u m)) -/ exact sumr fun i => sumr fun j => by split_ifs <;> ring
  have l1 (K : Fin 10 → Ix M → Ix M → ℝ) : (tq T T fun t u => ∑ i, K i t u) = ∑ i, tq T T (K i) := by simp only [tq, mul_sum, sum_mul]; /-> ⊢ ∑ x, ∑ x_1, ∑ i, T x * K i x x_1 * T x_1 = ∑ i, ∑ t, ∑ u, T t * K i t u * T u -/ exact sum_comm_cycle
  have l2 (K K' : Ix M → Ix M → ℝ) : (tq T T fun t u => K t u + K' t u) = tq T T K + tq T T K' := by unfold tq; /-> ⊢ ∑ t, ∑ u, T t * (fun t u => K t u + K' t u) t u * T u = ∑ t, ∑ u, T t * K t u * T u + ∑ t, ∑ u, T t * K' t u * T u -/ ssring
  have l3 (a : ℝ) (K : Ix M → Ix M → ℝ) : (tq T T fun t u => a * K t u) = a * tq T T K := by unfold tq; /-> ⊢ ∑ t, ∑ u, T t * (fun t u => a * K t u) t u * T u = a * ∑ t, ∑ u, T t * K t u * T u -/ ssring
  simp only [e, l1, l2, l3]
  --> ⊢ ∑ x, (tq T T (k2 (fun p q r s => (c / 10 * dl p r + h p r) * dl q s) x (o x)) + ∑ x_1, (if x_1 = x then 0 else 1 / 2) * tq T T (k2 (fun p q r s => g p r q s) x x_1)) = …
  rw [show (fun p q r s => (c * dl p r + 10 * h p r) * dl q s + 25 * (2 * g p r q s - g q r p s)) = fun p q r s => 10 * ((c / 10 * dl p r + h p r) * dl q s) + 25 * (2 * g p r q s + -1 * g q r p s) by ext; ring, tq_lin, tq_lin]
  --> ⊢ … = 10 * tq T T (k2 (fun p q r s => (c / 10 * dl p r + h p r) * dl q s) 0 5) + 25 * (2 * tq T T (k2 (fun p q r => g p r q) 0 5) + -1 * tq T T (k2 (fun p q r => g q r p) 0 5))
  rw [sumr fun i => congrArg₂ _ ((tq_sing p k _ (ho i).1).trans (if_neg (ho i).2)) (sumr (g := fun j => (if j.val = i.val then 0 else 1 / 2) *
    if (i.val < 5 ↔ j.val < 5) then 5 / 4 * (tq T T (k2 (fun p q r s => g p r q s) 0 5) - tq T T (k2 (fun p q r s => g q r p s) 0 5)) else tq T T (k2 (fun p q r s => g p r q s) 0 5))
    fun j => by by_cases x : j = i; simp only [x, if_true, zero_mul]; simp only [Fin.val_inj]; /-> i j : Fin 10;  x : ¬j = i  ⊢ (if j = i then 0 else 1 / 2) * tq T T (k2 (fun p q r s => g p r q s) i j) = (if j = i then 0 else 1 / 2) * if ↑i < 5 ↔ ↑j < 5 then 5 / 4 * (tq T T (k2 (fun p q r s => g p r q s) 0 5) - tq T T (k2 (fun p q r s => g q r p s) 0 5)) else tq T T (k2 (fun p q r s => g p r q s) 0 5) -/ exact congrArg _ (tq_sing p k _ (Ne.symm x)))]
  --> ⊢ ∑ i, (… + ∑ i_1, (if ↑i_1 = ↑i then 0 else 1 / 2) * if ↑i < 5 ↔ ↑i_1 < 5 then 5 / 4 * (tq T T (k2 (fun p q r s => g p r q s) 0 5) - tq T T (k2 (fun p q r s => g q r p s) 0 5)) else tq T T (k2 (fun p q r s => g p r q s) 0 5)) = 10 * tq T T (k2 (fun p q r s => (c / 10 * dl p r + h p r) * dl q s) 0 5) + …
  generalize tq T T _ = A; generalize tq T T _ = B; generalize tq T T _ = C
  --> A B C : ℝ
  --> ⊢ ∑ i, (A + ∑ i_1, (if ↑i_1 = ↑i then 0 else 1 / 2) * if ↑i < 5 ↔ ↑i_1 < 5 then 5 / 4 * (B - C) else B) = 10 * A + 25 * (2 * B + -1 * C)
  simp only [Fin.sum_univ_succ, Fin.val_succ, Fin.val_zero, Fin.sum_univ_zero]; simp; ring
theorem el_err {c ε : ℝ} {s d h : Fin 10 → ℝ} {g : Fin 10 → Fin 10 → ℝ} (e0 : 0 ≤ ε) (e1 : ε ≤ 1) (hc : |c| ≤ 100) (hh : ∀ i, |h i| ≤ 1000) (hg : ∀ i j, |g i j| ≤ 20) (hd : ∀ i, |d i| ≤ 1) (hs : ∀ i, |s i - d i| ≤ ε / 20) :
    |Slater.element c s h g - Slater.element c d h g| ≤ 11100 * ε := by
  have k (I : Finset (Fin 10)) : |∏ i ∈ I, s i - ∏ i ∈ I, d i| ≤ I.card * (ε / 10) := by
    induction I using Finset.induction with
    --> ⊢ |∏ i ∈ ∅, s i - ∏ i ∈ ∅, d i| ≤ ↑(#∅) * (ε / 10)
    | empty => simp
    | insert i I hi ih =>
      --> i : Fin 10;  hi : i ∉ I;  ih : |∏ i ∈ I, s i - ∏ i ∈ I, d i| ≤ ↑(#I) * (ε / 10)
      --> ⊢ |∏ i ∈ insert i I, s i - ∏ i ∈ insert i I, d i| ≤ ↑(#(insert i I)) * (ε / 10)
      have a : |∏ i ∈ I, d i| ≤ 1 := by rw [abs_prod]; /-> ⊢ ∏ x ∈ I, |d x| ≤ 1 -/ exact prod_le_one (fun _ _ => abs_nonneg _) fun i _ => hd i
      have b : (I.card : ℝ) ≤ 10 := by exact_mod_cast card_le_univ I
      have c : |∏ i ∈ I, s i| ≤ 2 := by nlinarith [abs_sub_abs_le_abs_sub (∏ i ∈ I, s i) (∏ i ∈ I, d i)]
      rw [prod_insert hi, prod_insert hi, card_insert_of_notMem hi, show ∀ a b c d : ℝ, a * b - c * d = (a - c) * b + c * (b - d) by intros; /-> hc : |c✝¹| ≤ 100  ⊢ a✝ * b✝ - c✝ * d✝ = (a✝ - c✝) * b✝ + c✝ * (b✝ - d✝) -/ ring]
      --> ⊢ |(s i - d i) * ∏ x ∈ I, s x + d i * (∏ x ∈ I, s x - ∏ x ∈ I, d x)| ≤ ↑(#I + 1) * (ε / 10)
      grw [abs_add_le, abs_mul, abs_mul, hs, c, hd, ih]; push_cast; /-> ⊢ ε / 20 * 2 + 1 * (↑(#I) * (ε / 10)) ≤ (↑(#I) + 1) * (ε / 10) -/ linarith
  replace k (I : Finset (Fin 10)) {a B : ℝ} (h : |a| ≤ B) : |a * ∏ i ∈ I, s i - a * ∏ i ∈ I, d i| ≤ B * ε := by
    have b : (I.card : ℝ) ≤ 10 := by exact_mod_cast card_le_univ I
    rw [← mul_sub, abs_mul]; /-> ⊢ |a| * |∏ i ∈ I, s i - ∏ i ∈ I, d i| ≤ B * ε -/ exact mul_le_mul h ((k I).trans (by nlinarith)) (abs_nonneg _) ((abs_nonneg _).trans h)
  have su {f f' : Fin 10 → ℝ} {B : ℝ} (h : ∀ i, |f i - f' i| ≤ B) : |∑ i, f i - ∑ i, f' i| ≤ 10 * B := by
    rw [← sum_sub_distrib]; /-> ⊢ |∑ x, (f x - f' x)| ≤ 10 * B -/ exact (abs_sum_le_sum_abs _ _).trans ((sum_le_sum fun i _ => h i).trans (by simp))
  have a := abs_le.1 (k univ hc); have b := abs_le.1 (su fun i => k (univ.erase i) (hh i))
  --> a : -(100 * ε) ≤ c * ∏ i, s i - c * ∏ i, d i ∧ c * ∏ i, s i - c * ∏ i, d i ≤ 100 * ε
  --> b : -(10 * (1000 * ε)) ≤ ∑ i, h i * ∏ i ∈ univ.erase i, s i - ∑ i, h i * ∏ i ∈ univ.erase i, d i ∧ ∑ i, h i * ∏ i ∈ univ.erase i, s i - ∑ i, h i * ∏ i ∈ univ.erase i, d i ≤ 10 * (1000 * ε)
  have e := abs_le.1 (su fun i => su (f := fun j => if j = i then 0 else g i j * ∏ m ∈ (univ.erase j).erase i, s m) (f' := fun j => if j = i then 0 else g i j * ∏ m ∈ (univ.erase j).erase i, d m) (B := 20 * ε)
    fun j => by split_ifs; simpa; /-> i j : Fin 10;  h✝ : ¬j = i  ⊢ |g i j * ∏ m ∈ (univ.erase j).erase i, s m - g i j * ∏ m ∈ (univ.erase j).erase i, d m| ≤ 20 * ε -/ exact k _ (hg i j))
  --> e : (-(10 * (10 * (20 * ε))) ≤ (∑ i, ∑ i_1, if i_1 = i then 0 else g i i_1 * ∏ m ∈ (univ.erase i_1).erase i, s m) - ∑ i, ∑ i_1, if i_1 = i then 0 else g i i_1 * ∏ m ∈ (univ.erase i_1).erase i, d m) ∧ ((∑ i, ∑ i_1, if i_1 = i then 0 else g i i_1 * ∏ m ∈ (univ.erase i_1).erase i, s m) - ∑ i, ∑ i_1, if i_1 = i then 0 else g i i_1 * ∏ m ∈ (univ.erase i_1).erase i, d m) ≤ 10 * (10 * (20 * ε))
  unfold Slater.element; rw [abs_le]; constructor <;> linarith [a.1, a.2, b.1, b.2, e.1, e.2]
theorem wv_le {f : ℕ → Tf} {T : Ix M → ℝ} (p : Pa T) (k : Fk T) {E : ℝ} (hE : |enuc - E| ≤ 100) (hM : M ≤ 80) {h : ℕ → ℕ → ℝ} {g : ℕ → ℕ → ℕ → ℕ → ℝ}
    (hs : ∀ p < M, ∀ q < M, |SF (f p) (f q) - dl p q| ≤ 2e-28 / 20)
    (hh : ∀ p < M, ∀ q < M, form₁ (fun y => -(nuclei.map fun n => n.1 / ‖y - n.2‖).sum) (f p).f (f q).f = h p q ∧ |h p q| ≤ 1000)
    (hg : ∀ p < M, ∀ q < M, ∀ r < M, ∀ s < M, (∫ y, ∫ z, (f p).f y * (f q).f y * ((f r).f z * (f s).f z) / ‖y - z‖) = g p q r s ∧ |g p q r s| ≤ 20) :
    states.energy (wv f T) - E * ∫ x, wv f T x ^ 2 ≤ (enuc - E + 0.00003) * ∑ t, T t * T t + tq T T (k2 (fun p q r s => 10 * h p r * dl q s + 25 * (2 * g p r q s - g q r p s)) 0 5) := by
  have e : states.energy (wv f T) - E * ∫ x, wv f T x ^ 2 = tq T T fun t u => Slater.element (enuc - E) (fun i => SF (f (t i)) (f (u i))) (fun i => h (t i) (u i)) fun i j => g (t i) (u i) (t j) (u j) := by
    have A := elements_molecule 10 5 nuclei; have B := elements_overlap (N := 10)
    --> A : Elements (form (molecule 10 5 nuclei)) (nuclearRepulsion nuclei) (form₁ fun y => -(List.map (fun n => n.1 / ‖y - n.2‖) nuclei).sum) fun ρ σ => ∫ (y : Space) (z : Space), ρ y * σ z / ‖y - z‖
    --> B : Elements (fun φ ψ => ∫ (x : Config 10), φ x * ψ x) 1 0 0
    have a := A.sums univ T T (fun t x => ∏ i, (f (t i)).f (x i)) (fun t x => ∏ i, (f (t i)).f (x i)) (fun _ _ => trial_prod _) fun _ _ => trial_prod _
    --> a : (form (molecule 10 5 nuclei) (fun x => ∑ i, T i * ∏ i_1, (f ↑(i i_1)).f (x i_1)) fun x => ∑ i, T i * ∏ i_1, (f ↑(i i_1)).f (x i_1)) = ∑ i, ∑ j, (T i * form (molecule 10 5 nuclei) (fun x => ∏ i_1, (f ↑(i i_1)).f (x i_1)) fun x => ∏ i, (f ↑(j i)).f (x i)) * T j
    have b := B.sums univ T T (fun t x => ∏ i, (f (t i)).f (x i)) (fun t x => ∏ i, (f (t i)).f (x i)) (fun _ _ => trial_prod _) fun _ _ => trial_prod _
    --> b : ∫ (x : Config 10), (fun x => ∑ i, T i * ∏ i_1, (f ↑(i i_1)).f (x i_1)) x * (fun x => ∑ i, T i * ∏ i_1, (f ↑(i i_1)).f (x i_1)) x = ∑ i, ∑ j, (T i * ∫ (x : Config 10), (∏ i_1, (f ↑(i i_1)).f (x i_1)) * ∏ i, (f ↑(j i)).f (x i)) * T j
    simp only [sq, ← form_self]; refine (congrArg₂ (· - E * ·) a b).trans ?_
    --> ⊢ ∑ i, ∑ j, (T i * form (molecule 10 5 nuclei) (fun x => ∏ i_1, (f ↑(i i_1)).f (x i_1)) fun x => ∏ i, (f ↑(j i)).f (x i)) * T j - E * ∑ i, ∑ j, (T i * ∫ (x : Config 10), (∏ i_1, (f ↑(i i_1)).f (x i_1)) * ∏ i, (f ↑(j i)).f (x i)) * T j = …
    simp only [mul_sum, ← sum_sub_distrib]; refine sumr fun t => sumr fun u => ?_
    --> t u : Ix M
    --> ⊢ (T t * form (molecule 10 5 nuclei) (fun x => ∏ i, (f ↑(t i)).f (x i)) fun x => ∏ i, (f ↑(u i)).f (x i)) * T u - E * ((T t * ∫ (x : Config 10), (∏ i, (f ↑(t i)).f (x i)) * ∏ i, (f ↑(u i)).f (x i)) * T u) = T t * (fun t u => …) t u * T u
    have b := B.products (fun i => (f (t i)).f) (fun i => (f (u i)).f) (fun _ => Tf.trial _) fun _ => Tf.trial _
    --> b : ∫ (x : Config 10), (fun x => ∏ i, (f ↑(t i)).f (x i)) x * (fun x => ∏ i, (f ↑(u i)).f (x i)) x = Slater.element 1 (fun i => ∫ (y : Space), (f ↑(t i)).f y * (f ↑(u i)).f y) (fun i => 0 (f ↑(t i)).f (f ↑(u i)).f) fun i j => 0 ((f ↑(t i)).f * (f ↑(u i)).f) ((f ↑(t j)).f * (f ↑(u j)).f)
    rw [A.products (fun i => (f (t i)).f) (fun i => (f (u i)).f) (fun _ => Tf.trial _) fun _ => Tf.trial _, b]
    simp only [Pi.mul_apply, (hh _ (Fin.is_lt _) _ (Fin.is_lt _)).1, (hg _ (Fin.is_lt _) _ (Fin.is_lt _) _ (Fin.is_lt _) _ (Fin.is_lt _)).1, enuc_eq, ← SF_eq, Slater.element, Pi.zero_apply, zero_mul, ite_self, sum_const_zero]; ring
  have i := tq_el p k (enuc - E) h g
  --> i : (tq T T fun t u => Slater.element (enuc - E) (fun i => dl ↑(t i) ↑(u i)) (fun i => h ↑(t i) ↑(u i)) fun i j => g ↑(t i) ↑(u i) ↑(t j) ↑(u j)) = tq T T (k2 (fun p q r s => ((enuc - E) * dl p r + 10 * h p r) * dl q s + 25 * (2 * g p r q s - g q r p s)) 0 5)
  rw [show (fun p q r s => ((enuc - E) * dl p r + 10 * h p r) * dl q s + 25 * (2 * g p r q s - g q r p s)) =
    fun p q r s => (enuc - E) * (dl p r * dl q s) + 1 * (10 * h p r * dl q s + 25 * (2 * g p r q s - g q r p s)) by ext; ring, tq_lin, tq_id] at i
  --> i : … = (enuc - E) * ∑ t, T t * T t + 1 * tq T T (k2 (fun p q r s => 10 * h p r * dl q s + 25 * (2 * g p r q s - g q r p s)) 0 5)
  have er {K K' : Ix M → Ix M → ℝ} (h : ∀ t u, |K t u - K' t u| ≤ 11100 * 2e-28) : tq T T K - tq T T K' ≤ 0.00003 * ∑ t, T t * T t := by
    have c : (Fintype.card (Ix M) : ℝ) ≤ 80 ^ 10 := by rw [Fintype.card_fun, Fintype.card_fin, Fintype.card_fin]; push_cast; gcongr; /-> ⊢ ↑M ≤ 80 -/ exact_mod_cast hM
    have s := (sq_sum_le_card_mul_sum_sq (s := univ) (f := fun t => |T t|)).trans (mul_le_mul_of_nonneg_right c (sum_nonneg fun _ _ => sq_nonneg _))
    --> s : (∑ i, |T i|) ^ 2 ≤ 80 ^ 10 * ∑ i, |T i| ^ 2
    simp only [sq |_|, abs_mul_abs_self] at s
    --> s : (∑ i, |T i|) ^ 2 ≤ 80 ^ 10 * ∑ x, T x * T x
    have z : 0 ≤ ∑ t, T t * T t := sum_nonneg fun _ _ => mul_self_nonneg _
    refine le_trans (b := 11100 * 2e-28 * (∑ t, |T t|) ^ 2) ?_ (by linarith)
    --> ⊢ tq T T K - tq T T K' ≤ 11100 * 2e-28 * (∑ t, |T t|) ^ 2
    rw [sq, sum_mul_sum]; simp only [tq, mul_sum, ← sum_sub_distrib]; refine sum_le_sum fun t _ => sum_le_sum fun u _ => ?_
    --> t : Ix M;  x✝¹ : t ∈ univ;  u : Ix M;  x✝ : u ∈ univ
    --> ⊢ T t * K t u * T u - T t * K' t u * T u ≤ 11100 * 2e-28 * (|T t| * |T u|)
    grw [← h t u]; rw [← abs_mul, ← abs_mul]; /-> ⊢ T t * K t u * T u - T t * K' t u * T u ≤ |(K t u - K' t u) * (T t * T u)| -/ exact le_of_eq_of_le (by ring) (le_abs_self _)
  have := er fun t u => el_err (s := fun i => SF (f (t i)) (f (u i))) (d := fun i => dl (t i) (u i)) (h := fun i => h (t i) (u i)) (g := fun i j => g (t i) (u i) (t j) (u j)) (by norm_num) (by norm_num) hE
    (fun i => (hh _ (Fin.is_lt _) _ (Fin.is_lt _)).2) (fun i j => (hg _ (Fin.is_lt _) _ (Fin.is_lt _) _ (Fin.is_lt _) _ (Fin.is_lt _)).2) (fun i => by unfold dl; split_ifs <;> simp) fun i => hs _ (Fin.is_lt _) _ (Fin.is_lt _)
  --> this : ((tq T T fun t u => Slater.element (enuc - E) (fun i => (SF (f ↑(t i))) (f ↑(u i))) (fun i => h ↑(t i) ↑(u i)) fun i j => g ↑(t i) ↑(u i) ↑(t j) ↑(u j)) - tq T T fun t u => Slater.element (enuc - E) (fun i => dl ↑(t i) ↑(u i)) (fun i => h ↑(t i) ↑(u i)) fun i j => g ↑(t i) ↑(u i) ↑(t j) ↑(u j)) ≤ 3e-5 * ∑ t, T t * T t
  linarith

def eps {k} (o : Fin k → ℕ) (t : Fin k → Fin M) : ℝ := (Matrix.of fun i a => dl (t i) (o a)).det
theorem eps_swap {k} (o) (t : Fin k → Fin M) {i j} (h : i ≠ j) : eps o (t ∘ swap i j) = -eps o t :=
  (Matrix.det_permute (swap i j) (Matrix.of fun i a => dl (t i) (o a))).trans (by simp [Perm.sign_swap h, eps])
theorem eps_cons (o : Fin 5 → ℕ) (p : Fin M) (t) : eps o (Fin.cons p t) = ∑ a : Fin 5, (-1) ^ a.val * dl p (o a) * eps (o ∘ a.succAbove) t := Matrix.det_succ_row_zero _
theorem eps_ex {k} (o) (t : Fin k → Fin M) : eps o t = ∑ σ : Perm (Fin k), (Perm.sign σ : ℤ) * ∏ i, dl (t i) (o (σ i)) := by rw [eps, ← Matrix.det_transpose, Matrix.det_apply']; /-> ⊢ ∑ σ, ↑↑(Perm.sign σ) * ∏ i, (Matrix.of fun i a => dl (↑(t i)) (o a)).transpose (σ i) i = … -/ rfl
theorem eps_par {k} (o) (t : Fin k → Fin M) (s : ℕ → ℝ) : eps o t * ∏ i, s (t i) = eps o t * ∏ i, s (o i) := by
  simp only [eps_ex, sum_mul, mul_assoc]; refine sumr fun σ => congrArg _ ?_
  --> σ : Perm (Fin k)
  --> ⊢ (∏ i, dl (↑(t i)) (o (σ i))) * ∏ i, s ↑(t i) = (∏ i, dl (↑(t i)) (o (σ i))) * ∏ i, s (o i)
  rw [← Equiv.prod_comp σ fun i => s (o i), ← prod_mul_distrib, ← prod_mul_distrib]; /-> ⊢ ∏ x, dl (↑(t x)) (o (σ x)) * s ↑(t x) = ∏ x, dl (↑(t x)) (o (σ x)) * s (o (σ x)) -/ exact prod_congr rfl fun i _ => by unfold dl; /-> i : Fin k;  x✝ : i ∈ univ  ⊢ (if ↑(t i) = o (σ i) then 1 else 0) * s ↑(t i) = (if ↑(t i) = o (σ i) then 1 else 0) * s (o (σ i)) -/ split_ifs with h <;> simp [h]
theorem eps_orth {o o' : Fin 4 → ℕ} (h : StrictMono o) (h' : StrictMono o') (l : ∀ a, o a < M) : ∑ t : Fin 4 → Fin M, eps o t * eps o' t = if o = o' then 24 else 0 := by
  let u (a) : Fin M := ⟨o a, l a⟩
  have a : eps o' u = if o = o' then 1 else 0 := by
    split_ifs with e
    --> e : o = o'  ⊢ eps o' u = 1
    · subst e; rw [eps, ← Matrix.det_one (n := Fin 4)]; congr 1; ext i j; /-> h' : StrictMono o;  i j : Fin 4  ⊢ Matrix.of (fun i a => dl (↑(u i)) (o a)) i j = 1 i j -/ simp [dl, u, h.injective.eq_iff, Matrix.one_apply]
    --> e : ¬o = o'  ⊢ eps o' u = 0
    rw [eps_ex]; refine sum_eq_zero fun σ _ => ?_
    --> σ : Perm (Fin 4);  x✝ : σ ∈ univ  ⊢ ↑↑(Perm.sign σ) * ∏ i, dl (↑(u i)) (o' (σ i)) = 0
    simp only [dl, prod_boole, mem_univ, true_implies, u]; rw [if_neg, mul_zero]
    --> ⊢ ¬∀ (i : Fin 4), o i = o' (σ i)
    exact fun x => e ((h.range_inj h').1 (by rw [show o = o' ∘ σ from funext x]; /-> x : ∀ (i : Fin 4), o i = o' (σ i)  ⊢ Set.range (o' ∘ ⇑σ) = Set.range o' -/ exact σ.surjective.range_comp _))
  simp only [eps_ex o, sum_mul]; rw [sum_comm, sumr (g := fun _ => eps o' u) fun σ => ?_]
  --> ⊢ ∑ i, eps o' u = if o = o' then 24 else 0
  · rw [sum_const, card_univ, Fintype.card_perm, a]; /-> ⊢ ((Fintype.card (Fin 4)).factorial • if o = o' then 1 else 0) = if o = o' then 24 else 0 -/ simp [Nat.factorial]
  --> σ : Perm (Fin 4)  ⊢ ∑ x, (↑↑(Perm.sign σ) * ∏ i, dl (↑(x i)) (o (σ i))) * eps o' x = eps o' u
  have (t : Fin 4 → Fin M) : ∏ i, dl (t i) (o (σ i)) = if t = u ∘ σ then 1 else 0 := by simp only [dl, prod_boole, mem_univ, true_implies, funext_iff, Fin.ext_iff, Function.comp, u]
  simp only [this, mul_ite, ite_mul, mul_zero, zero_mul, sum_ite_eq', mem_univ, if_true]
  --> ⊢ ↑↑(Perm.sign σ) * 1 * eps o' (u ∘ ⇑σ) = eps o' u
  rw [show eps o' (u ∘ σ) = (Perm.sign σ : ℤ) * eps o' u from Matrix.det_permute σ (Matrix.of fun i a => dl (u i) (o' a))]
  --> ⊢ ↑↑(Perm.sign σ) * 1 * (↑↑(Perm.sign σ) * eps o' u) = eps o' u
  rcases Int.units_eq_one_or (Perm.sign σ) with h | h <;> simp [h]
def dt (o o' : Fin 5 → ℕ) (t : Ix M) : ℝ := eps o (fun i => t (Fin.castAdd 5 i)) * eps o' fun i => t (Fin.natAdd 5 i)
theorem dt_pa (o o') : Pa (dt (M := M) o o') := fun i j a b t => by
  --> ⊢ dt o o' (t ∘ ⇑(swap i j)) = -dt o o' t
  have : ∀ i j : Fin 10, i ≠ j → (i.val < 5 ↔ j.val < 5) → ∃ a b : Fin 5, a ≠ b ∧ ((∀ k : Fin 5, swap i j (Fin.castAdd 5 k) = Fin.castAdd 5 (swap a b k) ∧ swap i j (Fin.natAdd 5 k) = Fin.natAdd 5 k) ∨
    ∀ k : Fin 5, swap i j (Fin.castAdd 5 k) = Fin.castAdd 5 k ∧ swap i j (Fin.natAdd 5 k) = Fin.natAdd 5 (swap a b k)) := by decide +kernel
  obtain ⟨a, b, ne, h | h⟩ := this i j a b <;> simp only [dt, Function.comp, h]
  --> a b : Fin 5;  ne : a ≠ b
  --> h : ∀ (k : Fin 5), (swap i j) (Fin.castAdd 5 k) = Fin.castAdd 5 ((swap a b) k) ∧ (swap i j) (Fin.natAdd 5 k) = Fin.natAdd 5 k
  --> ⊢ ((eps o fun i => t (Fin.castAdd 5 ((swap a b) i))) * eps o' fun i => t (Fin.natAdd 5 i)) = -((eps o fun i => t (Fin.castAdd 5 i)) * eps o' fun i => t (Fin.natAdd 5 i))
  · rw [← neg_mul]; /-> ⊢ … = (-eps o fun i => t (Fin.castAdd 5 i)) * eps o' fun i => t (Fin.natAdd 5 i) -/ exact congrArg (· * _) (eps_swap o (fun i => t (Fin.castAdd 5 i)) ne)
  --> a b : Fin 5;  ne : a ≠ b
  --> h : ∀ (k : Fin 5), (swap i j) (Fin.castAdd 5 k) = Fin.castAdd 5 k ∧ (swap i j) (Fin.natAdd 5 k) = Fin.natAdd 5 ((swap a b) k)
  --> ⊢ ((eps o fun i => t (Fin.castAdd 5 i)) * eps o' fun i => t (Fin.natAdd 5 ((swap a b) i))) = -((eps o fun i => t (Fin.castAdd 5 i)) * eps o' fun i => t (Fin.natAdd 5 i))
  · rw [← mul_neg]; /-> ⊢ … = … * -eps o' fun i => t (Fin.natAdd 5 i) -/ exact congrArg _ (eps_swap o' (fun i => t (Fin.natAdd 5 i)) ne)
theorem dt_par (o o') (t : Ix M) (s : ℕ → ℝ) : dt o o' t * ∏ i, s (t i) = dt o o' t * ((∏ i, s (o i)) * ∏ i, s (o' i)) := by
  rw [Fin.prod_univ_add (a := 5) (b := 5), dt, mul_mul_mul_comm, eps_par, eps_par]; /-> ⊢ ((eps o fun i => t (Fin.castAdd 5 i)) * ∏ i, s (o i)) * ((eps o' fun i => t (Fin.natAdd 5 i)) * ∏ i, s (o' i)) = ((eps o fun i => t (Fin.castAdd 5 i)) * eps o' fun i => t (Fin.natAdd 5 i)) * ((∏ i, s (o i)) * ∏ i, s (o' i)) -/ ring
def jn (z : ((Fin 4 → Fin M) × (Fin 4 → Fin M)) × Fin M × Fin M) : Ix M := Fin.append (m := 5) (n := 5) (Fin.cons z.2.1 z.1.1) (Fin.cons z.2.2 z.1.2)
theorem tq_jn (T T' : Ix M → ℝ) (W) : tq T T' (k2 W 0 5) = ∑ r, ∑ a, ∑ b, T (jn (r, a)) * W a.1 a.2 b.1 b.2 * T' (jn (r, b)) := by
  have s (f : Ix M → ℝ) : ∑ t, f t = ∑ r, ∑ a, f (jn (r, a)) := by
    rw [← Fintype.sum_prod_type']
    --> ⊢ ∑ t, f t = ∑ x, f (jn (x.1, x.2))
    exact (((Equiv.prodComm _ _).trans ((Equiv.prodProdProdComm _ _ _ _).trans (((Fin.consEquiv fun _ : Fin 5 => Fin M).prodCongr (Fin.consEquiv fun _ : Fin 5 => Fin M)).trans (Fin.appendEquiv 5 5)))).sum_comp f).symm
  have k (r r' a b) : k2 (M := M) W 0 5 (jn (r, a)) (jn (r', b)) = if r = r' then W a.1 a.2 b.1 b.2 else 0 := by
    refine if_congr ⟨fun h => Prod.ext (funext fun i => ?_) (funext fun i => ?_), ?_⟩ rfl rfl
    --> h : ∀ (k : Fin 10), k ≠ 0 → k ≠ 5 → jn (r, a) k = jn (r', b) k;  i : Fin 4  ⊢ r.1 i = r'.1 i
    · simpa only [jn, Fin.append_left, Fin.cons_succ] using h (Fin.castAdd 5 i.succ) (by revert i; decide) (by revert i; /-> ⊢ ∀ (i : Fin 4), Fin.castAdd 5 i.succ ≠ 5 -/ decide)
    --> h : ∀ (k : Fin 10), k ≠ 0 → k ≠ 5 → jn (r, a) k = jn (r', b) k;  i : Fin 4  ⊢ r.2 i = r'.2 i
    · simpa only [jn, Fin.append_right, Fin.cons_succ] using h (Fin.natAdd 5 i.succ) (by revert i; decide) (by revert i; /-> ⊢ ∀ (i : Fin 4), Fin.natAdd 5 i.succ ≠ 5 -/ decide)
    --> ⊢ r = r' → ∀ (k : Fin 10), k ≠ 0 → k ≠ 5 → jn (r, a) k = jn (r', b) k
    · rintro rfl k x y; /-> k : Fin 10;  x : k ≠ 0;  y : k ≠ 5  ⊢ jn (r, a) k = jn (r, b) k -/ fin_cases k <;> first | exact absurd rfl x | exact absurd rfl y | rfl
  rw [tq, s]; refine sumr fun r => sumr fun a => ?_
  --> r : (Fin 4 → Fin M) × (Fin 4 → Fin M);  a : Fin M × Fin M
  --> ⊢ ∑ u, T (jn (r, a)) * k2 W 0 5 (jn (r, a)) u * T' u = …
  rw [s, sum_comm]; /-> ⊢ ∑ y, ∑ x, T (jn (r, a)) * k2 W 0 5 (jn (r, a)) (jn (x, y)) * T' (jn (x, y)) = … -/ simp only [k, mul_ite, ite_mul, mul_zero, zero_mul, sum_ite_eq, mem_univ, if_true]
theorem tq_edges {ι : Type} (I : Finset ι) (c c' : ι → ℝ) (p q : ι → ℕ) (K L : ι → Fin 4 → ℕ) (h : ∀ e ∈ I, p e < M ∧ q e < M ∧ StrictMono (K e) ∧ StrictMono (L e) ∧ (∀ a, K e a < M) ∧ ∀ a, L e a < M)
    {T T' : Ix M → ℝ} (hT : ∀ r a, T (jn (r, a)) = ∑ e ∈ I, c e * (dl a.1 (p e) * dl a.2 (q e)) * (eps (K e) r.1 * eps (L e) r.2))
    (hT' : ∀ r a, T' (jn (r, a)) = ∑ e ∈ I, c' e * (dl a.1 (p e) * dl a.2 (q e)) * (eps (K e) r.1 * eps (L e) r.2)) (W) :
    tq T T' (k2 W 0 5) = ∑ e ∈ I, ∑ f ∈ I, if K e = K f ∧ L e = L f then 576 * (c e * W (p e) (q e) (p f) (q f) * c' f) else 0 := by
  simp only [tq_jn, hT, hT', sum_mul]; simp only [mul_sum]; simp only [sum_comm (s := univ) (t := I)]
  --> ⊢ ∑ x ∈ I, ∑ y ∈ I, ∑ x_1, ∑ x_2, ∑ x_3, c x * (dl (↑x_2.1) (p x) * dl (↑x_2.2) (q x)) * (eps (K x) x_1.1 * eps (L x) x_1.2) * W ↑x_2.1 ↑x_2.2 ↑x_3.1 ↑x_3.2 * (c' y * (dl (↑x_3.1) (p y) * dl (↑x_3.2) (q y)) * (eps (K y) x_1.1 * eps (L y) x_1.2)) = …
  refine sum_congr rfl fun e he => sum_congr rfl fun f hf => ?_
  --> e : ι;  he : e ∈ I;  f : ι;  hf : f ∈ I
  --> ⊢ ∑ x, ∑ x_1, ∑ x_2, c e * (dl (↑x_1.1) (p e) * dl (↑x_1.2) (q e)) * (eps (K e) x.1 * eps (L e) x.2) * W ↑x_1.1 ↑x_1.2 ↑x_2.1 ↑x_2.2 * (c' f * (dl (↑x_2.1) (p f) * dl (↑x_2.2) (q f)) * (eps (K f) x.1 * eps (L f) x.2)) = …
  have d {e} (he : e ∈ I) (a : Fin M × Fin M) : dl a.1 (p e) * dl a.2 (q e) = if a = (⟨p e, (h e he).1⟩, ⟨q e, (h e he).2.1⟩) then 1 else 0 := by
    simp only [dl, ite_mul, one_mul, zero_mul, Prod.ext_iff, Fin.ext_iff, ite_and]
  simp only [d he, d hf, mul_ite, ite_mul, mul_zero, zero_mul, mul_one, sum_ite_eq', mem_univ, if_true]
  --> ⊢ ∑ x, c e * (eps (K e) x.1 * eps (L e) x.2) * W (p e) (q e) (p f) (q f) * (c' f * (eps (K f) x.1 * eps (L f) x.2)) = …
  obtain ⟨-, -, a1, a2, a3, a4⟩ := h e he; obtain ⟨-, -, b1, b2, -⟩ := h f hf
  --> a1 : StrictMono (K e);  a2 : StrictMono (L e);  a3 : ∀ (a : Fin 4), K e a < M
  --> a4 : ∀ (a : Fin 4), L e a < M;  b1 : StrictMono (K f);  b2 : StrictMono (L f)
  refine Eq.trans (b := (∑ t : Fin 4 → Fin M, eps (K e) t * eps (K f) t) * (∑ t : Fin 4 → Fin M, eps (L e) t * eps (L f) t) * (c e * W (p e) (q e) (p f) (q f) * c' f)) ?_ ?_
  --> ⊢ … = ((∑ t, eps (K e) t * eps (K f) t) * ∑ t, eps (L e) t * eps (L f) t) * …
  · rw [sum_mul_sum, Fintype.sum_prod_type]; simp only [sum_mul]; /-> ⊢ ∑ x, ∑ x_1, c e * (eps (K e) x * eps (L e) x_1) * W (p e) (q e) (p f) (q f) * (c' f * (eps (K f) x * eps (L f) x_1)) = ∑ x, ∑ i, eps (K e) x * eps (K f) x * (eps (L e) i * eps (L f) i) * … -/ sring
  --> ⊢ ((∑ t, eps (K e) t * eps (K f) t) * ∑ t, eps (L e) t * eps (L f) t) * … = if K e = K f ∧ L e = L f then 576 * (c e * W (p e) (q e) (p f) (q f) * c' f) else 0
  · rw [eps_orth a1 b1 a3, eps_orth a2 b2 a4, ite_and]; /-> ⊢ ((if K e = K f then 24 else 0) * if L e = L f then 24 else 0) * … = if K e = K f then if L e = L f then … else 0 else 0 -/ split_ifs <;> ring
end

end H4
end
end

-- Module MoU
def MoU.Facts : Prop :=
  (∀ «a» : ℕ, «a» < Numerics.«nu» → (∀ «b» : ℕ, «b» < Numerics.«nu» → (((Numerics.«wsg» «a» «b») < (6 : ℕ)) ∧ (((Numerics.«wsg» «b» «a») = (Numerics.«wsg» «a» «b»)) ∧ (((((Numerics.«wta» (Numerics.«wid» «a» «b»)) = (Numerics.«pm» (3 : ℕ) (Numerics.«wsg» «a» «b») «a»)) ∧ … (the rest restates the numerics in Lean)
section
noncomputable section
namespace H4
open QM Finset Numerics Real MeasureTheory
def wJ (p q r s : ℕ) : ℝ := bil nu nu (fun a b => bil nu nu (eri cC 3 3 a b) (wC p) (wC q)) (wC r) (wC s)
theorem wJ_r (p q r s) : wJ p q r s = wJ p q s r := bil_sym (fun a b => by congr 1; ext c d; exact eri_l ..) _ _
theorem wJ_l (p q r s) : wJ p q r s = wJ q p r s := by unfold wJ; congr 1; ext a b; /-> a b : ℕ  ⊢ bil nu nu (eri cC 3 3 a b) (wC p) (wC q) = bil nu nu (eri cC 3 3 a b) (wC q) (wC p) -/ exact bil_sym (eri_r _ _ a b) _ _
theorem wJ_s (p q r s) : wJ p q r s = wJ r s p q := by unfold wJ; rw [bil_bil]; congr 1; ext a b; congr 1; ext c d; /-> a b c d : ℕ  ⊢ eri cC 3 3 c d a b = eri cC 3 3 a b c d -/ exact eri_swap ..
section
variable (g : GF) (F : MoU.Facts)
include g F
theorem wV_eq {a b c d} (ha : a < nu) (hb : b < nu) (hc : c < nu) (hd : d < nu) : wV a b c d = eri cC 3 3 a b c d := by
  have e : we = eri cC 3 3 := rfl
  have v1 (t) {c d} (hc : c < nu) (hd : d < nu) : wV1 t c d = eri cC 3 3 (wta t) (wtb t) c d := by
    rw [wV1, wV0, e]; obtain ⟨o, sy, h | h, -⟩ := F.1 c hc d hd <;>
      simp +contextual only [h.1, h.2, g.inv g.cnu o hc, g.inv g.cnu o hd, sy, and_self, if_true, eri_r _ _ _ _ d c, ite_self]
  have v2 {a b c d} (ha : a < nu) (hb : b < nu) (hc : c < nu) (hd : d < nu) : wV1 (wid a b) (pm 3 (wsg a b) c) (pm 3 (wsg a b) d) = eri cC 3 3 a b c d := by
    obtain ⟨o, -, h | h, -⟩ := F.1 a ha b hb <;> rw [v1 _ (g.cnu.lt _ o _ hc) (g.cnu.lt _ o _ hd), h.1, h.2]
    --> o : wsg a b < 6;  h : wta (wid a b) = pm 3 (wsg a b) a ∧ wtb (wid a b) = pm 3 (wsg a b) b
    --> ⊢ eri cC 3 3 (pm 3 (wsg a b) a) (pm 3 (wsg a b) b) (pm 3 (wsg a b) c) (pm 3 (wsg a b) d) = eri cC 3 3 a b c d
    · exact g.re g.cnu g.cnu o _ ha hb hc hd
    --> o : wsg a b < 6;  h : wta (wid a b) = pm 3 (wsg a b) b ∧ wtb (wid a b) = pm 3 (wsg a b) a
    --> ⊢ eri cC 3 3 (pm 3 (wsg a b) b) (pm 3 (wsg a b) a) (pm 3 (wsg a b) c) (pm 3 (wsg a b) d) = eri cC 3 3 a b c d
    · rw [eri_l]; /-> ⊢ eri cC 3 3 (pm 3 (wsg a b) a) (pm 3 (wsg a b) b) (pm 3 (wsg a b) c) (pm 3 (wsg a b) d) = eri cC 3 3 a b c d -/ exact g.re g.cnu g.cnu o _ ha hb hc hd
  rw [wV, v2 ha hb hc hd, v2 hc hd ha hb, eri_swap, ite_self]
theorem wt_lt {a b} (ha : a < nu) (hb : b < nu) : wta (wid a b) < nu ∧ wtb (wid a b) < nu := by
  obtain ⟨o, -, h | h, -⟩ := F.1 a ha b hb <;> simp only [h.1, h.2, g.cnu.lt _ o _ ha, g.cnu.lt _ o _ hb, and_self]
theorem wU3_eq {p q r s} (hp : p < mu) (hq : q < mu) (hr : r < mu) (hs : s < mu) (ok : wlv p + wlv q ≤ 2) (nd : wneed (wpi p q) s = 1) :
    wU3 (wpi p q) r s = wJ p q r s := by
  have ⟨F1, F2, F3, F4, F5, _⟩ := F
  --> F1 : ∀ a < nu, ∀ b < nu, wsg a b < 6 ∧ wsg b a = wsg a b ∧ (wta (wid a b) = pm 3 (wsg a b) a ∧ wtb (wid a b) = pm 3 (wsg a b) b ∨ wta (wid a b) = pm 3 (wsg a b) b ∧ wtb (wid a b) = pm 3 (wsg a b) a) ∧ wia (tix a b) = max a b ∧ wib (tix a b) = min a b
  --> F2 : ∀ A < nu, ∀ j < wsn A, wsi A j < nu
  --> F3 : ∀ p < mu, wlo p + wun p ≤ nu ∧ ∀ i < 2, wix p i < mu ∧ wlv (wix p i) = wlv p
  --> F4 : ∀ p < mu, ∀ o < 6, ∀ a < nu, wC0 p a = ∑ i ∈ range 2, wD o p i * wC0 (wix p i) (pm 3 o a)
  --> F5 : ∀ p < mu, ∀ q < mu, 2 < wlv p + wlv q ∨ wpp (wpi p q) = max p q ∧ wpq (wpi p q) = min p q
  --> right✝ : True
  let sp (A a : ℕ) : ℝ := ∑ j ∈ range (wsn A), if wsi A j = a then wsv A j else 0
  have s1 {A} (hA : A < nu) {x y : ℕ → ℝ} (h : ∀ a < nu, x a = y a) : ∑ j ∈ range (wsn A), wsv A j * x (wsi A j) = ∑ a ∈ range nu, sp A a * y a := by
    simp only [sp, sum_mul]; rw [sum_comm]; /-> ⊢ … = ∑ y_1 ∈ range (wsn A), ∑ x ∈ range nu, (if wsi A y_1 = x then wsv A y_1 else 0) * y x -/ exact sumc fun j hj => by rw [sum_pick (F2 A hA j hj), h _ (F2 A hA j hj)]
  have tx {X : ℕ → ℕ → ℝ} (sy : ∀ a b, X a b = X b a) {a b} (ha : a < nu) (hb : b < nu) : X (wia (tix a b)) (wib (tix a b)) = X a b := by
    obtain ⟨-, -, -, h, h'⟩ := F1 a ha b hb; /-> h : wia (tix a b) = max a b;  h' : wib (tix a b) = min a b -/ rw [h, h', maxmin sy]
  have tl {a b} (ha : a < nu) (hb : b < nu) : wia (tix a b) < nu ∧ wib (tix a b) < nu := by obtain ⟨-, -, -, h, h'⟩ := F1 a ha b hb; omega
  have tr {X Y : ℕ → ℕ → ℝ} (sy : ∀ a b, Y a b = Y b a) (h : ∀ a < nu, ∀ b < nu, X a b = Y a b) {T : ℕ → ℝ}
      (hT : ∀ k, T k = ∑ i ∈ range (wsn (wia k)), wsv (wia k) i * ∑ j ∈ range (wsn (wib k)), wsv (wib k) j * X (wsi (wia k) i) (wsi (wib k) j))
      {p q} (hp : p < mu) (hq : q < mu) :
      ∑ i ∈ range (wun p), wu p i * ∑ j ∈ range (wun q), wu q j * T (tix (wlo p + i) (wlo q + j)) = bil nu nu Y (wC0 p) (wC0 q) := by
    refine Eq.trans ?_ (bil_lin _ _ (wu p) (wu q) (fun i => sp (wlo p + i)) fun i => sp (wlo q + i)).symm
    --> ⊢ … = ∑ i ∈ range (wun p), wu p i * ∑ j ∈ range (wun q), wu q j * bil nu nu Y (sp (wlo p + i)) (sp (wlo q + j))
    refine sumc fun i hi => congrArg _ (sumc fun j hj => congrArg _ ?_)
    --> i : ℕ;  hi : i < wun p;  j : ℕ;  hj : j < wun q
    --> ⊢ T (tix (wlo p + i) (wlo q + j)) = bil nu nu Y (sp (wlo p + i)) (sp (wlo q + j))
    have hA : wlo p + i < nu := by have := (F3 p hp).1; /-> this : wlo p + wun p ≤ nu -/ omega
    have hB : wlo q + j < nu := by have := (F3 q hq).1; /-> this : wlo q + wun q ≤ nu -/ omega
    rw [← tx (X := fun A B => bil nu nu Y (sp A) (sp B)) (fun _ _ => bil_sym sy _ _) hA hB, hT,
      s1 (tl hA hB).1 fun a ha => s1 (tl hA hB).2 (h a ha), bil]; /-> ⊢ ∑ a ∈ range nu, sp (wia (tix (wlo p + i) (wlo q + j))) a * ∑ a_1 ∈ range nu, sp (wib (tix (wlo p + i) (wlo q + j))) a_1 * Y a a_1 = ∑ i_1 ∈ range nu, ∑ j_1 ∈ range nu, sp (wia (tix (wlo p + i) (wlo q + j))) i_1 * Y i_1 j_1 * sp (wib (tix (wlo p + i) (wlo q + j))) j_1 -/ ssring
  let H (p q a b) := bil nu nu (eri cC 3 3 a b) (wC0 p) (wC0 q)
  have pq {p q} (hp : p < mu) (hq : q < mu) (ok : wlv p + wlv q ≤ 2) := (F5 p hp q hq).resolve_left (by omega)
  --> pq : ∀ {p q : ℕ}, p < mu → q < mu → wlv p + wlv q ≤ 2 → wpp (wpi p q) = max p q ∧ wpq (wpi p q) = min p q
  have t3 {p q t} (hp : p < mu) (hq : q < mu) (ok : wlv p + wlv q ≤ 2) (ht : wta t < nu ∧ wtb t < nu) : wT3 (wpi p q) t = H p q (wta t) (wtb t) := by
    rw [wT3, (pq hp hq ok).1, (pq hp hq ok).2, ← maxmin (X := fun p q => H p q _ _) (fun _ _ => bil_sym (eri_r _ _ _ _) _ _) p q]
    --> ⊢ ∑ i ∈ range (wun (max p q)), wu (max p q) i * wT2 t (min p q) (wlo (max p q) + i) = H (max p q) (min p q) (wta t) (wtb t)
    exact tr (eri_r _ _ _ _) (fun c hc d hd => wV_eq g F ht.1 ht.2 hc hd) (T := wT1 t) (fun _ => rfl) (by omega) (by omega)
  rw [← maxmin (X := fun p q => wJ p q r s) (fun _ _ => wJ_l ..) p q]
  --> ⊢ wU3 (wpi p q) r s = wJ (max p q) (min p q) r s
  obtain ⟨e1, e2⟩ := pq hp hq ok
  --> e1 : wpp (wpi p q) = max p q;  e2 : wpq (wpi p q) = min p q
  have ok' : wlv (max p q) + wlv (min p q) ≤ 2 := by rcases le_total p q with h | h <;> simp [h] <;> omega
  have hp' : max p q < mu := by omega
  have hq' : min p q < mu := by omega
  generalize wpi p q = P at e1 e2 nd; generalize max p q = p' at e1 ok' hp'; generalize min p q = q' at e2 ok' hq'
  --> P : ℕ;  nd : wneed P s = 1;  p' : ℕ;  e1 : wpp P = p';  hp' : p' < mu;  q' : ℕ;  e2 : wpq P = q'
  --> ok' : wlv p' + wlv q' ≤ 2;  hq' : q' < mu  ⊢ wU3 P r s = wJ p' q' r s
  have sy (a b) : H p' q' a b = H p' q' b a := by simp only [H]; congr 1; ext c d; /-> c d : ℕ  ⊢ eri cC 3 3 a b c d = eri cC 3 3 b a c d -/ exact eri_l ..
  have u0 : ∀ a < nu, ∀ b < nu, wU0 P (tix a b) = H p' q' a b := fun a ha b hb => by
    --> a : ℕ;  ha : a < nu;  b : ℕ;  hb : b < nu  ⊢ wU0 P (tix a b) = H p' q' a b
    rw [← tx sy ha hb, wU0, e1, e2]; obtain ⟨ha, hb⟩ := tl ha hb
    --> ha : wia (tix a b) < nu;  hb : wib (tix a b) < nu
    --> ⊢ ∑ i ∈ range 2, wD (wsg (wia (tix a b)) (wib (tix a b))) p' i * ∑ j ∈ range 2, wD (wsg (wia (tix a b)) (wib (tix a b))) q' j * wT3 (wpi (wix p' i) (wix q' j)) (wid (wia (tix a b)) (wib (tix a b))) = H p' q' (wia (tix a b)) (wib (tix a b))
    generalize wia (tix a b) = a' at ha; generalize wib (tix a b) = b' at hb
    --> a' : ℕ;  ha : a' < nu;  b' : ℕ;  hb : b' < nu
    --> ⊢ ∑ i ∈ range 2, wD (wsg a' b') p' i * ∑ j ∈ range 2, wD (wsg a' b') q' j * wT3 (wpi (wix p' i) (wix q' j)) (wid a' b') = H p' q' a' b'
    obtain ⟨o, -, h, -⟩ := F1 a' ha b' hb
    --> o : wsg a' b' < 6
    --> h : wta (wid a' b') = pm 3 (wsg a' b') a' ∧ wtb (wid a' b') = pm 3 (wsg a' b') b' ∨ wta (wid a' b') = pm 3 (wsg a' b') b' ∧ wtb (wid a' b') = pm 3 (wsg a' b') a'
    have e : H p' q' a' b' = bil nu nu (eri cC 3 3 (wta (wid a' b')) (wtb (wid a' b')))
        (fun c => ∑ i ∈ range 2, wD (wsg a' b') p' i * wC0 (wix p' i) c) fun c => ∑ i ∈ range 2, wD (wsg a' b') q' i * wC0 (wix q' i) c := by
      refine ((g.sum g.cnu o _).trans (sumc fun c hc => (g.sum g.cnu o _).trans (sumc fun d hd => ?_))).symm
      --> c : ℕ;  hc : c < nu;  d : ℕ;  hd : d < nu
      --> ⊢ … (pm 3 (wsg a' b') c) * eri cC 3 3 (wta (wid a' b')) (wtb (wid a' b')) (pm 3 (wsg a' b') c) (pm 3 (wsg a' b') d) * (fun c => …) (pm 3 (wsg a' b') d) = wC0 p' c * eri cC 3 3 a' b' c d * wC0 q' d
      beta_reduce; rw [← F4 p' hp' _ o c hc, ← F4 q' hq' _ o d hd, ← g.re g.cnu g.cnu o _ ha hb hc hd]
      --> ⊢ wC0 p' c * … * wC0 q' d = wC0 p' c * eri cC 3 3 (pm 3 (wsg a' b') a') (pm 3 (wsg a' b') b') (pm 3 (wsg a' b') c) (pm 3 (wsg a' b') d) * wC0 q' d
      rcases h with h | h <;> rw [h.1, h.2]; /-> h : wta (wid a' b') = pm 3 (wsg a' b') b' ∧ wtb (wid a' b') = pm 3 (wsg a' b') a'  ⊢ wC0 p' c * eri cC 3 3 (pm 3 (wsg a' b') b') (pm 3 (wsg a' b') a') (pm 3 (wsg a' b') c) (pm 3 (wsg a' b') d) * wC0 q' d = … -/ rw [eri_l]
    rw [e, bil_lin]; refine sumc fun i hi => congrArg _ (sumc fun j hj => congrArg _ ?_)
    --> i : ℕ;  hi : i < 2;  j : ℕ;  hj : j < 2
    --> ⊢ … = bil nu nu (eri cC 3 3 (wta (wid a' b')) (wtb (wid a' b'))) (wC0 (wix p' i)) (wC0 (wix q' j))
    have a := (F3 p' hp').2 i hi; have b := (F3 q' hq').2 j hj
    --> ha✝ : a✝ < nu;  hb✝ : b✝ < nu;  a : wix p' i < mu ∧ wlv (wix p' i) = wlv p'
    --> b : wix q' j < mu ∧ wlv (wix q' j) = wlv q'
    exact t3 a.1 b.1 (by omega) (wt_lt g F ha hb)
  simp only [wU3, wU2, wU2x, nd, if_true, ite_self, wU2e]
  --> ⊢ wnr (wpp P) * wnr (wpq P) * wnr r * wnr s * ∑ i ∈ range (wun r), wu r i * ∑ j ∈ range (wun s), wu s j * wU1 P (tix (wlo r + i) (wlo s + j)) = wJ p' q' r s
  rw [tr sy u0 (T := wU1 P) (fun _ => rfl) hr hs, e1, e2]; simp only [wJ, H, bil, wC]; /-> ⊢ wnr p' * wnr q' * wnr r * wnr s * ∑ i ∈ range nu, ∑ j ∈ range nu, (wC0 r i * ∑ i_1 ∈ range nu, ∑ j_1 ∈ range nu, wC0 p' i_1 * eri cC 3 3 i j i_1 j_1 * wC0 q' j_1) * wC0 s j = ∑ i ∈ range nu, ∑ j ∈ range nu, (wnr r * wC0 r i * ∑ i_1 ∈ range nu, ∑ j_1 ∈ range nu, wnr p' * wC0 p' i_1 * eri cC 3 3 i j i_1 j_1 * (wnr q' * wC0 q' j_1)) * (wnr s * wC0 s j) -/ ssring
end


end H4
end
end

-- Module Up
def Up.Facts : Prop :=
  ((Numerics.«mu» ≤ (80 : ℕ)) ∧ (∀ «p» : ℕ, «p» < Numerics.«mu» → (∀ «q» : ℕ, «q» < Numerics.«mu» → (((Numerics.«wlv» «p») = (0 : ℕ)) ∧ (((|((∑ «a» ∈ Finset.range Numerics.«nu», ((Numerics.«wC» «p» «a») * (Numerics.«uS1» «q» «a»))) - (if («p» = «q») then ((1 : ℝ)) else ((0 : … (the rest restates the numerics in Lean)
section
noncomputable section
namespace H4
open QM Finset Numerics Real MeasureTheory
set_option maxHeartbeats 250000
def uf (p : ℕ) : Tf := lc nu (wC p) (gf 3)
def TC (c : ℕ → ℝ) (t : Ix mu) : ℝ := ∑ d ∈ range nd, c d * dt (fun a => so a (dS d 0)) (fun a => so a (dS d 1)) t
theorem TC_pa (c) : Pa (TC c) := fun i j a b t => by simp only [TC, dt_pa _ _ i j a b, mul_neg, sum_neg_distrib]
def Tk (k : ℕ) := TC fun d => zig (dV d k)
theorem zig_eq (v) : zig v = (if v % 2 = 0 then 1 else -1) * ((v + 1) / 2 : ℕ) := by
  unfold zig; split_ifs; rw [one_mul]; congr 1; omega; /-> h✝ : ¬v % 2 = 0  ⊢ -↑((v + 1) / 2) = -1 * ↑((v + 1) / 2) -/ ring
theorem zig0 : zig 0 = 0 := by simp [zig]
theorem zig_fl (v s : ℕ) : zig (v + (if v = 0 ∨ s % 2 = 0 then 0 else 2 * (v % 2)) - if s % 2 = 0 then 0 else 1) = (-1) ^ s * zig v := by
  rw [neg_one_pow_eq_pow_mod_two]
  --> ⊢ zig ((v + if v = 0 ∨ s % 2 = 0 then 0 else 2 * (v % 2)) - if s % 2 = 0 then 0 else 1) = (-1) ^ (s % 2) * zig v
  by_cases z : v = 0; /-> z : v = 0 -/ simp [z, zig0]
  --> z : ¬v = 0
  rcases Nat.mod_two_eq_zero_or_one s with h | h; /-> h : s % 2 = 0 -/ simp [h]
  --> h : s % 2 = 1
  simp only [z, h, one_ne_zero, or_self, if_false]; rw [zig_eq, zig_eq, show (v + 2 * (v % 2) - 1 + 1) / 2 = (v + 1) / 2 by rcases Nat.mod_two_eq_zero_or_one v with k | k <;> rw [k] <;> omega]
  --> ⊢ (if (v + 2 * (v % 2) - 1) % 2 = 0 then 1 else -1) * ↑((v + 1) / 2) = (-1) ^ 1 * ((if v % 2 = 0 then 1 else -1) * ↑((v + 1) / 2))
  split_ifs <;> first | omega | ring
theorem chain_lt {R : ℕ → ℕ → Prop} {N} (t : ∀ a b c, R a b → R b c → R a c) (h : ∀ e < N, e = 0 ∨ R (e - 1) e) {a b} (l : a < b) (hb : b < N) : R a b := by
  induction b, l using Nat.le_induction with
  --> hb : a.succ < N  ⊢ R a a.succ
  | base => exact (h _ hb).resolve_left (by omega)
  --> hmn✝ : a.succ ≤ b;  ih : b < N → R a b;  hb : b + 1 < N  ⊢ R a (b + 1)
  | succ b _ ih => exact t _ _ _ (ih (by omega)) ((h _ hb).resolve_left (by omega))
theorem dm {M q : ℕ} (p) (h : q < M) : (p * M + q) / M = p ∧ (p * M + q) % M = q := (Nat.div_mod_unique (by omega)).2 ⟨by ring, h⟩
def EQ (W : ℕ → ℕ → ℝ) (x y : ℕ → ℝ) := ∑ e ∈ range ne, ∑ f ∈ range ne, if rkey e = rkey f then x e * W (epq e) (epq f) * y f else 0
section
variable (U : Up.Facts)
include U
theorem srt {a b} (l : a < b) (hb : b < ne) : rkey a < rkey b ∨ rkey a = rkey b ∧ epq a < epq b :=
  chain_lt (R := fun a b => rkey a < rkey b ∨ rkey a = rkey b ∧ epq a < epq b) (by intros; omega) (fun e h => (U.2.2.2.2.2.1 e h).2) l hb
theorem sum_ed (f : ℕ → ℝ) : ∑ e ∈ range ne, f (ed e) = ∑ e ∈ range ne, f e := by
  have I : Set.InjOn ed (range ne) := fun a ha b hb h => by
    --> a : ℕ;  ha : a ∈ ↑(range ne);  b : ℕ;  hb : b ∈ ↑(range ne);  h : ed a = ed b  ⊢ a = b
    have : rkey a = rkey b ∧ epq a = epq b := by rw [rkey, rkey, epq, epq, h]; /-> ⊢ eL (ed b) * ns4 + eK (ed b) = eL (ed b) * ns4 + eK (ed b) ∧ so (ed b % 25 / 5) (dS (ed b / 25) 0) * mu + so (ed b % 25 % 5) (dS (ed b / 25) 1) = so (ed b % 25 / 5) (dS (ed b / 25) 0) * mu + so (ed b % 25 % 5) (dS (ed b / 25) 1) -/ exact ⟨rfl, rfl⟩
    rcases lt_trichotomy a b with l | l | l
    --> l : a < b
    · have := srt U l (mem_range.1 hb); /-> this : rkey a < rkey b ∨ rkey a = rkey b ∧ epq a < epq b -/ omega
    --> l : a = b
    · exact l
    --> l : b < a
    · have := srt U l (mem_range.1 ha); /-> this : rkey b < rkey a ∨ rkey b = rkey a ∧ epq b < epq a -/ omega
  rw [← sum_image I, eq_of_subset_of_card_le (image_subset_iff.2 fun e he => mem_range.2 (U.2.2.2.2.2.1 e (mem_range.1 he)).1) (card_image_of_injOn I).ge]
theorem ed_ok {e} (he : e < ne) : so (ed e % 25 / 5) (dS (ed e / 25) 0) < mu ∧ so (ed e % 25 % 5) (dS (ed e / 25) 1) < mu ∧ eK (ed e) < ns4 ∧ eL (ed e) < ns4 := by
  obtain ⟨-, -, -, -, -, E, D, S, -⟩ := U
  --> E : ∀ e < ne, ed e < ne ∧ (e = 0 ∨ rkey (e - 1) < rkey e ∨ rkey (e - 1) = rkey e ∧ epq (e - 1) < epq e)
  --> D : ∀ d < nd, dS d 0 < nst ∧ dS d 1 < nst ∧ (∑ a ∈ range 5, uod (so a (dS d 0)) + ∑ a ∈ range 5, uod (so a (dS d 1))) % 2 = 0
  --> S : ∀ I < nst, ∀ a < 5, so a I < mu ∧ sub I a < ns4 ∧ ∀ i < 4, s4 i (sub I a) = so (if i < a then i else i + 1) I
  have : ed e < nd * 25 := (E e he).1
  obtain ⟨a, b, -⟩ := D (ed e / 25) (by omega)
  --> a : dS (ed e / 25) 0 < nst;  b : dS (ed e / 25) 1 < nst
  have A := S _ a (ed e % 25 / 5) (by omega); have B := S _ b (ed e % 25 % 5) (by omega)
  --> A : so (ed e % 25 / 5) (dS (ed e / 25) 0) < mu ∧ sub (dS (ed e / 25) 0) (ed e % 25 / 5) < ns4 ∧ ∀ i < 4, s4 i (sub (dS (ed e / 25) 0) (ed e % 25 / 5)) = so (if i < ed e % 25 / 5 then i else i + 1) (dS (ed e / 25) 0)
  --> B : so (ed e % 25 % 5) (dS (ed e / 25) 1) < mu ∧ sub (dS (ed e / 25) 1) (ed e % 25 % 5) < ns4 ∧ ∀ i < 4, s4 i (sub (dS (ed e / 25) 1) (ed e % 25 % 5)) = so (if i < ed e % 25 % 5 then i else i + 1) (dS (ed e / 25) 1)
  exact ⟨A.1, B.1, A.2.1, B.2.1⟩
theorem epq_lt {e} (he : e < ne) : epq e < mu * mu := by obtain ⟨a, b, -⟩ := ed_ok U he; rw [epq]; /-> a : so (ed e % 25 / 5) (dS (ed e / 25) 0) < mu;  b : so (ed e % 25 % 5) (dS (ed e / 25) 1) < mu  ⊢ so (ed e % 25 / 5) (dS (ed e / 25) 0) * mu + so (ed e % 25 % 5) (dS (ed e / 25) 1) < mu * mu -/ nlinarith
theorem tq_EQ (k l W) : tq (Tk k) (Tk l) (k2 W 0 5) = 576 * EQ (fun a b => W (a / mu) (a % mu) (b / mu) (b % mu)) (fun e => zig (ev k e)) fun e => zig (ev l e) := by
  have ⟨_, _, _, _, _, _, D, S, K, _⟩ := U
  --> left✝⁵ : mu ≤ 80 ∧ ∀ p < mu, ∀ q < mu, wlv p = 0 ∧ |∑ a ∈ range nu, wC p a * uS1 q a - if p = q then 1 else 0| < 1e-29 ∧ |uh p q| < 1000
  --> left✝⁴ : ∀ p < mu, ∀ a < nu, wC0 p (pm 3 1 a) = (-1) ^ uod p * wC0 p a
  --> left✝³ : ∀ P < wnp, ∀ Q < wnp, wpq P < wpq Q ∨ |ug P Q| < 20 ∧ |ug P Q + 8 - ↑(ugn P Q) / 536870912| < 1e-9
  --> left✝² : ∀ p < mu, ∀ q < mu, wpi p q < wnp ∧ |0.4 * uh p q + 64 - ↑(uhn p q) / 536870912| < 1e-9
  --> left✝¹ : ∀ a < mu * mu, ∀ b < mu * mu, 0 < uW a b ∧ uW a b ≤ 77309411328
  --> left✝ : ∀ e < ne, ed e < ne ∧ (e = 0 ∨ rkey (e - 1) < rkey e ∨ rkey (e - 1) = rkey e ∧ epq (e - 1) < epq e)
  --> D : ∀ d < nd, dS d 0 < nst ∧ dS d 1 < nst ∧ (∑ a ∈ range 5, uod (so a (dS d 0)) + ∑ a ∈ range 5, uod (so a (dS d 1))) % 2 = 0
  --> S : ∀ I < nst, ∀ a < 5, so a I < mu ∧ sub I a < ns4 ∧ ∀ i < 4, s4 i (sub I a) = so (if i < a then i else i + 1) I
  --> K : ∀ K < ns4, (K = 0 ∨ cod (K - 1) < cod K) ∧ ∀ i < 4, s4 i K < mu ∧ ∀ j < i, s4 j K < s4 i K
  --> right✝ : (∀ k < 4, 0 < uS k k ∧ uS k k = 5 * uQ 1 k k) ∧ (∀ k < 4, |enuc - uE k| < 100 ∧ uH k k / uS k k + enuc + 67e-5 < 0 ∧ psd (k + 1) fun i j => (uE k - enuc - 67e-5) * uS i j - uH i j - if i = j then 1 else 0) ∧ True
  have hT (k r a) : Tk k (jn (r, a)) = ∑ e ∈ range ne, zig (ev k e) * (dl a.1 (so (ed e % 25 / 5) (dS (ed e / 25) 0)) * dl a.2 (so (ed e % 25 % 5) (dS (ed e / 25) 1))) *
      (eps (fun i => s4 i (eK (ed e))) r.1 * eps (fun i => s4 i (eL (ed e))) r.2) := by
    let X (d i j : ℕ) := (-1) ^ (i + j) * zig (dV d k) * (dl a.1 (so i (dS d 0)) * dl a.2 (so j (dS d 1))) * (eps (fun x => s4 x (Numerics.sub (dS d 0) i)) r.1 * eps (fun x => s4 x (Numerics.sub (dS d 1) j)) r.2)
    refine Eq.trans ?_ (((sum_range_div_mod nd 25 fun d s => X d (s / 5) (s % 5)).symm.trans (sum_ed U _).symm).trans (sumr fun e => by simp only [X, ev, zig_fl, eK, eL]))
    --> ⊢ Tk k (jn (r, a)) = ∑ i ∈ range nd, ∑ j ∈ range 25, X i (j / 5) (j % 5)
    refine sumc fun d hd => Eq.trans ?_ (sum_range_div_mod 5 5 (X d)).symm
    --> d : ℕ;  hd : d < nd
    --> ⊢ (fun d => zig (dV d k)) d * dt (fun a => so (↑a) (dS d 0)) (fun a => so (↑a) (dS d 1)) (jn (r, a)) = ∑ i ∈ range 5, ∑ j ∈ range 5, X d i j
    have s {I} (h : I < nst) (a : Fin 5) : (fun i : Fin 5 => so i I) ∘ a.succAbove = fun x : Fin 4 => s4 x (Numerics.sub I a) := funext fun x => by
      --> I : ℕ;  h : I < nst;  a : Fin 5;  x : Fin 4
      --> ⊢ ((fun i => so (↑i) I) ∘ a.succAbove) x = s4 (↑x) (sub I ↑a)
      rw [(S I h a a.2).2.2 x x.2]; /-> ⊢ ((fun i => so (↑i) I) ∘ a.succAbove) x = so (if ↑x < ↑a then ↑x else ↑x + 1) I -/ exact congrArg (so · I) (by revert a x; /-> a : Fin mu × Fin mu  ⊢ ∀ (a : Fin 5) (x : Fin 4), ↑(a.succAbove x) = if ↑x < ↑a then ↑x else ↑x + 1 -/ decide)
    simp only [dt, jn, Fin.append_left, Fin.append_right]
    --> ⊢ zig (dV d k) * ((eps (fun a => so (↑a) (dS d 0)) fun i => Fin.cons a.1 r.1 i) * eps (fun a => so (↑a) (dS d 1)) fun i => Fin.cons a.2 r.2 i) = …
    rw [show (fun i => (Fin.cons a.1 r.1 : Fin 5 → Fin mu) i) = Fin.cons a.1 r.1 from rfl, show (fun i => (Fin.cons a.2 r.2 : Fin 5 → Fin mu) i) = Fin.cons a.2 r.2 from rfl, eps_cons, eps_cons, sum_mul_sum]
    --> ⊢ zig (dV d k) * ∑ i, ∑ j, (-1) ^ ↑i * dl (↑a.1) (so (↑i) (dS d 0)) * eps ((fun a => so (↑a) (dS d 0)) ∘ i.succAbove) r.1 * ((-1) ^ ↑j * dl (↑a.2) (so (↑j) (dS d 1)) * eps ((fun a => so (↑a) (dS d 1)) ∘ j.succAbove) r.2) = …
    simp only [sum_range, s (D d hd).1, s (D d hd).2.1, X]; ssring
  have inj {a b} (ha : a < ns4) (hb : b < ns4) : ((fun i : Fin 4 => s4 i a) = fun i : Fin 4 => s4 i b) ↔ a = b := by
    refine ⟨fun h => ?_, by rintro rfl; /-> hb : a < ns4  ⊢ (fun i => s4 (↑i) a) = fun i => s4 (↑i) a -/ rfl⟩
    --> h : (fun i => s4 (↑i) a) = fun i => s4 (↑i) b  ⊢ a = b
    have e : cod a = cod b := sumc fun i hi => congrArg (· * _) (congrFun h ⟨i, hi⟩)
    have c := @chain_lt (fun a b => cod a < cod b) ns4 (fun _ _ _ => lt_trans) fun e h => (K e h).1
    --> c : ∀ {a b : ℕ}, a < b → b < ns4 → cod a < cod b
    have := @c a b; have := @c b a; /-> this✝ : a < b → b < ns4 → cod a < cod b;  this : b < a → a < ns4 → cod b < cod a -/ omega
  rw [tq_edges (range ne) _ _ _ _ _ _ (fun e he => ?_) (hT k) (hT l), EQ, mul_sum]
  · refine sumc fun e he => ?_; rw [mul_sum]; refine sumc fun f hf => ?_
    --> e : ℕ;  he : e < ne;  f : ℕ;  hf : f < ne  ⊢ (long)
    obtain ⟨-, a, b, c⟩ := ed_ok U he; obtain ⟨-, a', b', c'⟩ := ed_ok U hf
    --> a : so (ed e % 25 % 5) (dS (ed e / 25) 1) < mu;  b : eK (ed e) < ns4;  c : eL (ed e) < ns4
    --> a' : so (ed f % 25 % 5) (dS (ed f / 25) 1) < mu;  b' : eK (ed f) < ns4;  c' : eL (ed f) < ns4
    --> ⊢ (long)
    simp only [inj b b', inj c c', epq, dm _ a, dm _ a', mul_ite, mul_zero]; refine if_congr ?_ rfl rfl
    --> ⊢ eK (ed e) = eK (ed f) ∧ eL (ed e) = eL (ed f) ↔ rkey e = rkey f
    rw [rkey, rkey, Nat.ext_div_mod_iff ns4 (_ + _)]; /-> ⊢ … ↔ (eL (ed e) * ns4 + eK (ed e)) / ns4 = (eL (ed f) * ns4 + eK (ed f)) / ns4 ∧ (eL (ed e) * ns4 + eK (ed e)) % ns4 = (eL (ed f) * ns4 + eK (ed f)) % ns4 -/ simp only [dm _ b, dm _ b', and_comm]
  --> e : ℕ;  he : e ∈ range ne
  --> ⊢ so (ed e % 25 / 5) (dS (ed e / 25) 0) < mu ∧ so (ed e % 25 % 5) (dS (ed e / 25) 1) < mu ∧ (StrictMono fun i => s4 (↑i) (eK (ed e))) ∧ (StrictMono fun i => s4 (↑i) (eL (ed e))) ∧ (∀ (a : Fin 4), s4 (↑a) (eK (ed e)) < mu) ∧ ∀ (a : Fin 4), s4 (↑a) (eL (ed e)) < mu
  obtain ⟨a, b, c, d⟩ := ed_ok U (mem_range.1 he)
  --> a : so (ed e % 25 / 5) (dS (ed e / 25) 0) < mu;  b : so (ed e % 25 % 5) (dS (ed e / 25) 1) < mu
  --> c : eK (ed e) < ns4;  d : eL (ed e) < ns4
  exact ⟨a, b, fun i j h => ((K _ c).2 j j.2).2 i h, fun i j h => ((K _ d).2 j j.2).2 i h, fun j => ((K _ c).2 j j.2).1, fun j => ((K _ d).2 j j.2).1⟩
theorem row_inj {e f} (he : e < ne) (hf : f < ne) (h : rkey e = rkey f) (k : epq e = epq f) : e = f := by
  have := fun l : e < f => srt U l hf; have := fun l : f < e => srt U l he; /-> this✝ : e < f → rkey e < rkey f ∨ rkey e = rkey f ∧ epq e < epq f;  this : f < e → rkey f < rkey e ∨ rkey f = rkey e ∧ epq f < epq e -/ omega
theorem uS_eq (k l) : ∑ t, Tk k t * Tk l t = 576 * uS k l ∧ uS k l = ∑ e ∈ range ne, zig (ev k e) * zig (ev l e) := by
  have : uS k l = ∑ e ∈ range ne, zig (ev k e) * zig (ev l e) := sumr fun e => ite_eq_right_iff.2 (by rintro (h | h) <;> simp [h, zig0])
  refine ⟨?_, this⟩
  --> ⊢ ∑ t, Tk k t * Tk l t = 576 * uS k l
  rw [← tq_id _ _ (i := 0) (j := 5), tq_EQ U, this]; refine congrArg _ (sumc fun e he => (sum_eq_single_of_mem e (mem_range.2 he) fun f hf x => ?_).trans (by simp [dl]))
  --> e : ℕ;  he : e < ne;  f : ℕ;  hf : f ∈ range ne;  x : f ≠ e
  --> ⊢ (if rkey e = rkey f then (fun e => zig (ev k e)) e * (fun a b => dl (a / mu) (b / mu) * dl (a % mu) (b % mu)) (epq e) (epq f) * (fun e => zig (ev l e)) f else 0) = 0
  simp only [dl]; split_ifs with a b c <;> try simp
  --> a : rkey e = rkey f;  b : epq e / mu = epq f / mu;  c : epq e % mu = epq f % mu
  --> ⊢ zig (ev k e) = 0 ∨ zig (ev l f) = 0
  exact absurd (row_inj U he (mem_range.1 hf) a (Nat.ext_div_mod b c)).symm x
theorem rst_ok {e} (he : e < ne) : rst e ≤ e ∧ ∀ f ≤ e, (rkey e = rkey f ↔ rst e ≤ f) := by
  induction e with
  --> he : 0 < ne  ⊢ rst 0 ≤ 0 ∧ ∀ f ≤ 0, rkey 0 = rkey f ↔ rst 0 ≤ f
  | zero => rw [rst]; /-> ⊢ (if 0 = 0 then 0 else if rkey (0 - 1) = rkey 0 then rst (0 - 1) else 0) ≤ 0 ∧ ∀ f ≤ 0, rkey 0 = rkey f ↔ (if 0 = 0 then 0 else if rkey (0 - 1) = rkey 0 then rst (0 - 1) else 0) ≤ f -/ simp
  | succ e ih =>
    --> ih : e < ne → rst e ≤ e ∧ ∀ f ≤ e, rkey e = rkey f ↔ rst e ≤ f;  he : e + 1 < ne
    --> ⊢ rst (e + 1) ≤ e + 1 ∧ ∀ f ≤ e + 1, rkey (e + 1) = rkey f ↔ rst (e + 1) ≤ f
    obtain ⟨a, b⟩ := ih (by omega)
    --> a : rst e ≤ e;  b : ∀ f ≤ e, rkey e = rkey f ↔ rst e ≤ f
    rw [rst, if_neg (by omega), Nat.add_sub_cancel]; refine ⟨by split_ifs <;> omega, fun f hf => ?_⟩
    --> f : ℕ;  hf : f ≤ e + 1
    --> ⊢ rkey (e + 1) = rkey f ↔ (if rkey e = rkey (e + 1) then rst e else e + 1) ≤ f
    rcases hf.eq_or_lt with rfl | l; /-> hf : e + 1 ≤ e + 1  ⊢ rkey (e + 1) = rkey (e + 1) ↔ (if rkey e = rkey (e + 1) then rst e else e + 1) ≤ e + 1 -/ split_ifs <;> omega
    --> l : f < e + 1
    have := b f (by omega); have := srt U (Nat.lt_succ_self e) he; have := fun l : f < e => srt U l (by omega); simp only [Nat.succ_eq_add_one] at *
    --> this✝¹ : rkey e = rkey f ↔ rst e ≤ f
    --> this✝ : rkey e < rkey (e + 1) ∨ rkey e = rkey (e + 1) ∧ epq e < epq (e + 1)
    --> this : f < e → rkey f < rkey e ∨ rkey f = rkey e ∧ epq f < epq e
    split_ifs <;> omega
theorem uQ_eq (o) (W : ℕ → ℕ → ℝ) (h : ∀ a < mu * mu, ∀ b < mu * mu, uWm o a (usw a) b ≤ 77309411328 ∧ W a b = uWm o a (usw a) b - 38654705664 ∧ W b a = W a b) (k l) :
    uQ o k l + uQ o l k = 2 * EQ W (fun e => zig (ev k e)) fun e => zig (ev l e) := by
  have a (k l) : uQ o k l = ∑ e ∈ range ne, ∑ f ∈ range ne, if f ≤ e ∧ rkey e = rkey f then zig (ev k e) * (W (epq e) (epq f) * zig (ev l f) * if f = e then 1 else 2) else 0 := by
    refine sumc fun e he => ?_
    --> e : ℕ;  he : e < ne
    --> ⊢ (if ev k e = 0 then 0 else zig (ev k e) * usg o l (epq e) (usw (epq e)) (rst e) (e - rst e)) = …
    obtain ⟨r, R⟩ := rst_ok U he
    --> r : rst e ≤ e;  R : ∀ f ≤ e, rkey e = rkey f ↔ rst e ≤ f
    rw [ite_eq_right_iff.2 (by intro h; simp [h, zig0]), ← sum_filter, show ({f ∈ range ne | f ≤ e ∧ rkey e = rkey f} : Finset ℕ) = Ico (rst e) (e + 1) by
      ext f; have := R f; simp only [mem_filter, mem_range, mem_Ico]; omega, ← mul_sum, sum_Ico_eq_sum_range, show e + 1 - rst e = e - rst e + 1 by omega]
    --> ⊢ … = zig (ev k e) * ∑ k ∈ range (e - rst e + 1), W (epq e) (epq (rst e + k)) * zig (ev l (rst e + k)) * if rst e + k = e then 1 else 2
    refine congrArg _ ?_; simp only [usg, Nat.cast_sum, mul_sum, ← sum_sub_distrib]; refine sumc fun i hi => ?_
    --> i : ℕ;  hi : i < e - rst e + 1
    --> ⊢ ↑(if ev l (rst e + i) = 0 then 0 else trm (ev l (rst e + i)) (uWm o (epq e) (usw (epq e)) (epq (rst e + i))) * if i = e - rst e then 1 else 2) - ↑(38654705664 * ((ev l (rst e + i) + 1) / 2 * if i = e - rst e then 1 else 2)) = W (epq e) (epq (rst e + i)) * zig (ev l (rst e + i)) * if rst e + i = e then 1 else 2
    obtain ⟨x, y, -⟩ := h _ (epq_lt U he) _ (epq_lt U (e := rst e + i) (by omega))
    --> x : uWm o (epq e) (usw (epq e)) (epq (rst e + i)) ≤ 77309411328
    --> y : W (epq e) (epq (rst e + i)) = ↑(uWm o (epq e) (usw (epq e)) (epq (rst e + i))) - 38654705664
    rw [y, zig_eq, ite_eq_right_iff.2 (by intro h; simp [h, trm]), trm]; simp only [show rst e + i = e ↔ i = e - rst e by omega]
    --> ⊢ ↑(((ev l (rst e + i) + 1) / 2 * if ev l (rst e + i) % 2 = 0 then uWm o (epq e) (usw (epq e)) (epq (rst e + i)) else 77309411328 - uWm o (epq e) (usw (epq e)) (epq (rst e + i))) * if i = e - rst e then 1 else 2) - … = (↑(uWm o (epq e) (usw (epq e)) (epq (rst e + i))) - 38654705664) * ((if ev l (rst e + i) % 2 = 0 then 1 else -1) * ↑((ev l (rst e + i) + 1) / 2)) * if i = e - rst e then 1 else 2
    generalize uWm _ _ _ _ = w at x; generalize ev l _ = v; generalize (v + 1) / 2 = z
    --> w : ℕ;  x : w ≤ 77309411328;  v z : ℕ
    --> ⊢ ↑((z * if v % 2 = 0 then w else 77309411328 - w) * if i = e - rst e then 1 else 2) - ↑(38654705664 * (z * if i = e - rst e then 1 else 2)) = (↑w - 38654705664) * ((if v % 2 = 0 then 1 else -1) * ↑z) * if i = e - rst e then 1 else 2
    split_ifs <;> push_cast [x] <;> ring
  rw [a, a l, sum_comm (f := fun e f => ite _ (zig (ev l e) * _) _), EQ]; simp only [mul_sum, ← sum_add_distrib]; refine sumc fun e he => sumc fun f hf => ?_
  --> e : ℕ;  he : e < ne;  f : ℕ;  hf : f < ne
  --> ⊢ ((if f ≤ e ∧ rkey e = rkey f then zig (ev k e) * (W (epq e) (epq f) * zig (ev l f) * if f = e then 1 else 2) else 0) + if e ≤ f ∧ rkey f = rkey e then zig (ev l f) * (W (epq f) (epq e) * zig (ev k e) * if e = f then 1 else 2) else 0) = 2 * if rkey e = rkey f then zig (ev k e) * W (epq e) (epq f) * zig (ev l f) else 0
  rw [(h _ (epq_lt U he) _ (epq_lt U hf)).2.2]; clear a h
  --> ⊢ (… + if e ≤ f ∧ rkey f = rkey e then zig (ev l f) * (W (epq e) (epq f) * zig (ev k e) * if e = f then 1 else 2) else 0) = …
  generalize rkey e = A; generalize rkey f = B; /-> A B : ℕ  ⊢ ((if f ≤ e ∧ A = B then … else 0) + if e ≤ f ∧ B = A then … else 0) = 2 * if A = B then … else 0 -/ split_ifs <;> first | omega | ring1
theorem Tk_fk {k} (hk : k < 4) : Fk (Tk k) := by
  refine fk_iff (T := Tk k) (TC_pa _) (.inr ?_)
  --> ⊢ ∑ t, Tk k t * Tk k t = 5 * ∑ t, Tk k (t ∘ ⇑(Equiv.swap 0 5)) * Tk k t
  have := uQ_eq U 1 (fun a b => dl (a / mu) (b % mu) * dl (a % mu) (b / mu)) (fun a ha b hb => by
    --> a : ℕ;  ha : a < mu * mu;  b : ℕ;  hb : b < mu * mu
    --> ⊢ uWm 1 a (usw a) b ≤ 77309411328 ∧ dl (a / mu) (b % mu) * dl (a % mu) (b / mu) = ↑(uWm 1 a (usw a) b) - 38654705664 ∧ dl (b / mu) (a % mu) * dl (b % mu) (a / mu) = dl (a / mu) (b % mu) * dl (a % mu) (b / mu)
    have : b = usw a ↔ a / mu = b % mu ∧ a % mu = b / mu := by rw [usw, Nat.ext_div_mod_iff mu b]; simp only [dm _ (Nat.div_lt_of_lt_mul ha)]; /-> ⊢ b / mu = a % mu ∧ b % mu = a / mu ↔ a / mu = b % mu ∧ a % mu = b / mu -/ omega
    simp only [uWm, this, dl, one_ne_zero, if_false]; refine ⟨by split_ifs <;> omega, ?_, ?_⟩ <;> split_ifs <;> first | omega | norm_num) k k
  --> this : uQ 1 k k + uQ 1 k k = 2 * EQ (fun a b => dl (a / mu) (b % mu) * dl (a % mu) (b / mu)) (fun e => zig (ev k e)) fun e => zig (ev k e)
  rw [(uS_eq U k k).1, ← tq_sw, tq_EQ U, (U.2.2.2.2.2.2.2.2.2.1 k hk).2]; /-> ⊢ 576 * (5 * uQ 1 k k) = 5 * (576 * EQ (fun a b => dl (a / mu) (b % mu) * dl (a % mu) (b / mu)) (fun e => zig (ev k e)) fun e => zig (ev k e)) -/ linarith
theorem EQ_le {W V : ℕ → ℕ → ℝ} {c : ℝ} (h : ∀ a < mu * mu, ∀ b < mu * mu, |W a b - c * V a b| ≤ 1e-7) (x) : EQ W x x ≤ c * EQ V x x + 0.00064 * ∑ e ∈ range ne, x e * x e := by
  have a : ∑ e ∈ range ne, ∑ f ∈ range ne, (if rkey e = rkey f then x e * x e else 0) ≤ 6400 * ∑ e ∈ range ne, x e * x e := by
    rw [mul_sum]; refine suml fun e he => ?_
    --> e : ℕ;  he : e < ne
    --> ⊢ (∑ f ∈ range ne, if rkey e = rkey f then x e * x e else 0) ≤ 6400 * (x e * x e)
    rw [← sum_filter, sum_const, nsmul_eq_mul]; refine mul_le_mul_of_nonneg_right ?_ (mul_self_nonneg _)
    --> ⊢ ↑(#({a ∈ range ne | rkey e = rkey a})) ≤ 6400
    have := card_le_card_of_injOn (s := {f ∈ range ne | rkey e = rkey f}) (t := range 6400) epq
      (fun f hf => mem_range.2 ((epq_lt U (mem_range.1 (mem_filter.1 hf).1)).trans_le (Nat.mul_le_mul U.1.1 U.1.1)))
      fun a ha b hb => row_inj U (mem_range.1 (mem_filter.1 ha).1) (mem_range.1 (mem_filter.1 hb).1) ((mem_filter.1 ha).2.symm.trans (mem_filter.1 hb).2)
    --> this : #({f ∈ range ne | rkey e = rkey f}) ≤ #(range 6400)
    rw [card_range] at this; /-> this : #({f ∈ range ne | rkey e = rkey f}) ≤ 6400 -/ exact_mod_cast this
  have b : EQ W x x ≤ c * EQ V x x + 5e-8 * (∑ e ∈ range ne, ∑ f ∈ range ne, (if rkey e = rkey f then x e * x e else 0) + ∑ e ∈ range ne, ∑ f ∈ range ne, (if rkey f = rkey e then x f * x f else 0)) := by
    simp only [EQ, mul_sum, ← sum_add_distrib]; refine suml fun e he => suml fun f hf => ?_
    --> e : ℕ;  he : e < ne;  f : ℕ;  hf : f < ne
    --> ⊢ (if rkey e = rkey f then x e * W (epq e) (epq f) * x f else 0) ≤ (c * if rkey e = rkey f then x e * V (epq e) (epq f) * x f else 0) + 5e-8 * ((if rkey e = rkey f then x e * x e else 0) + …)
    obtain ⟨l, u⟩ := abs_le.1 (h _ (epq_lt U he) _ (epq_lt U hf))
    --> l : -1e-7 ≤ W (epq e) (epq f) - c * V (epq e) (epq f)
    --> u : W (epq e) (epq f) - c * V (epq e) (epq f) ≤ 1e-7
    simp only [eq_comm (a := rkey f)]; split_ifs
    --> h✝ : rkey e = rkey f
    --> ⊢ x e * W (epq e) (epq f) * x f ≤ c * (x e * V (epq e) (epq f) * x f) + 5e-8 * (x e * x e + x f * x f)
    · linarith [mul_le_mul_of_nonneg_right l (sq_nonneg (x e - x f)), mul_le_mul_of_nonneg_right u (sq_nonneg (x e + x f))]
    --> h✝ : ¬rkey e = rkey f  ⊢ 0 ≤ c * 0 + 5e-8 * (0 + 0)
    · simp
  rw [sum_comm (f := fun e f => if rkey f = rkey e then x f * x f else 0)] at b; /-> b : EQ W x x ≤ c * EQ V x x + 5e-8 * (… + ∑ y ∈ range ne, ∑ x_1 ∈ range ne, if rkey y = rkey x_1 then x y * x y else 0) -/ linarith
variable (g : GF) (B : MoU.Facts)
include g
theorem Tk_adm {k} (hk : k < 4) : Admits states.Allowed (wv uf (Tk k)) := by
  refine wv_adm (T := Tk k) uf (TC_pa _) (Tk_fk U hk) (fun p => (-1) ^ uod p) (fun p hp => lc_rf g g.cnu fun a ha => by rw [wC, wC, U.2.1 p hp a ha]; ring) fun t => ?_
  --> t : Ix mu  ⊢ Tk k t * ∏ i, (-1) ^ uod ↑(t i) = Tk k t
  rw [Tk, TC, sum_mul]; refine sumc fun d hd => ?_
  --> d : ℕ;  hd : d < nd
  --> ⊢ zig (dV d k) * dt (fun a => so (↑a) (dS d 0)) (fun a => so (↑a) (dS d 1)) t * ∏ i, (-1) ^ uod ↑(t i) = zig (dV d k) * dt (fun a => so (↑a) (dS d 0)) (fun a => so (↑a) (dS d 1)) t
  rw [mul_assoc, dt_par _ _ t fun p => (-1) ^ uod p, prod_pow_eq_pow_sum, prod_pow_eq_pow_sum, ← pow_add, neg_one_pow_eq_pow_mod_two]
  --> ⊢ zig (dV d k) * (… * (-1) ^ ((∑ i, uod (so (↑i) (dS d 0)) + ∑ i, uod (so (↑i) (dS d 1))) % 2)) = …
  have := (U.2.2.2.2.2.2.1 d hd).2.2; simp only [sum_range] at this; /-> this : (∑ i, uod (so (↑i) (dS d 0)) + ∑ i, uod (so (↑i) (dS d 1))) % 2 = 0 -/ rw [this, pow_zero, mul_one]
omit U g in
theorem uh_eq (p q) : form₁ (fun y => -(nuclei.map fun n => n.1 / ‖y - n.2‖).sum) (uf p).f (uf q).f = uh p q := by
  refine Eq.trans (b := (KF - ∑ A ∈ range 5, NZ A • CF A) (uf p) (uf q)) ?_ ?_
  --> ⊢ … = ((KF - ∑ A ∈ range 5, NZ A • CF A) (uf p)) (uf q)
  · simp only [vnuc_eq]; rw [form₁_eq (by fun_prop) (uf p).trial (uf q).trial]
    --> ⊢ ∑ k, (∫ (x : Space), pd (unit k) (uf p).f x * pd (unit k) (uf q).f x) / 2 + ∫ (x : Space), (-∑ A ∈ range 5, NZ A * (1 / ‖x - RN A‖)) * ((uf p).f x * (uf q).f x) = …
    simp only [LinearMap.sub_apply, LinearMap.sum_apply, LinearMap.smul_apply, KF_eq, CF, VF_eq, neg_mul, integral_neg, sum_mul, mul_assoc]
    --> ⊢ … + -∫ (a : Space), ∑ x ∈ range 5, NZ x * (1 / ‖a - RN x‖ * ((uf p).f a * (uf q).f a)) = ∑ k, (∫ (x : Space), pd (unit k) (uf p).f x * pd (unit k) (uf q).f x) / 2 - ∑ d ∈ range 5, NZ d • ∫ (x : Space), 1 / ‖x - RN d‖ * ((uf p).f x * (uf q).f x)
    rw [integral_finsetSum _ fun _ _ => by fun_prop]; simp only [integral_const_mul]; /-> ⊢ … + -∑ x ∈ range 5, NZ x * ∫ (a : Space), 1 / ‖a - RN x‖ * ((uf p).f a * (uf q).f a) = … -/ rfl
  --> ⊢ ((KF - ∑ A ∈ range 5, NZ A • CF A) (uf p)) (uf q) = uh p q
  · rw [uf, lc_l]; refine sumr fun a => congrArg _ ?_; rw [uf, lc_r]; refine sumr fun c => congrArg _ ?_
    --> a c : ℕ  ⊢ ((KF - ∑ A ∈ range 5, NZ A • CF A) (gf 3 a)) (gf 3 c) = uh0 a c
    simp only [uh0, oT_eq, oV_eq, LinearMap.sub_apply, LinearMap.sum_apply, LinearMap.smul_apply, smul_eq_mul]
omit U g in
theorem ug_eq (p q r s) : (∫ y, ∫ z, (uf p).f y * (uf q).f y * ((uf r).f z * (uf s).f z) / ‖y - z‖) = wJ p q r s := by
  have e (p q y) : (uf p).f y * (uf q).f y = ∑ a ∈ range nu ×ˢ range nu, wC p a.1 * wC q a.2 * ((gf 3 a.1).f y * (gf 3 a.2).f y) := by simp only [uf, Tf.lc_f, sum_mul_sum, sum_product]; /-> ⊢ ∑ i ∈ range nu, ∑ j ∈ range nu, wC p i * (gf 3 i).f y * (wC q j * (gf 3 j).f y) = ∑ x ∈ range nu, ∑ x_1 ∈ range nu, wC p x * wC q x_1 * ((gf 3 x).f y * (gf 3 x_1).f y) -/ sring
  simp only [e]; rw [repulsion_sum_sum (ρ := fun (a : ℕ × ℕ) y => (gf 3 a.1).f y * (gf 3 a.2).f y) (σ := fun (a : ℕ × ℕ) y => (gf 3 a.1).f y * (gf 3 a.2).f y) _ _ _ _ (fun _ _ => by fun_prop) fun _ _ => by fun_prop, wJ_s]
  --> ⊢ ∑ i ∈ range nu ×ˢ range nu, wC p i.1 * wC q i.2 * ∑ j ∈ range nu ×ˢ range nu, wC r j.1 * wC s j.2 * ∫ (x : Space) (y : Space), (gf 3 i.1).f x * (gf 3 i.2).f x * ((gf 3 j.1).f y * (gf 3 j.2).f y) / ‖x - y‖ = wJ r s p q
  simp only [wJ, bil, sum_product, eri_eq (K := fun x => 1 / ‖x‖) (c := cC) (by fun_prop) fun _ _ _ h => cl_coul h, mul_one_div]; ssring
include B
theorem ug_near {p q r s} (hp : p < mu) (hq : q < mu) (hr : r < mu) (hs : s < mu) : |wJ p q r s| < 20 ∧ |wJ p q r s + 8 - ugs (wpi p q) (wpi r s) / 536870912| < 0.000000001 := by
  have k {p q r s} (hp : p < mu) (hq : q < mu) (hr : r < mu) (hs : s < mu) (h : wpq (wpi r s) ≤ wpq (wpi p q)) : |wJ p q r s| < 20 ∧ |wJ p q r s + 8 - ugn (wpi p q) (wpi r s) / 536870912| < 0.000000001 := by
    have l {p} (hp : p < mu) := (U.1.2 p hp p hp).1
    --> l : ∀ {p : ℕ}, p < mu → wlv p = 0
    obtain ⟨a, b⟩ := (B.2.2.2.2.1 r hr s hs).resolve_left (by simp [l hr, l hs])
    --> a : wpp (wpi r s) = max r s;  b : wpq (wpi r s) = min r s
    have := (U.2.2.1 _ (U.2.2.2.1 p hp q hq).1 _ (U.2.2.2.1 r hr s hs).1).resolve_left h.not_gt
    --> this : |ug (wpi p q) (wpi r s)| < 20 ∧ |ug (wpi p q) (wpi r s) + 8 - ↑(ugn (wpi p q) (wpi r s)) / 536870912| < 1e-9
    have e := wU3_eq g B hp hq (r := wpp (wpi r s)) (s := wpq (wpi r s)) (by omega) (by omega) (by simp [l hp, l hq]) (if_pos h)
    --> e : wU3 (wpi p q) (wpp (wpi r s)) (wpq (wpi r s)) = wJ p q (wpp (wpi r s)) (wpq (wpi r s))
    rw [ug, if_pos h, e, a, b, maxmin (wJ_r p q)] at this; /-> this : |wJ p q r s| < 20 ∧ |wJ p q r s + 8 - ↑(ugn (wpi p q) (wpi r s)) / 536870912| < 1e-9 -/ exact this
  unfold ugs; split_ifs with h
  --> h : wpq (wpi r s) ≤ wpq (wpi p q)
  --> ⊢ |wJ p q r s| < 20 ∧ |wJ p q r s + 8 - ↑(ugn (wpi p q) (wpi r s)) / 536870912| < 1e-9
  · exact k hp hq hr hs h
  --> h : ¬wpq (wpi r s) ≤ wpq (wpi p q)
  --> ⊢ |wJ p q r s| < 20 ∧ |wJ p q r s + 8 - ↑(ugn (wpi r s) (wpi p q)) / 536870912| < 1e-9
  · rw [wJ_s]; /-> ⊢ |wJ r s p q| < 20 ∧ |wJ r s p q + 8 - ↑(ugn (wpi r s) (wpi p q)) / 536870912| < 1e-9 -/ exact k hr hs hp hq (by omega)
theorem ritz {k} (hk : k < 4) : psd (k + 1) fun i j => uE k * (∫ x, wv uf (Tk i) x * wv uf (Tk j) x) - form states (wv uf (Tk i)) (wv uf (Tk j)) - if i = j then 576 else 0 := by
  intro x; change 0 ≤ bil _ _ _ x x
  --> x : ℕ → ℝ  ⊢ 0 ≤ bil (k + 1) (k + 1) (fun i j => …) x x
  obtain ⟨hE, -, P⟩ := U.2.2.2.2.2.2.2.2.2.2.1 k hk
  --> hE : |enuc - uE k| < 100
  --> P : psd (k + 1) fun i j => (uE k - enuc - 67e-5) * uS i j - uH i j - if i = j then 1 else 0
  obtain ⟨T, hT⟩ : ∃ T : Ix mu → ℝ, ∀ t, T t = ∑ i ∈ range (k + 1), x i * Tk i t := ⟨_, fun _ => rfl⟩
  have tr (i) (hi : i ∈ range (k + 1)) := (Tk_adm U g (k := i) (by have := mem_range.1 hi; omega)).trial
  --> tr : ∀ i ∈ range (k + 1), Trial (wv uf (Tk i))
  have h := wv_le (f := uf) (T := T) (fun i j a b t => by simp only [hT, Tk, TC_pa _ i j a b, mul_neg, sum_neg_distrib])
    (fun j t => by simp only [hT]; rw [sum_comm]; exact sumc fun i hi => by rw [← mul_sum, ← Tk_fk U (by omega)]) hE.le U.1.1 (h := uh) (g := wJ)
    (fun p hp q hq => le_of_eq_of_le (by rw [uf, lc_l]; simp only [uf, lc_r, uS1, wS, oS_eq, dl]) ((U.1.2 p hp q hq).2.1.le.trans (by norm_num)))
    (fun p hp q hq => ⟨uh_eq p q, (U.1.2 p hp q hq).2.2.le⟩) fun p hp q hq r hr s hs => ⟨ug_eq p q r s, (ug_near U g B hp hq hr hs).1.le⟩
  --> h : states.energy (wv uf T) - uE k * ∫ (x : Config 10), wv uf T x ^ 2 ≤ (enuc - uE k + 3e-5) * ∑ t, T t * T t + tq T T (k2 (fun p q r s => 10 * uh p r * dl q s + 25 * (2 * wJ p r q s - wJ q r p s)) 0 5)
  have w : wv uf T = fun y => ∑ i ∈ range (k + 1), x i * wv uf (Tk i) y := by ext y; simp only [wv, hT, sum_mul, mul_sum]; rw [sum_comm]; /-> y : Config 10  ⊢ ∑ y_1 ∈ range (k + 1), ∑ x_1, x y_1 * Tk y_1 x_1 * ∏ i, (uf ↑(x_1 i)).f (y i) = ∑ i ∈ range (k + 1), ∑ i_1, x i * (Tk i i_1 * ∏ i, (uf ↑(i_1 i)).f (y i)) -/ sring
  rw [w, ← form_self, form_sum_sum (S := states) (regular_molecule 10 5 nuclei).weight _ _ x x tr tr] at h; simp only [sq] at h
  --> h : ∑ i ∈ range (k + 1), ∑ j ∈ range (k + 1), x i * form states (wv uf (Tk i)) (wv uf (Tk j)) * x j - uE k * ∫ (x_1 : Config 10), (∑ i ∈ range (k + 1), x i * wv uf (Tk i) x_1) * ∑ i ∈ range (k + 1), x i * wv uf (Tk i) x_1 ≤ …
  rw [integral_sum_mul_sum _ _ x x fun i hi j hj => by have := tr i hi; have := tr j hj; fun_prop] at h
  --> h : … - uE k * ∑ i ∈ range (k + 1), ∑ j ∈ range (k + 1), (x i * ∫ (x : Config 10), wv uf (Tk i) x * wv uf (Tk j) x) * x j ≤ …
  have s : ∑ t, T t * T t = 576 * bil (k + 1) (k + 1) uS x x := by
    rw [← bil_mul]; simp only [← (uS_eq U _ _).1, hT, sum_mul_sum]; simp only [bil, mul_sum, sum_mul]; rw [← sum_comm_cycle]; /-> ⊢ ∑ x_1 ∈ range (k + 1), ∑ y ∈ range (k + 1), ∑ z, x x_1 * Tk x_1 z * (x y * Tk y z) = ∑ x_1 ∈ range (k + 1), ∑ x_2 ∈ range (k + 1), ∑ i, x x_1 * (Tk x_1 i * Tk x_2 i) * x x_2 -/ sring
  let y := vm (k + 1) x fun i e => zig (ev i e)
  have lin (W) : EQ W y y = bil (k + 1) (k + 1) (fun i j => EQ W (fun e => zig (ev i e)) fun e => zig (ev j e)) x x := by
    have e (u v) : EQ W u v = bil ne ne (fun e f => if rkey e = rkey f then W (epq e) (epq f) else 0) u v := by simp only [EQ, bil, mul_ite, ite_mul, mul_zero, zero_mul]
    simp only [e]; refine (bil_lin _ _ x x _ _).trans ?_; rw [bil.eq_1 (k + 1)]; /-> ⊢ (∑ i ∈ range (k + 1), x i * ∑ j ∈ range (k + 1), x j * bil ne ne (fun e f => if rkey e = rkey f then W (epq e) (epq f) else 0) (fun e => zig (ev i e)) fun e => zig (ev j e)) = ∑ i ∈ range (k + 1), ∑ j ∈ range (k + 1), (x i * bil ne ne (fun e f => if rkey e = rkey f then W (epq e) (epq f) else 0) (fun e => zig (ev i e)) fun e => zig (ev j e)) * x j -/ ssring
  have t (W) : tq T T (k2 W 0 5) = 576 * EQ (fun a b => W (a / mu) (a % mu) (b / mu) (b % mu)) y y := by
    rw [lin, ← bil_mul]; simp only [← tq_EQ U]; simp only [tq, bil, hT, sum_mul]; simp only [mul_sum, sum_mul]; simp only [sum_comm (s := (univ : Finset (Ix mu))) (t := range (k + 1))]; /-> ⊢ ∑ x_1 ∈ range (k + 1), ∑ y ∈ range (k + 1), ∑ x_2, ∑ x_3, x x_1 * Tk x_1 x_2 * k2 W 0 5 x_2 x_3 * (x y * Tk y x_3) = ∑ x_1 ∈ range (k + 1), ∑ x_2 ∈ range (k + 1), ∑ x_3, ∑ i, x x_1 * (Tk x_1 x_3 * k2 W 0 5 x_3 i * Tk x_2 i) * x x_2 -/ sring
  have yy : bil (k + 1) (k + 1) uS x x = ∑ e ∈ range ne, y e * y e := bil_of_mm (fun i _ j _ => (uS_eq U i j).2) x x
  have q := bil_congr (n := k + 1) (m := k + 1) (fun i _ j _ => uQ_eq U 0 (fun a b => uW a b - 38654705664)
    (fun a ha b hb => by simp only [uWm, if_true, (U.2.2.2.2.1 a ha b hb).2, true_and]; rw [uW, uW, max_comm, min_comm]) i j) x x
  --> q : bil (k + 1) (k + 1) (fun i j => uQ 0 i j + uQ 0 j i) x x = bil (k + 1) (k + 1) (fun i j => 2 * EQ (fun a b => ↑(uW a b) - 38654705664) (fun e => zig (ev i e)) fun e => zig (ev j e)) x x
  rw [bil_add, bil_tr (uQ 0), bil_mul, ← lin] at q
  --> q : bil (k + 1) (k + 1) (uQ 0) x x + bil (k + 1) (k + 1) (uQ 0) x x = 2 * EQ … y y
  rw [s, t] at h
  --> h : … ≤ (enuc - uE k + 3e-5) * (576 * bil (k + 1) (k + 1) uS x x) + 576 * EQ (fun a b => 10 * uh (a / mu) (b / mu) * dl (a % mu) (b % mu) + 25 * (2 * wJ (a / mu) (b / mu) (a % mu) (b % mu) - wJ (a % mu) (b / mu) (a / mu) (b % mu))) y y
  have le := EQ_le U (W := fun a b => 10 * uh (a / mu) (b / mu) * dl (a % mu) (b % mu) + 25 * (2 * wJ (a / mu) (b / mu) (a % mu) (b % mu) - wJ (a % mu) (b / mu) (a / mu) (b % mu)))
    (V := fun a b => uW a b - 38654705664) (c := 25 / 536870912) (by
      --> ⊢ ∀ a < mu * mu, ∀ b < mu * mu, |10 * uh (a / mu) (b / mu) * dl (a % mu) (b % mu) + 25 * (2 * wJ (a / mu) (b / mu) (a % mu) (b % mu) - wJ (a % mu) (b / mu) (a / mu) (b % mu)) - 25 / 536870912 * (↑(uW a b) - 38654705664)| ≤ 1e-7
      clear * - U g B; intro a ha b hb
      --> a : ℕ;  ha : a < mu * mu;  b : ℕ;  hb : b < mu * mu
      wlog l : b ≤ a generalizing a b
      --> this : ∀ a < mu * mu, ∀ b < mu * mu, b ≤ a → |10 * uh (a / mu) (b / mu) * dl (a % mu) (b % mu) + 25 * (2 * wJ (a / mu) (b / mu) (a % mu) (b % mu) - wJ (a % mu) (b / mu) (a / mu) (b % mu)) - 25 / 536870912 * (↑(uW a b) - 38654705664)| ≤ 1e-7
      --> l : ¬b ≤ a
      · have := this b hb a ha (by omega)
        --> this : |10 * uh (b / mu) (a / mu) * dl (b % mu) (a % mu) + 25 * (2 * wJ (b / mu) (a / mu) (b % mu) (a % mu) - wJ (b % mu) (a / mu) (b / mu) (a % mu)) - 25 / 536870912 * (↑(uW b a) - 38654705664)| ≤ 1e-7
        rwa [← uh_eq, form₁_comm, uh_eq, wJ_l (b / mu), wJ_r (a / mu) _ (b % mu), wJ_s (b % mu), wJ_l (b / mu), wJ_r _ _ (b % mu) (a / mu), uW, max_comm, min_comm, ← uW, show dl (b % mu) (a % mu) = dl (a % mu) (b % mu) by simp only [dl, eq_comm]] at this
      --> l : b ≤ a
      have p := Nat.div_lt_of_lt_mul ha; have r := Nat.div_lt_of_lt_mul hb
      --> p : a / mu < mu;  r : b / mu < mu
      have q := Nat.mod_lt a (Nat.zero_lt_of_lt p); have s := Nat.mod_lt b (Nat.zero_lt_of_lt p)
      --> q : a % mu < mu;  s : b % mu < mu
      have z := (U.2.2.2.2.1 a ha b hb).1
      --> z : 0 < uW a b
      rw [uW, max_eq_left l, min_eq_right l, uW4] at z ⊢; rw [Nat.cast_sub (Nat.lt_of_sub_pos z).le]
      --> z : 0 < (if a % mu = b % mu then uhn (a / mu) (b / mu) else 34359738368) + 2 * ugs (wpi (a / mu) (b / mu)) (wpi (a % mu) (b % mu)) - ugs (wpi (a % mu) (b / mu)) (wpi (a / mu) (b % mu))
      --> ⊢ |… - 25 / 536870912 * (↑((if a % mu = b % mu then uhn (a / mu) (b / mu) else 34359738368) + 2 * ugs (wpi (a / mu) (b / mu)) (wpi (a % mu) (b % mu))) - ↑(ugs (wpi (a % mu) (b / mu)) (wpi (a / mu) (b % mu))) - 38654705664)| ≤ 1e-7
      obtain ⟨a1, a2⟩ := abs_lt.1 (ug_near U g B p r q s).2; obtain ⟨b1, b2⟩ := abs_lt.1 (ug_near U g B q r p s).2; obtain ⟨c1, c2⟩ := abs_lt.1 (U.2.2.2.1 _ p _ r).2
      --> a1 : -1e-9 < wJ (a / mu) (b / mu) (a % mu) (b % mu) + 8 - ↑(ugs (wpi (a / mu) (b / mu)) (wpi (a % mu) (b % mu))) / 536870912
      --> a2 : wJ (a / mu) (b / mu) (a % mu) (b % mu) + 8 - ↑(ugs (wpi (a / mu) (b / mu)) (wpi (a % mu) (b % mu))) / 536870912 < 1e-9
      --> b1 : -1e-9 < wJ (a % mu) (b / mu) (a / mu) (b % mu) + 8 - ↑(ugs (wpi (a % mu) (b / mu)) (wpi (a / mu) (b % mu))) / 536870912
      --> b2 : wJ (a % mu) (b / mu) (a / mu) (b % mu) + 8 - ↑(ugs (wpi (a % mu) (b / mu)) (wpi (a / mu) (b % mu))) / 536870912 < 1e-9
      --> c1 : -1e-9 < 0.4 * uh (a / mu) (b / mu) + 64 - ↑(uhn (a / mu) (b / mu)) / 536870912
      --> c2 : 0.4 * uh (a / mu) (b / mu) + 64 - ↑(uhn (a / mu) (b / mu)) / 536870912 < 1e-9
      unfold dl; clear z; split_ifs <;> push_cast <;> rw [abs_le] <;> constructor <;> linarith) y
  --> le : EQ (fun a b => 10 * uh (a / mu) (b / mu) * dl (a % mu) (b % mu) + 25 * (2 * wJ (a / mu) (b / mu) (a % mu) (b % mu) - wJ (a % mu) (b / mu) (a / mu) (b % mu))) y y ≤ 25 / 536870912 * EQ (fun a b => ↑(uW a b) - 38654705664) y y + 64e-5 * ∑ e ∈ range ne, y e * y e
  replace P := psd_bil P x
  --> P : 0 ≤ bil (k + 1) (k + 1) (fun i j => (uE k - enuc - 67e-5) * uS i j - uH i j - if i = j then 1 else 0) x x
  unfold uH at P; simp only [mul_comm (uQ 0 _ _)] at P
  --> P : 0 ≤ bil (k + 1) (k + 1) (fun i j => (uE k - enuc - 67e-5) * uS i j - 25 / 536870912 * uQ 0 i j - if i = j then 1 else 0) x x
  rw [bil_sub, bil_sub, bil_mul, bil_diag, ← mul_sum] at P ⊢; rw [bil_mul] at P
  --> P : 0 ≤ (uE k - enuc - 67e-5) * bil (k + 1) (k + 1) uS x x - 25 / 536870912 * bil (k + 1) (k + 1) (uQ 0) x x - 1 * ∑ i ∈ range (k + 1), x i ^ 2
  --> ⊢ 0 ≤ uE k * bil (k + 1) (k + 1) (fun i j => …) x x - bil (k + 1) (k + 1) (fun i j => …) x x - 576 * ∑ i ∈ range (k + 1), x i ^ 2
  rw [bil, bil]; /-> ⊢ 0 ≤ uE k * ∑ i ∈ range (k + 1), ∑ j ∈ range (k + 1), (x i * …) * x j - ∑ i ∈ range (k + 1), ∑ j ∈ range (k + 1), x i * … * x j - 576 * ∑ i ∈ range (k + 1), x i ^ 2 -/ linarith
theorem upper : Regular states ∧ ∀ k < 4, states.level k < uE k := by
  have A := Tk_adm U g (k := 0) (by norm_num)
  --> A : Admits states.Allowed (wv uf (Tk 0))
  have R : Regular states := by
    refine (regular_molecule 10 5 nuclei).restrict A ?_ fun t f h _ _ a b => ⟨fun j hj x => by rw [sum_add_distrib, ← mul_sum, ← a.1 j hj, ← b.1 j hj], fun x => by simp only [a.2 x, b.2 x, one_mul]⟩
    --> ⊢ 0 < ∫ (x : Config 10), wv uf (Tk 0) x ^ 2
    have r := ritz U g B (k := 0) (by norm_num) fun _ => 1
    --> r : 0 ≤ ∑ i ∈ range (0 + 1), ∑ j ∈ range (0 + 1), 1 * (fun i j => (uE 0 * ∫ (x : Config 10), wv uf (Tk i) x * wv uf (Tk j) x) - form states (wv uf (Tk i)) (wv uf (Tk j)) - if i = j then 576 else 0) i j * 1
    simp only [zero_add, sum_range_one, one_mul, mul_one, if_true] at r
    --> r : 0 ≤ (uE 0 * ∫ (x : Config 10), wv uf (Tk 0) x * wv uf (Tk 0) x) - form states (wv uf (Tk 0)) (wv uf (Tk 0)) - 576
    have T := A.trial; generalize wv uf (Tk 0) = ψ at r T
    --> ψ : Config 10 → ℝ;  r : 0 ≤ (uE 0 * ∫ (x : Config 10), ψ x * ψ x) - form states ψ ψ - 576
    --> T : Trial ψ  ⊢ 0 < ∫ (x : Config 10), ψ x ^ 2
    refine (integral_nonneg fun x => sq_nonneg (ψ x)).lt_of_ne fun z => ?_
    --> z : 0 = ∫ (x : Config 10), ψ x ^ 2  ⊢ False
    have : ψ = fun x => 0 * ψ x := by
      have := (Continuous.ae_eq_iff_eq volume (T.continuous.pow 2) continuous_zero).1 ((integral_eq_zero_iff_of_nonneg (fun x => sq_nonneg (ψ x)) (by fun_prop)).1 z.symm)
      --> this : ψ ^ 2 = 0
      ext x; /-> x : Config 10  ⊢ ψ x = 0 * ψ x -/ simpa using congrFun this x
    rw [this, form_const_mul] at r; /-> r : 0 ≤ ((uE 0 * ∫ (x : Config 10), (fun x => 0 * ψ x) x * (fun x => 0 * ψ x) x) - 0 * form states ψ fun x => 0 * ψ x) - 576 -/ norm_num at r
  exact ⟨R, fun k hk => (R.level_lt (u := fun i => wv uf (Tk i)) (fun i hi => Tk_adm U g (by omega)) (by norm_num) (ritz U g B hk)).1⟩
end

end H4
end
end

-- Module Fin4
def Fin4.Facts : Prop :=
  (∀ «k» : ℕ, «k» < (4 : ℕ) → ((Numerics.«ELo» «k») < (0 : ℝ))) ∧
  ((-(76.619 : ℝ)) < (((∑ «k» ∈ Finset.range (4 : ℕ), (Numerics.«ELo» «k»)) / (4 : ℝ)))) ∧
  ((((∑ «k» ∈ Finset.range (4 : ℕ), (Numerics.«uE» «k»)) / (4 : ℝ))) < (-(76.17 : ℝ))) ∧
  True
section

end

-- Module Main
theorem Facts.Geo (h : _root_.Facts) : Geo.Facts :=
  ⟨h.1, h.2.1, h.2.2.1, trivial⟩
theorem Facts.Lat (h : _root_.Facts) : Lat.Facts :=
  ⟨h.2.2.2.1, h.2.2.2.2.1, h.2.2.2.2.2.1, h.2.2.2.2.2.2.1, h.2.2.2.2.2.2.2.1, trivial⟩
theorem Facts.MoB (h : _root_.Facts) : MoB.Facts := …  -- left out, as it's much like another proof
theorem Facts.One (h : _root_.Facts) : One.Facts := …  -- left out, as it's much like another proof
theorem Facts.Ker (h : _root_.Facts) : Ker.Facts :=
  ⟨h.2.2.2.2.2.2.2.2.2.2.2.2.2.2.2.2.2.2.2.2.2.1, h.2.2.2.2.2.2.2.2.2.2.2.2.2.2.2.2.2.2.2.2.2.2.1, trivial⟩
theorem Facts.Pair (h : _root_.Facts) : Pair.Facts := …  -- left out, as it's much like another proof
theorem Facts.Tail (h : _root_.Facts) : Tail.Facts := …  -- left out, as it's much like another proof
theorem Facts.Sos (h : _root_.Facts) : Sos.Facts := …  -- left out, as it's much like another proof
theorem Facts.MoU (h : _root_.Facts) : MoU.Facts :=
  ⟨h.2.2.2.2.2.2.2.2.2.2.2.2.2.2.2.2.2.2.2.2.2.2.2.2.2.2.2.2.2.2.2.2.2.2.2.2.2.2.2.2.2.2.2.2.2.1, h.2.2.2.2.2.2.2.2.2.2.2.2.2.2.2.2.2.2.2.2.2.2.2.2.2.2.2.2.2.2.2.2.2.2.2.2.2.2.2.2.2.2.2.2.2.2.1, h.2.2.2.2.2.2.2.2.2.2.2.2.2.2.2.2.2.2.2.2.2.2.2.2.2.2.2.2.2.2.2.2.2.2.2.2.2.2.2.2.2.2.2.2.2.2.2.1, h.2.2.2.2.2.2.2.2.2.2.2.2.2.2.2.2.2.2.2.2.2.2.2.2.2.2.2.2.2.2.2.2.2.2.2.2.2.2.2.2.2.2.2.2.2.2.2.2.1, h.2.2.2.2.2.2.2.2.2.2.2.2.2.2.2.2.2.2.2.2.2.2.2.2.2.2.2.2.2.2.2.2.2.2.2.2.2.2.2.2.2.2.2.2.2.2.2.2.2.1, trivial⟩
theorem Facts.Up (h : _root_.Facts) : Up.Facts := …  -- left out, as it's much like another proof
theorem Facts.Fin4 (h : _root_.Facts) : Fin4.Facts :=
  ⟨h.2.2.2.2.2.2.2.2.2.2.2.2.2.2.2.2.2.2.2.2.2.2.2.2.2.2.2.2.2.2.2.2.2.2.2.2.2.2.2.2.2.2.2.2.2.2.2.2.2.2.2.2.2.2.2.2.2.2.2.2.2.1, h.2.2.2.2.2.2.2.2.2.2.2.2.2.2.2.2.2.2.2.2.2.2.2.2.2.2.2.2.2.2.2.2.2.2.2.2.2.2.2.2.2.2.2.2.2.2.2.2.2.2.2.2.2.2.2.2.2.2.2.2.2.2.1, h.2.2.2.2.2.2.2.2.2.2.2.2.2.2.2.2.2.2.2.2.2.2.2.2.2.2.2.2.2.2.2.2.2.2.2.2.2.2.2.2.2.2.2.2.2.2.2.2.2.2.2.2.2.2.2.2.2.2.2.2.2.2.2.1, trivial⟩
section
open H4 Numerics in
theorem main : Facts → Claim (-76.619) ∧ ¬Claim (-76.17) := by
  intro h
  --> h : Facts
  have g : GF := ⟨h.Geo⟩
  have F : TFa := ⟨⟨⟨g, h.Lat, h.One⟩, h.Ker, h.MoB, h.Pair⟩, g, h.Tail⟩
  obtain ⟨R, U⟩ := upper h.Up g h.MoU
  --> R : QM.Regular states;  U : ∀ k < 4, states.level k < uE k
  obtain ⟨a, b, c, -⟩ := h.Fin4
  --> a : ∀ k < 4, ELo k < 0;  b : -76.619 < (∑ k ∈ Finset.range 4, ELo k) / 4
  --> c : (∑ k ∈ Finset.range 4, uE k) / 4 < -76.17
  have l := suml fun k hk => lower F h.Sos R hk (a k hk).le
  --> l : ∑ i ∈ Finset.range 4, ELo i ≤ ∑ i ∈ Finset.range 4, states.level i
  have u := suml fun k hk => (U k hk).le
  --> u : ∑ i ∈ Finset.range 4, states.level i ≤ ∑ i ∈ Finset.range 4, uE i
  unfold Claim quantity
  --> ⊢ -76.619 ≤ (∑ k ∈ Finset.range 4, states.level k) / 4 ∧ ¬-76.17 ≤ (∑ k ∈ Finset.range 4, states.level k) / 4
  constructor
  --> ⊢ -76.619 ≤ (∑ k ∈ Finset.range 4, states.level k) / 4
  · linarith
  --> ⊢ ¬-76.17 ≤ (∑ k ∈ Finset.range 4, states.level k) / 4
  · rw [not_le]; /-> ⊢ (∑ k ∈ Finset.range 4, states.level k) / 4 < -76.17 -/ linarith
end
```
